# BeLi₂N in a plasma: bounds proved in Lean

## Problem

I want rigorous lower and upper bounds on the ground-state energy of the cluster BeLi₂N in a plasma, in hartree. Between every two charges, 1/r becomes exp(−μr)/r, as in Debye's theory, with μ = 0.13 per bohr. Otherwise the Hamiltonian is the nonrelativistic Coulomb one, with fixed point nuclei, and the energy includes their repulsion. The Lean file below gives their positions in bohr.

## Result

The exact value is between -79.1868 and -78.15763. The bounds differ by 1.3% of the size of the lower one.

## The claim in Lean 4

```lean
import Mathlib

open MeasureTheory

abbrev Space := EuclideanSpace ℝ (Fin 3)

/-- `N` quantum particles: their masses, their potential energy, and a condition on their wave function. -/
structure Particles (N : ℕ) where
  mass : Fin N → ℝ
  potential : (Fin N → Space) → ℝ
  Allowed : ((Fin N → Space) → ℝ) → Prop

def Particles.IsState {N : ℕ} (S : Particles N) (ψ : (Fin N → Space) → ℝ) : Prop :=
  ContDiff ℝ (⊤ : ℕ∞) ψ ∧ HasCompactSupport ψ ∧ S.Allowed ψ ∧ ∫ x, ψ x ^ 2 = 1

noncomputable def kinetic {N : ℕ} (mass : Fin N → ℝ) (ψ : (Fin N → Space) → ℝ)
    (x : Fin N → Space) : ℝ :=
  ∑ i, ∑ k, fderiv ℝ ψ x (Pi.single i (EuclideanSpace.single k 1)) ^ 2 / (2 * mass i)

noncomputable def Particles.energy {N : ℕ} (S : Particles N) (ψ : (Fin N → Space) → ℝ) : ℝ :=
  ∫ x, (kinetic S.mass ψ x + S.potential x * ψ x ^ 2)

noncomputable def Particles.groundEnergy {N : ℕ} (S : Particles N) : ℝ :=
  sInf (S.energy '' {ψ | S.IsState ψ})

/-- The Pauli principle for electrons, of which the first `up` have spin up and the rest spin down. -/
def Pauli {N : ℕ} (up : ℕ) (ψ : (Fin N → Space) → ℝ) : Prop :=
  ∀ i j : Fin N, i ≠ j → (i.val < up ↔ j.val < up) → ∀ x, ψ (x ∘ Equiv.swap i j) = -ψ x

/-- The Coulomb energy of electrons at `x`, among nuclei given as (charge, position). -/
noncomputable def coulomb {N : ℕ} (nuclei : List (ℝ × Space)) (x : Fin N → Space) : ℝ :=
  ∑ i, ((∑ j ∈ Finset.Iio i, 1 / ‖x i - x j‖) - (nuclei.map fun n => n.1 / ‖x i - n.2‖).sum)

/-- The Coulomb repulsion of the nuclei, with each pair counted once. -/
noncomputable def nuclearRepulsion : List (ℝ × Space) → ℝ
  | [] => 0
  | n :: rest => (rest.map fun m => n.1 * m.1 / ‖n.2 - m.2‖).sum + nuclearRepulsion rest

/-- `N` electrons, `up` of them with spin up, among fixed nuclei. -/
noncomputable def molecule (N up : ℕ) (nuclei : List (ℝ × Space)) : Particles N where
  mass _ := 1
  potential x := coulomb nuclei x + nuclearRepulsion nuclei
  Allowed := Pauli up

/-- The same particles, with a further condition on their wave function. -/
def Particles.restrict {N : ℕ} (S : Particles N) (P : ((Fin N → Space) → ℝ) → Prop) : Particles N :=
  { S with Allowed := fun ψ => S.Allowed ψ ∧ P ψ }

/-- The same particles, with `V` added to their potential energy. -/
def Particles.perturb {N : ℕ} (S : Particles N) (V : (Fin N → Space) → ℝ) : Particles N :=
  { S with potential := fun x => S.potential x + V x }

/-- The energy levels, by the min-max principle. They are counted from 0, with multiplicity. -/
noncomputable def Particles.level {N : ℕ} (S : Particles N) (k : ℕ) : ℝ :=
  sInf {E | ∃ ψ : Fin (k + 1) → (Fin N → Space) → ℝ, ∀ c : Fin (k + 1) → ℝ, ∑ a, c a ^ 2 = 1 →
    S.IsState (∑ a, c a • ψ a) ∧ S.energy (∑ a, c a • ψ a) ≤ E}

noncomputable def mean {N : ℕ} (f ψ : (Fin N → Space) → ℝ) : ℝ :=
  ∫ x, f x * ψ x ^ 2

/-- The value of `A` in the ground state, or its least value if there are several: the lower limit of
`A ψ` as the energy of `ψ` tends to the lowest. -/
noncomputable def Particles.groundValue {N : ℕ} (S : Particles N) (A : ((Fin N → Space) → ℝ) → ℝ) : ℝ :=
  sSup {a | ∃ ε > 0, ∀ ψ, S.IsState ψ → S.energy ψ ≤ S.groundEnergy + ε → a ≤ A ψ}

/-- The repulsion of the nuclei, if two unit charges a distance `r` apart have the energy `v r`. -/
noncomputable def screenedRepulsion (v : ℝ → ℝ) : List (ℝ × Space) → ℝ
  | [] => 0
  | n :: rest => (rest.map fun m => n.1 * m.1 * v ‖n.2 - m.2‖).sum + screenedRepulsion v rest

/-- `molecule`, with `v r` in place of every `1 / r`. -/
noncomputable def screened (v : ℝ → ℝ) (N up : ℕ) (nuclei : List (ℝ × Space)) : Particles N where
  mass _ := 1
  potential x := screenedRepulsion v nuclei +
    ∑ i, ((∑ j ∈ Finset.Iio i, v ‖x i - x j‖) - (nuclei.map fun n => n.1 * v ‖x i - n.2‖).sum)
  Allowed := Pauli up

noncomputable def nuclei : List (ℝ × Space) :=
  [(7, !₂[-0.022, 0.253, 0]), (4, !₂[0.011, -2.519, 0]), (3, !₂[0.019, 1.384, -3.121]),
   (3, !₂[0.019, 1.384, 3.121])]

noncomputable def quantity : ℝ :=
  (screened (fun r => Real.exp (-0.13 * r) / r) 17 9 nuclei).groundEnergy

def Claim (bound : ℝ) : Prop :=
  bound ≤ quantity
```

## Numerical facts

These assertions were checked in ball arithmetic. The proof assumes them, as the proposition `Facts` about exact real numbers, with their definitions in the namespace `Numerics`. A body of `...` stands for an array in the certificate.

```python
# Left out here: 94 repetitive lines, which define qm_gauss_derivative, qm_gauss_coefficient, qm_boys_down, qm_hermite_coulomb, qm_expansion, qm_product, qm_overlap, qm_slopes, qm_triple, qm_cell, qm_below_gaussian, qm_below_shell and more.

pi32 = pi * rpi

def den(s: Real, d: Real) -> Real:
    return exp(-d / s) / (s * sqrt(s))

def cou(s: Real, d: Real) -> Real:
    r = sqrt(d)
    x = r / sqrt(s)
    return 2 / (sqrt(s) * rpi) * boys(0, d / s) if x < 0.000001234567 else erf(x) / r

# A Gaussian has five parameters: its squared width, its centre, and its integral.
def dsq(a0: Real, a1: Real, a2: Real, a3: Real, a4: Real, b0: Real, b1: Real, b2: Real, b3: Real, b4: Real) -> Real:
    x = a1 - b1
    y = a2 - b2
    z = a3 - b3
    return x * x + y * y + z * z

def gov(a0: Real, a1: Real, a2: Real, a3: Real, a4: Real, b0: Real, b1: Real, b2: Real, b3: Real, b4: Real) -> Real:
    return a4 * b4 * (den(a0 + b0, dsq(a0, a1, a2, a3, a4, b0, b1, b2, b3, b4)) / pi32)

def gkin(a0: Real, a1: Real, a2: Real, a3: Real, a4: Real, b0: Real, b1: Real, b2: Real, b3: Real, b4: Real) -> Real:
    return gov(a0, a1, a2, a3, a4, b0, b1, b2, b3, b4) * (3 / (a0 + b0) - 2 * dsq(a0, a1, a2, a3, a4, b0, b1, b2, b3, b4) / (a0 + b0) ** 2)

def gco(a0: Real, a1: Real, a2: Real, a3: Real, a4: Real, b0: Real, b1: Real, b2: Real, b3: Real, b4: Real) -> Real:
    return a4 * b4 * cou(a0 + b0, dsq(a0, a1, a2, a3, a4, b0, b1, b2, b3, b4))

def gmul(a0: Real, a1: Real, a2: Real, a3: Real, a4: Real, b0: Real, b1: Real, b2: Real, b3: Real, b4: Real, k: Nat) -> Real:
    return a0 * b0 / (a0 + b0) if k == 0 else (b0 * a1 + a0 * b1) / (a0 + b0) if k == 1 else (b0 * a2 + a0 * b2) / (a0 + b0) if k == 2 else (b0 * a3 + a0 * b3) / (a0 + b0) if k == 3 else gov(a0, a1, a2, a3, a4, b0, b1, b2, b3, b4)

# Radial kernels: 0 is q, 1 is w, 2 bounds the attraction for the lower bound, 3 and 4 enclose v for the upper.
def kb(f: Nat) -> Real: ...
def kg(f: Nat) -> Real: ...
def kz(f: Nat) -> Real: ...
def kn(f: Nat) -> Nat: ...
def kc(f: Nat, j: Nat) -> Real: ...
def ks(f: Nat, j: Nat) -> Real: ...
def mesh(f: Nat, i: Nat) -> Real: ...
def meshn(f: Nat) -> Nat: ...
def heta() -> Real: ...
def uzero() -> Real: ...
assert all(0 < ks(f, j) for f in range(5) for j in range(kn(f)))

def kval(f: Nat, s: Real, d: Real) -> Real:
    return (kb(f) + kg(f) * (d + s / 2)) * cou(s, d) + (real(0) if kg(f) == 0 else kg(f) * (sqrt(s) / rpi * exp(-(d / s)))) + kz(f) + sum(kc(f, j) * den(s + ks(f, j), d) for j in range(kn(f)))

def radf(f: Nat, t: Real, y: Real, r: Real) -> Real:
    return y * (exp(-0.13 * r) / r) + t * (kb(f) * (1 / r) + kg(f) * r + kz(f) + sum(kc(f, j) * den(ks(f, j), r ** 2) for j in range(kn(f))))

def radmid(f: Nat, t: Real, y: Real, h: Real, a: Real, b: Real) -> Real:
    return h / b ** 2 + (min(radf(f, t, y, a), radf(f, t, y, b)) - (abs(y) * (exp(-0.13 * a) * (0.0169 / a + 0.26 / a ** 2 + 2 / a ** 3)) + abs(t) * (abs(kb(f)) * (2 / a ** 3) + sum(abs(kc(f, j)) * (den(ks(f, j), a ** 2) * ((2 * b / ks(f, j)) ** 2 + 2 / ks(f, j))) for j in range(kn(f))))) * (b - a) ** 2 / 8)

def radnear(f: Nat, t: Real, y: Real, h: Real, a: Real) -> Real:
    return (h / a + (y + t * kb(f))) / a - 0.13 * y - abs(y) * 0.0169 * a - abs(t * kg(f)) * a + t * kz(f) + sum(t * kc(f, j) * den(ks(f, j), 0) - abs(t * kc(f, j)) * (den(ks(f, j), 0) - den(ks(f, j), a ** 2)) for j in range(kn(f)))

def radfar(f: Nat, t: Real, y: Real, a: Real) -> Real:
    return t * kg(f) * a + t * kz(f) - (abs(y) + abs(t * kb(f))) * (1 / a) - sum(abs(t * kc(f, j)) * den(ks(f, j), a ** 2) for j in range(kn(f)))

def radlow(f: Nat, t: Real, y: Real, h: Real, m: Nat, i: Nat) -> Real:
    return radmid(f, t, y, h, mesh(m, i), mesh(m, i + 1)) if i < meshn(m) else radfar(f, t, y, mesh(m, i)) if i == meshn(m) else radnear(f, t, y, h, mesh(m, 0))

assert all(0 < meshn(m) and mesh(m, 0) <= 1 and all(0 < mesh(m, i) for i in range(meshn(m) + 1)) for m in range(3))
assert kb(0) == 0 and kb(1) == 0 and kb(2) == 0 and kb(3) == 1 and kb(4) == 1 and 0 <= kg(0) and kg(1) == 0 and kg(2) == 0 and kg(3) == 0 and kg(4) == 0 and kz(1) == 0 and mesh(1, 0) <= heta()
assert all(0 < radlow(1, -1, 1, 0, 0, i) + uzero() and 1 <= radlow(0, 1, 0, 0, 0, i) * (radlow(1, -1, 1, 0, 0, i) + uzero()) for i in range(meshn(0) + 2))
assert all(0 <= radlow(2, 1, -1, heta(), 1, i) for i in range(meshn(1) + 2))
assert all(0 <= radlow(3, 1, -1, 0, 2, i) and 0 <= radlow(4, -1, 1, 0, 2, i) for i in range(meshn(2) + 2))

ekL = 0
# Two-electron integrals of contracted Gaussians, using the mirror plane.
def ePL() -> Nat: ...
def enL() -> Nat: ...
def egL(m: Nat, k: Nat) -> Real: ...
def emirL(m: Nat) -> Nat: ...
def eparL(p: Nat) -> Real: ...
def eorbL(m: Nat) -> Nat: ...
def enrL(t: Nat) -> Nat: ...
def eixL(t: Nat, a: Nat, b: Nat) -> Nat: ...
def eoneL(t: Nat, u: Nat) -> Nat: ...
def etwoL(t: Nat, u: Nat) -> Nat: ...
def eflipL(a: Nat, b: Nat) -> Nat: ...
def eCL(p: Nat, m: Nat) -> Real: ...
def ekeyL(t: Nat, u: Nat) -> Nat:
    return max(eorbL(eoneL(t, u)), eorbL(etwoL(t, u)))

@table(2, enrL(0), 5)
def eprL(t: Nat, u: Nat, k: Nat) -> Real:
    return gmul(egL(eoneL(t, u), 0), egL(eoneL(t, u), 1), egL(eoneL(t, u), 2), egL(eoneL(t, u), 3), egL(eoneL(t, u), 4), egL(etwoL(t, u), 0), egL(etwoL(t, u), 1), egL(etwoL(t, u), 2), egL(etwoL(t, u), 3), egL(etwoL(t, u), 4), k)

assert all(0 < egL(m, 0) and emirL(m) < ePL() and emirL(emirL(m)) == m and m < eorbL(m) and eorbL(m) <= ePL() and eorbL(emirL(m)) == eorbL(m) and egL(emirL(m), 0) == egL(m, 0) and egL(emirL(m), 1) == egL(m, 1) and egL(emirL(m), 2) == egL(m, 2) and egL(emirL(m), 3) == -egL(m, 3) and egL(emirL(m), 4) == egL(m, 4) for m in range(ePL()))
assert all(eoneL(0, eixL(0, a, b)) == max(a, b) and etwoL(0, eixL(0, a, b)) == min(a, b) and ((eflipL(a, b) == 0 and eoneL(1, eixL(1, a, b)) == max(a, b) and etwoL(1, eixL(1, a, b)) == min(a, b)) or (eflipL(a, b) == 1 and eoneL(1, eixL(1, a, b)) == max(emirL(a), emirL(b)) and etwoL(1, eixL(1, a, b)) == min(emirL(a), emirL(b)))) for a in range(ePL()) for b in range(ePL()))

@table(enrL(1), enrL(0))
def eIL(u: Nat, v: Nat) -> Real:
    return 0 if ekeyL(1, u) < ekeyL(0, v) else (0.5 if ekeyL(1, u) == ekeyL(0, v) else 1) * (eprL(1, u, 4) * eprL(0, v, 4) * kval(ekL, eprL(1, u, 0) + eprL(0, v, 0), dsq(eprL(1, u, 0), eprL(1, u, 1), eprL(1, u, 2), eprL(1, u, 3), eprL(1, u, 4), eprL(0, v, 0), eprL(0, v, 1), eprL(0, v, 2), eprL(0, v, 3), eprL(0, v, 4))))

@table(enrL(1), enL(), ePL())
def eJL(u: Nat, q: Nat, a: Nat) -> Real:
    return sum(eIL(u, eixL(0, a, b)) * eCL(q, b) for b in range(ekeyL(1, u))) if a < ekeyL(1, u) else 0

@table(enrL(1), enL(), enL())
def eHL(u: Nat, p: Nat, q: Nat) -> Real:
    return sum(eCL(p, a) * eJL(u, q, a) for a in range(ekeyL(1, u))) if q <= p else 0

@table(enL(), enL(), 2, enrL(1))
def eKL(p: Nat, q: Nat, f: Nat, u: Nat) -> Real:
    return eHL(u, p, q) if f == 0 else eparL(p) * eparL(q) * eHL(u, p, q)

@table(enL(), enL(), enL(), ePL())
def eLL(p: Nat, q: Nat, s: Nat, a: Nat) -> Real:
    return sum(eKL(p, q, eflipL(a, b), eixL(1, a, b)) * eCL(s, b) for b in range(ePL())) if q <= p and a <= emirL(a) else 0

@table(enL(), enL(), enL(), ePL())
def eML(p: Nat, q: Nat, s: Nat, a: Nat) -> Real:
    return eLL(p, q, s, a) if a <= emirL(a) else eparL(p) * eparL(q) * eparL(s) * eLL(p, q, s, emirL(a))

@table(enL(), enL(), enL(), enL())
def eFL(p: Nat, q: Nat, r: Nat, s: Nat) -> Real:
    return sum(eCL(r, a) * eML(p, q, s, a) for a in range(ePL())) if q <= p and s <= r else 0

def eriL(p: Nat, q: Nat, r: Nat, s: Nat) -> Real:
    return eFL(max(p, q), min(p, q), max(r, s), min(r, s)) + eFL(max(r, s), min(r, s), max(p, q), min(p, q))
assert all(eCL(p, emirL(m)) == eparL(p) * eCL(p, m) for p in range(enL()) for m in range(ePL()))

# Triangular matrices of integers, stored as planes of bytes.
def plane(b: Nat, i: Nat) -> Nat: ...
def unpack(o: Nat, a: Nat, b: Nat) -> Real:
    i = o + a * (a + 1) // 2 + b
    return real(plane(0, i) + 256 * (plane(1, i) + 256 * (plane(2, i) + 256 * plane(3, i)))) - 2155905152

bNQ = enL() * enL()
def bGQ(a: Nat, b: Nat) -> Real:
    return eriL(a // enL(), b // enL(), a % enL(), b % enL())
# A block-diagonal lower bound on the inverse of a Gram matrix.
def bnbQ() -> Nat: ...
def bszQ(k: Nat) -> Nat: ...
def bmaxQ() -> Nat: ...
def boneQ(k: Nat, a: Nat) -> Nat: ...
def btwoQ(k: Nat, a: Nat) -> Nat: ...
def bsgQ(k: Nat, a: Nat) -> Real: ...
def bwQ(k: Nat, a: Nat) -> Real: ...
def bixQ(k: Nat, a: Nat) -> Nat: ...
def bscQ(k: Nat, a: Nat) -> Real: ...
def boffQ(k: Nat) -> Nat: ...
def betaQ() -> Real: ...

@table(bnbQ(), bmaxQ(), bmaxQ())
def bRQ(k: Nat, i: Nat, a: Nat) -> Real:
    return bscQ(k, a) * unpack(boffQ(k), i, a) if a <= i and i < bszQ(k) else 0

def bGbQ(k: Nat, a: Nat, l: Nat, c: Nat) -> Real:
    return bGQ(boneQ(k, a), boneQ(l, c)) + bsgQ(l, c) * bGQ(boneQ(k, a), btwoQ(l, c)) + bsgQ(k, a) * (bGQ(btwoQ(k, a), boneQ(l, c)) + bsgQ(l, c) * bGQ(btwoQ(k, a), btwoQ(l, c)))

@table(bnbQ(), bmaxQ(), bmaxQ())
def bAQ(k: Nat, a: Nat, c: Nat) -> Real:
    return bGbQ(k, a, k, c) + (betaQ() * sum(bszQ(l) for l in range(bnbQ())) if a == c else 0)

@table(bnbQ(), bmaxQ(), bmaxQ())
def bARQ(k: Nat, i: Nat, a: Nat) -> Real:
    return sum(bAQ(k, a, c) * bRQ(k, i, c) for c in range(i + 1)) if a <= i and i < bszQ(k) else 0

@table(bnbQ(), bmaxQ(), bmaxQ())
def bPQ(k: Nat, i: Nat, j: Nat) -> Real:
    return sum(bRQ(k, j, a) * bARQ(k, i, a) for a in range(j + 1)) if j <= i and i < bszQ(k) else 0

@table(bnbQ(), bmaxQ(), bmaxQ())
def bTQ(k: Nat, a: Nat, i: Nat) -> Real:
    return bRQ(k, i, a)

@table(bnbQ(), bmaxQ(), bmaxQ())
def bRRQ(k: Nat, a: Nat, c: Nat) -> Real:
    return sum(bTQ(k, a, a + t) * bTQ(k, c, a + t) for t in range(bszQ(k) - a)) if c <= a else 0

def binvQ(a: Nat, c: Nat) -> Real:
    return sum(bwQ(k, a) * bwQ(k, c) * bRRQ(k, max(bixQ(k, a), bixQ(k, c)), min(bixQ(k, a), bixQ(k, c))) for k in range(bnbQ()))

assert 0 <= betaQ() and all(boneQ(k, a) < bNQ and btwoQ(k, a) < bNQ and all((bwQ(k, c) if bixQ(k, c) == a else 0) == (real(1) if boneQ(k, a) == c else 0) + (bsgQ(k, a) if btwoQ(k, a) == c else 0) for c in range(bNQ)) for k in range(bnbQ()) for a in range(bszQ(k)))
assert all(abs(bGbQ(k, a, l, c)) <= betaQ() for k in range(bnbQ()) for l in range(k) for a in range(bszQ(k)) for c in range(bszQ(l)))
assert all(psd(bszQ(k), lambda i, j: (real(1) if i == j else 0) - bPQ(k, max(i, j), min(i, j))) for k in range(bnbQ()))


def nuc(c: Nat, k: Nat) -> Real:
    return real(0) if k == 0 else (real(-0.022) if c == 0 else 0.011 if c == 1 else 0.019) if k == 1 else (real(0.253) if c == 0 else -2.519 if c == 1 else 1.384) if k == 2 else (real(0) if c < 2 else -3.121 if c == 2 else 3.121) if k == 3 else (real(7) if c == 0 else real(4) if c == 1 else real(3))

enn = sum(nuc(b, 4) * nuc(a, 4) * (exp(-0.13 * sqrt(dsq(nuc(b, 0), nuc(b, 1), nuc(b, 2), nuc(b, 3), nuc(b, 4), nuc(a, 0), nuc(a, 1), nuc(a, 2), nuc(a, 3), nuc(a, 4)))) / sqrt(dsq(nuc(b, 0), nuc(b, 1), nuc(b, 2), nuc(b, 3), nuc(b, 4), nuc(a, 0), nuc(a, 1), nuc(a, 2), nuc(a, 3), nuc(a, 4)))) for a in range(4) for b in range(a))

# The extra pair functions.
def nL() -> Nat: ...
def nB() -> Nat: ...
def lg(l: Nat, k: Nat) -> Real: ...
def bg(m: Nat, k: Nat) -> Real: ...
def mate(l: Nat) -> Nat: ...
def tau(l: Nat, i: Nat, j: Nat) -> Real: ...
def pro(l: Nat, p: Nat) -> Real: ...
def zm(l: Nat, k: Nat) -> Real: ...
def dw(k: Nat, i: Nat, j: Nat) -> Real: ...
def lam(k: Nat) -> Real: ...
def kscale(l: Nat) -> Real: ...
def koff() -> Nat: ...
nO = enL()
nP = ePL()
assert 9 <= nO and nP <= nB() and all(bg(m, k) == egL(m, k) for m in range(nP) for k in range(5)) and all(0 < bg(m, 0) for m in range(nB()))
assert all(0 < lg(l, 0) and mate(l) < nL() and mate(mate(l)) == l and all(tau(mate(l), j, i) == tau(l, i, j) for i in range(9) for j in range(9)) for l in range(nL()))
assert all(0 < dw(k, i, j) for k in range(2) for i in range(9) for j in range(9)) and all(0 < lam(k) for k in range(8))

@table(nP, nP)
def ovA(a: Nat, b: Nat) -> Real:
    return gov(egL(a, 0), egL(a, 1), egL(a, 2), egL(a, 3), egL(a, 4), egL(b, 0), egL(b, 1), egL(b, 2), egL(b, 3), egL(b, 4))

@table(nO, nO)
def ovS(p: Nat, q: Nat) -> Real:
    return sum(eCL(p, a) * sum(ovA(a, b) * eCL(q, b) for b in range(nP)) for a in range(nP))

assert all(ovS(i, i) <= 1 for i in range(9))

@table(nL(), nL())
def kmat(l: Nat, m: Nat) -> Real:
    return kscale(l) * kscale(m) * unpack(koff(), max(l, m), min(l, m))

assert psd(nL(), lambda l, m: kmat(l, m) - (0.0000000000001 if l == m else 0))

@table(nL(), nP, 5)
def prE(l: Nat, a: Nat, k: Nat) -> Real:
    return gmul(lg(l, 0), lg(l, 1), lg(l, 2), lg(l, 3), lg(l, 4), egL(a, 0), egL(a, 1), egL(a, 2), egL(a, 3), egL(a, 4), k)

def qint(a0: Real, a1: Real, a2: Real, a3: Real, a4: Real, b0: Real, b1: Real, b2: Real, b3: Real, b4: Real) -> Real:
    return a4 * b4 * kval(0, a0 + b0, dsq(a0, a1, a2, a3, a4, b0, b1, b2, b3, b4))

@table(nP, nP, nL())
def qEA(a: Nat, b: Nat, l: Nat) -> Real:
    return qint(prE(l, a, 0), prE(l, a, 1), prE(l, a, 2), prE(l, a, 3), prE(l, a, 4), prE(mate(l), b, 0), prE(mate(l), b, 1), prE(mate(l), b, 2), prE(mate(l), b, 3), prE(mate(l), b, 4)) if b <= a else 0

@table(9, 9, nL())
def tauT(i: Nat, j: Nat, l: Nat) -> Real:
    return tau(l, i, j)

@table(nP, nP, 9, 9)
def qIA(a: Nat, b: Nat, i: Nat, j: Nat) -> Real:
    return sum(tauT(i, j, l) * qEA(a, b, l) for l in range(nL())) if b <= a else 0

@table(9, 9, nO, nP)
def qIB(i: Nat, j: Nat, q: Nat, a: Nat) -> Real:
    return sum((qIA(a, b, i, j) if b <= a else qIA(b, a, j, i)) * eCL(q, b) for b in range(nP))

@table(9, 9, bNQ)
def qIC(i: Nat, j: Nat, c: Nat) -> Real:
    return sum(eCL(c // nO, a) * qIB(i, j, c % nO, a) for a in range(nP))

@table(nL(), nL())
def qEE(l: Nat, m: Nat) -> Real:
    return qint(gmul(lg(l, 0), lg(l, 1), lg(l, 2), lg(l, 3), lg(l, 4), lg(m, 0), lg(m, 1), lg(m, 2), lg(m, 3), lg(m, 4), 0), gmul(lg(l, 0), lg(l, 1), lg(l, 2), lg(l, 3), lg(l, 4), lg(m, 0), lg(m, 1), lg(m, 2), lg(m, 3), lg(m, 4), 1), gmul(lg(l, 0), lg(l, 1), lg(l, 2), lg(l, 3), lg(l, 4), lg(m, 0), lg(m, 1), lg(m, 2), lg(m, 3), lg(m, 4), 2), gmul(lg(l, 0), lg(l, 1), lg(l, 2), lg(l, 3), lg(l, 4), lg(m, 0), lg(m, 1), lg(m, 2), lg(m, 3), lg(m, 4), 3), gmul(lg(l, 0), lg(l, 1), lg(l, 2), lg(l, 3), lg(l, 4), lg(m, 0), lg(m, 1), lg(m, 2), lg(m, 3), lg(m, 4), 4), gmul(lg(mate(l), 0), lg(mate(l), 1), lg(mate(l), 2), lg(mate(l), 3), lg(mate(l), 4), lg(mate(m), 0), lg(mate(m), 1), lg(mate(m), 2), lg(mate(m), 3), lg(mate(m), 4), 0), gmul(lg(mate(l), 0), lg(mate(l), 1), lg(mate(l), 2), lg(mate(l), 3), lg(mate(l), 4), lg(mate(m), 0), lg(mate(m), 1), lg(mate(m), 2), lg(mate(m), 3), lg(mate(m), 4), 1), gmul(lg(mate(l), 0), lg(mate(l), 1), lg(mate(l), 2), lg(mate(l), 3), lg(mate(l), 4), lg(mate(m), 0), lg(mate(m), 1), lg(mate(m), 2), lg(mate(m), 3), lg(mate(m), 4), 2), gmul(lg(mate(l), 0), lg(mate(l), 1), lg(mate(l), 2), lg(mate(l), 3), lg(mate(l), 4), lg(mate(m), 0), lg(mate(m), 1), lg(mate(m), 2), lg(mate(m), 3), lg(mate(m), 4), 3), gmul(lg(mate(l), 0), lg(mate(l), 1), lg(mate(l), 2), lg(mate(l), 3), lg(mate(l), 4), lg(mate(m), 0), lg(mate(m), 1), lg(mate(m), 2), lg(mate(m), 3), lg(mate(m), 4), 4)) if m <= l else 0

@table(nL(), nL())
def qEF(l: Nat, m: Nat) -> Real:
    return qEE(max(l, m), min(l, m))

@table(nL(), 9, 9)
def qEI(l: Nat, i: Nat, j: Nat) -> Real:
    return sum(qEF(l, m) * tauT(i, j, m) for m in range(nL()))

@table(bnbQ(), 9, 9, bmaxQ())
def qID(k: Nat, i: Nat, j: Nat, a: Nat) -> Real:
    return qIC(i, j, boneQ(k, a)) + bsgQ(k, a) * qIC(i, j, btwoQ(k, a))

@table(bnbQ(), 9, 9, bmaxQ())
def ghat(k: Nat, i: Nat, j: Nat, t: Nat) -> Real:
    return sum(bRQ(k, t, a) * qID(k, i, j, a) for a in range(t + 1))

@table(bnbQ(), 9, 9, bmaxQ())
def gback(k: Nat, i: Nat, j: Nat, a: Nat) -> Real:
    return sum(ghat(k, i, j, t) * bTQ(k, a, t) for t in range(bszQ(k)))

@table(nO, nO, nL())
def propro(p: Nat, q: Nat, l: Nat) -> Real:
    return pro(l, p) * pro(mate(l), q)

@table(nL(), nO)
def bz(l: Nat, p: Nat) -> Real:
    return pro(l, p) - (zm(l, p) if p < 8 else 0)

@table(nL(), nO)
def ovE(l: Nat, p: Nat) -> Real:
    return sum(prE(l, a, 4) * eCL(p, a) for a in range(nP))

@table(nL(), nO)
def ovZ(l: Nat, p: Nat) -> Real:
    return ovE(l, p) + sum(ovS(p, q) * bz(l, q) for q in range(nO))

@table(nL(), nL())
def ovZZ(l: Nat, m: Nat) -> Real:
    return gov(lg(l, 0), lg(l, 1), lg(l, 2), lg(l, 3), lg(l, 4), lg(m, 0), lg(m, 1), lg(m, 2), lg(m, 3), lg(m, 4)) + sum(ovE(l, p) * bz(m, p) for p in range(nO)) + sum(bz(l, p) * ovZ(m, p) for p in range(nO)) if m <= l else 0

@table(nL(), nL())
def kov(l: Nat, m: Nat) -> Real:
    return kmat(l, m) * ovZZ(max(mate(l), mate(m)), min(mate(l), mate(m)))

@table(nL(), 9, 9)
def kovI(l: Nat, i: Nat, j: Nat) -> Real:
    return sum(kov(l, m) * tauT(i, j, m) for m in range(nL()))

@table(9, 9, nO, nO)
def mcross(i: Nat, j: Nat, p: Nat, q: Nat) -> Real:
    return sum(tauT(i, j, l) * propro(p, q, l) for l in range(nL())) - sum(bwQ(k, p * nO + q) * gback(k, i, j, bixQ(k, p * nO + q)) for k in range(bnbQ()))

@table(9, 9, 9, 9)
def mocc(i: Nat, j: Nat, p: Nat, q: Nat) -> Real:
    return sum(ghat(k, i, j, t) * ghat(k, p, q, t) for k in range(bnbQ()) for t in range(bszQ(k))) - sum(tauT(i, j, l) * qEI(l, p, q) for l in range(nL())) - sum(tauT(i, j, l) * kovI(l, p, q) for l in range(nL())) / 2

def mtwo(i: Nat, j: Nat, p: Nat, q: Nat) -> Real:
    return binvQ(i * nO + j, p * nO + q) + (2 * mcross(i, j, p, q) + (mocc(i, j, p, q) if p < 9 and q < 9 else 0) if i < 9 and j < 9 else 0)

@table(nL(), 2, 9, 9)
def tsp(l: Nat, k: Nat, i: Nat, j: Nat) -> Real:
    return (tau(l, i, j) - tau(l, j, i)) / 2 if k == 0 else tau(l, i, j)

@table(nL(), 2, 9, 9)
def tsd(l: Nat, k: Nat, i: Nat, j: Nat) -> Real:
    return tsp(l, k, i, j) / dw(k, i, j)

@table(nL(), nL())
def theta(l: Nat, m: Nat) -> Real:
    return sum(tsp(l, k, i, j) * tsd(m, k, i, j) for k in range(2) for i in range(9) for j in range(9)) if m <= l else 0

dsum = sum(dw(k, i, j) for k in range(2) for i in range(9) for j in range(9))

@table(nL(), nL())
def wr(l: Nat, m: Nat) -> Real:
    return theta(max(l, m), min(l, m)) * sum(zm(mate(l), k) * zm(mate(m), k) / (4 * lam(k)) for k in range(8))

@table(nL(), nL())
def wz(l: Nat, m: Nat) -> Real:
    return kmat(mate(l), mate(m)) * (dsum * theta(max(mate(l), mate(m)), min(mate(l), mate(m)))) / 4

@table(nL(), 9)
def mf(l: Nat, i: Nat) -> Real:
    return sum(zm(mate(l), k) * sum((2 * tau(l, i, j) - tau(l, j, i)) * ovS(j, k) for j in range(9)) for k in range(8))

# The mean field, and the Gaussians of the Poincare inequality.
def nH() -> Nat: ...
def sterm(a: Nat) -> Nat: ...
def spos(a: Nat, k: Nat) -> Real: ...
def scharge(a: Nat) -> Real: ...
def cnum() -> Nat: ...
def cdat(j: Nat, k: Nat) -> Real: ...
def pw(j: Nat) -> Real: ...
def eps() -> Real: ...
def thP() -> Real: ...
nV = 4 * kn(2) + nH()
eps2 = eps() + 17 * kz(2)
kap = 1 - 136 * heta()

def sg(a: Nat, k: Nat) -> Real:
    return ks(1, sterm(a)) if k == 0 else kc(1, sterm(a)) * pi32 if k == 4 else spos(a, k)

def vnuc(c: Nat, t: Nat, k: Nat) -> Real:
    return ks(2, t) if k == 0 else -nuc(c, 4) * kc(2, t) * pi32 if k == 4 else nuc(c, k)

def vsrc(a: Nat, k: Nat) -> Real:
    return scharge(a) * sg(a, 4) if k == 4 else sg(a, k)

@table(nV, 5)
def vg(j: Nat, k: Nat) -> Real:
    return vnuc(j // kn(2), j % kn(2), k) if j < 4 * kn(2) else vsrc(j - 4 * kn(2), k)

@table(cnum(), 5)
def cg(j: Nat, k: Nat) -> Real:
    return 1 if k == 4 else vg(j, k) if j < nV else cdat(j, k)

def pg(j: Nat, k: Nat) -> Real:
    return pw(j) if k == 4 else cg(j, k)

def cweight(f: Nat, j: Nat) -> Real:
    return (vg(j, 4) if j < nV else 0) + pw(j) ** 2 if f == 0 else -pw(j) ** 2 * cg(j, 0)

@table(2, cnum())
def ccoef(f: Nat, j: Nat) -> Real:
    return cweight(f, j) / (cg(j, 0) * sqrt(cg(j, 0))) / pi32

def czero(f: Nat) -> Real:
    return -eps2 if f == 0 else thP()

assert nV <= cnum() and 0 <= heta() and all(sterm(a) < kn(1) for a in range(nH())) and all(0 <= kc(1, j) for j in range(kn(1)))

# Two sums of Gaussians that are nonnegative in all of space, checked on a tree of boxes.
def tnum() -> Nat: ...
def tlo(n: Nat, k: Nat) -> Real: ...
def thi(n: Nat, k: Nat) -> Real: ...
def tfun(n: Nat) -> Nat: ...
def tkid(n: Nat) -> Nat: ...
def taxis(n: Nat) -> Nat: ...
def tcells(n: Nat, k: Nat) -> Nat: ...
def tcount(n: Nat) -> Nat: ...
def tstart(n: Nat) -> Nat: ...
def tnear(i: Nat) -> Nat: ...
def tj(n: Nat, i: Nat) -> Nat:
    return tnear(tstart(n) + i)

def nodeup(s: Real, h: Real, x: Real) -> Real:
    return exp((h ** 2 / 4 - x ** 2) / s)

def nodelow(s: Real, h: Real, x: Real) -> Real:
    d = h * (2 * abs(x) + h) / s
    return exp(-x ** 2 / s) / (1 + d ** 2 / 4) if d < 0.9998761 else 0

def tstep(n: Nat, k: Nat) -> Real:
    return (thi(n, k) - tlo(n, k)) / tcells(n, k)

def tfac(n: Nat, k: Nat, a: Nat, j: Nat) -> Real:
    x = tlo(n, k) + a * tstep(n, k) - cg(j, k + 1)
    return nodeup(cg(j, 0), tstep(n, k), x) if ccoef(tfun(n), j) < 0 else nodelow(cg(j, 0), tstep(n, k), x)

def tfar(n: Nat, j: Nat) -> Real:
    c = ccoef(tfun(n), j) * (1 - real(sum(1 if tj(n, i) == j else 0 for i in range(tcount(n)))))
    return c * exp(-sum(max(0, max(tlo(n, k) - cg(j, k + 1), cg(j, k + 1) - thi(n, k))) ** 2 for k in range(3)) / cg(j, 0)) if c < 0 else 0

def tbad(n: Nat) -> Nat:
    base = czero(tfun(n)) + sum(tfar(n, j) for j in range(cnum()))
    @table(tcells(n, 0) + 1, tcount(n))
    def X(a: Nat, i: Nat) -> Real:
        return ccoef(tfun(n), tj(n, i)) * tfac(n, 0, a, tj(n, i))
    @table(tcells(n, 1) + 1, tcount(n))
    def Y(a: Nat, i: Nat) -> Real:
        return tfac(n, 1, a, tj(n, i))
    @table(tcells(n, 2) + 1, tcount(n))
    def Z(a: Nat, i: Nat) -> Real:
        return tfac(n, 2, a, tj(n, i))
    @table(tcells(n, 0) + 1, tcells(n, 1) + 1, tcount(n))
    def XY(a: Nat, b: Nat, i: Nat) -> Real:
        return X(a, i) * Y(b, i)
    return sum(0 if 0 <= base + sum(XY(a, b, i) * Z(c, i) for i in range(tcount(n))) else 1 for a in range(tcells(n, 0) + 1) for b in range(tcells(n, 1) + 1) for c in range(tcells(n, 2) + 1))

assert all(0 < cg(j, 0) and all(abs(cg(j, k + 1)) <= 30 for k in range(3)) for j in range(cnum()))
assert all(f < tnum() and tfun(f) == f and all(tlo(f, k) <= -80 and 80 <= thi(f, k) for k in range(3)) and sum(abs(ccoef(f, j)) * exp(-2500 / cg(j, 0)) for j in range(cnum())) <= czero(f) for f in range(2))
assert all((n < tkid(n) and tkid(n) + 1 < tnum() and tfun(tkid(n)) == tfun(n) and tfun(tkid(n) + 1) == tfun(n) and tlo(tkid(n) + 1, taxis(n)) == thi(tkid(n), taxis(n)) and all(tlo(tkid(n), k) == tlo(n, k) and thi(tkid(n) + 1, k) == thi(n, k) and (k == taxis(n) or (thi(tkid(n), k) == thi(n, k) and tlo(tkid(n) + 1, k) == tlo(n, k))) for k in range(3))) or (all(0 < tcells(n, k) and tlo(n, k) < thi(n, k) for k in range(3)) and all(tj(n, i) < cnum() for i in range(tcount(n))) and tbad(n) == 0) for n in range(tnum()))

# Gram matrices in the norm dual to the kinetic energy, on functions orthogonal to the basis.
def fn(m: Nat) -> Nat: ...
def fg(m: Nat, j: Nat, k: Nat) -> Real: ...
def fmir(m: Nat, j: Nat) -> Nat: ...
def bmir(m: Nat) -> Nat: ...
def amir(a: Nat) -> Nat: ...
def keepA(m: Nat, a: Nat) -> Nat: ...
def keepF(m: Nat, n: Nat) -> Nat: ...
def bt(n: Nat, m: Nat) -> Real: ...
nA = nL() + cnum()
nS = nB() + nA

@table(nA, 5)
def ag(a: Nat, k: Nat) -> Real:
    return lg(a, k) if a < nL() else pg(a - nL(), k)

def mirbad(a0: Real, a1: Real, a2: Real, a3: Real, a4: Real, b0: Real, b1: Real, b2: Real, b3: Real, b4: Real) -> Nat:
    return 0 if b0 == a0 and b1 == a1 and b2 == a2 and b3 == -a3 and b4 == a4 else 1

assert all(bmir(m) < nB() and mirbad(bg(m, 0), bg(m, 1), bg(m, 2), bg(m, 3), bg(m, 4), bg(bmir(m), 0), bg(bmir(m), 1), bg(bmir(m), 2), bg(bmir(m), 3), bg(bmir(m), 4)) == 0 and fn(bmir(m)) == fn(m) and all(0 < fg(m, j, 0) and fmir(m, j) < fn(m) and fmir(m, fmir(m, j)) == j and mirbad(fg(m, j, 0), fg(m, j, 1), fg(m, j, 2), fg(m, j, 3), fg(m, j, 4), fg(bmir(m), fmir(m, j), 0), fg(bmir(m), fmir(m, j), 1), fg(bmir(m), fmir(m, j), 2), fg(bmir(m), fmir(m, j), 3), fg(bmir(m), fmir(m, j), 4)) == 0 for j in range(fn(m))) for m in range(nB()))
assert all(0 < ag(a, 0) and all(keepA(m, a) == 1 or (keepA(bmir(m), amir(a)) == 1 and mirbad(ag(a, 0), ag(a, 1), ag(a, 2), ag(a, 3), ag(a, 4), ag(amir(a), 0), ag(amir(a), 1), ag(amir(a), 2), ag(amir(a), 3), ag(amir(a), 4)) == 0) for m in range(nB())) for a in range(nA))
assert all(keepF(m, n) == 1 or keepF(n, m) == 1 or keepF(bmir(m), bmir(n)) == 1 or keepF(bmir(n), bmir(m)) == 1 for m in range(nB()) for n in range(nB()))

def fco(m: Nat, a0: Real, a1: Real, a2: Real, a3: Real, a4: Real) -> Real:
    return sum(gco(fg(m, j, 0), fg(m, j, 1), fg(m, j, 2), fg(m, j, 3), fg(m, j, 4), a0, a1, a2, a3, a4) for j in range(fn(m))) / (2 * pi)

@table(nB(), nA)
def fcoA(m: Nat, a: Nat) -> Real:
    return fco(m, ag(a, 0), ag(a, 1), ag(a, 2), ag(a, 3), ag(a, 4)) if keepA(m, a) == 1 else 0

@table(nB(), nB())
def fcoF(m: Nat, n: Nat) -> Real:
    return sum(fco(m, fg(n, j, 0), fg(n, j, 1), fg(n, j, 2), fg(n, j, 3), fg(n, j, 4)) for j in range(fn(n))) if keepF(m, n) == 1 else 0

@table(nB(), nB())
def fov(m: Nat, n: Nat) -> Real:
    return sum(gov(fg(m, j, 0), fg(m, j, 1), fg(m, j, 2), fg(m, j, 3), fg(m, j, 4), bg(n, 0), bg(n, 1), bg(n, 2), bg(n, 3), bg(n, 4)) for j in range(fn(m)))

@table(nB(), nB())
def bov(m: Nat, n: Nat) -> Real:
    return gov(bg(m, 0), bg(m, 1), bg(m, 2), bg(m, 3), bg(m, 4), bg(n, 0), bg(n, 1), bg(n, 2), bg(n, 3), bg(n, 4))

@table(nB(), nB())
def bco(m: Nat, n: Nat) -> Real:
    return gco(bg(m, 0), bg(m, 1), bg(m, 2), bg(m, 3), bg(m, 4), bg(n, 0), bg(n, 1), bg(n, 2), bg(n, 3), bg(n, 4)) / (2 * pi)

@table(nB(), nB())
def bkin(m: Nat, n: Nat) -> Real:
    return gkin(bg(m, 0), bg(m, 1), bg(m, 2), bg(m, 3), bg(m, 4), bg(n, 0), bg(n, 1), bg(n, 2), bg(n, 3), bg(n, 4))

# The remainder obeys nB linear conditions, of which the first are orthogonality to the orbitals.
def cAd(n: Nat, m: Nat) -> Real: ...
def cBd(n: Nat, m: Nat) -> Real: ...
def cinv(n: Nat, m: Nat) -> Real: ...

@table(nB(), nB())
def cA(n: Nat, m: Nat) -> Real:
    return (eCL(n, m) if m < nP else 0) if n < nO else cAd(n, m)

@table(nB(), nB())
def cB(n: Nat, m: Nat) -> Real:
    return 0 if n < nO else cBd(n, m)

@table(nB(), nB())
def btA(n: Nat, m: Nat) -> Real:
    return sum(bt(n, k) * cA(k, m) for k in range(nB()))

@table(nB(), nB())
def btB(n: Nat, m: Nat) -> Real:
    return sum(bt(n, k) * cB(k, m) for k in range(nB()))

@table(nB(), nB())
def bcotA(m: Nat, n: Nat) -> Real:
    return sum(bco(m, k) * btA(n, k) + bov(m, k) * btB(n, k) for k in range(nB()))

@table(nB(), nB())
def bcotB(m: Nat, n: Nat) -> Real:
    return sum(bov(m, k) * btA(n, k) + bkin(m, k) * btB(n, k) for k in range(nB()))

@table(nB(), nB())
def cmat(n: Nat, m: Nat) -> Real:
    return sum(bov(k, m) * cA(n, k) + bkin(k, m) * cB(n, k) for k in range(nB()))

assert psd(nB(), lambda m, n: (real(1) if m == n else 0) - sum(bcotA(k, n) * btA(m, k) + bcotB(k, n) * btB(m, k) for k in range(nB())))
assert nO <= nB() and psd(nB(), lambda m, n: sum(cmat(m, k) * cinv(n, k) for k in range(nB())) - (0.1 if m == n else 0))

def gramFF(m: Nat, n: Nat) -> Real:
    return (fcoF(m, n) if keepF(m, n) == 1 else fcoF(n, m) if keepF(n, m) == 1 else fcoF(bmir(m), bmir(n)) if keepF(bmir(m), bmir(n)) == 1 else fcoF(bmir(n), bmir(m))) + kap * (fov(m, n) + fov(n, m) + kap * gkin(bg(m, 0), bg(m, 1), bg(m, 2), bg(m, 3), bg(m, 4), bg(n, 0), bg(n, 1), bg(n, 2), bg(n, 3), bg(n, 4)))

def gramFA(m: Nat, a: Nat) -> Real:
    return (fcoA(m, a) if keepA(m, a) == 1 else fcoA(bmir(m), amir(a))) + kap * gov(bg(m, 0), bg(m, 1), bg(m, 2), bg(m, 3), bg(m, 4), ag(a, 0), ag(a, 1), ag(a, 2), ag(a, 3), ag(a, 4))

def gramAA(a: Nat, b: Nat) -> Real:
    return gco(ag(a, 0), ag(a, 1), ag(a, 2), ag(a, 3), ag(a, 4), ag(b, 0), ag(b, 1), ag(b, 2), ag(b, 3), ag(b, 4)) / (2 * pi)

@table(nS, nB())
def gramB(i: Nat, n: Nat) -> Real:
    return fco(i, bg(n, 0), bg(n, 1), bg(n, 2), bg(n, 3), bg(n, 4)) + kap * bov(i, n) if i < nB() else gco(ag(i - nB(), 0), ag(i - nB(), 1), ag(i - nB(), 2), ag(i - nB(), 3), ag(i - nB(), 4), bg(n, 0), bg(n, 1), bg(n, 2), bg(n, 3), bg(n, 4)) / (2 * pi)

@table(nS, nB())
def gramC(i: Nat, n: Nat) -> Real:
    return fov(i, n) + kap * bkin(i, n) if i < nB() else gov(ag(i - nB(), 0), ag(i - nB(), 1), ag(i - nB(), 2), ag(i - nB(), 3), ag(i - nB(), 4), bg(n, 0), bg(n, 1), bg(n, 2), bg(n, 3), bg(n, 4))

@table(nS, nB())
def gramP(i: Nat, n: Nat) -> Real:
    return sum(gramB(i, m) * btA(n, m) + gramC(i, m) * btB(n, m) for m in range(nB()))

@table(nS, nS)
def gramT(i: Nat, j: Nat) -> Real:
    return (gramFF(i, j) if i < nB() else gramFA(j, i - nB()) if j < nB() else gramAA(i - nB(), j - nB())) - sum(gramP(i, n) * gramP(j, n) for n in range(nB())) if j <= i else 0

def gram(i: Nat, j: Nat) -> Real:
    return gramT(max(i, j), min(i, j))

def thW() -> Real: ...
bNW = nL()
def bGW(a: Nat, b: Nat) -> Real:
    return gram(nB() + a, nB() + b) / thW()
# A block-diagonal lower bound on the inverse of a Gram matrix.
def bnbW() -> Nat: ...
def bszW(k: Nat) -> Nat: ...
def bmaxW() -> Nat: ...
def boneW(k: Nat, a: Nat) -> Nat: ...
def btwoW(k: Nat, a: Nat) -> Nat: ...
def bsgW(k: Nat, a: Nat) -> Real: ...
def bwW(k: Nat, a: Nat) -> Real: ...
def bixW(k: Nat, a: Nat) -> Nat: ...
def bscW(k: Nat, a: Nat) -> Real: ...
def boffW(k: Nat) -> Nat: ...
def betaW() -> Real: ...

@table(bnbW(), bmaxW(), bmaxW())
def bRW(k: Nat, i: Nat, a: Nat) -> Real:
    return bscW(k, a) * unpack(boffW(k), i, a) if a <= i and i < bszW(k) else 0

def bGbW(k: Nat, a: Nat, l: Nat, c: Nat) -> Real:
    return bGW(boneW(k, a), boneW(l, c)) + bsgW(l, c) * bGW(boneW(k, a), btwoW(l, c)) + bsgW(k, a) * (bGW(btwoW(k, a), boneW(l, c)) + bsgW(l, c) * bGW(btwoW(k, a), btwoW(l, c)))

@table(bnbW(), bmaxW(), bmaxW())
def bAW(k: Nat, a: Nat, c: Nat) -> Real:
    return bGbW(k, a, k, c) + (betaW() * sum(bszW(l) for l in range(bnbW())) if a == c else 0)

@table(bnbW(), bmaxW(), bmaxW())
def bARW(k: Nat, i: Nat, a: Nat) -> Real:
    return sum(bAW(k, a, c) * bRW(k, i, c) for c in range(i + 1)) if a <= i and i < bszW(k) else 0

@table(bnbW(), bmaxW(), bmaxW())
def bPW(k: Nat, i: Nat, j: Nat) -> Real:
    return sum(bRW(k, j, a) * bARW(k, i, a) for a in range(j + 1)) if j <= i and i < bszW(k) else 0

@table(bnbW(), bmaxW(), bmaxW())
def bTW(k: Nat, a: Nat, i: Nat) -> Real:
    return bRW(k, i, a)

@table(bnbW(), bmaxW(), bmaxW())
def bRRW(k: Nat, a: Nat, c: Nat) -> Real:
    return sum(bTW(k, a, a + t) * bTW(k, c, a + t) for t in range(bszW(k) - a)) if c <= a else 0

def binvW(a: Nat, c: Nat) -> Real:
    return sum(bwW(k, a) * bwW(k, c) * bRRW(k, max(bixW(k, a), bixW(k, c)), min(bixW(k, a), bixW(k, c))) for k in range(bnbW()))

assert 0 <= betaW() and all(boneW(k, a) < bNW and btwoW(k, a) < bNW and all((bwW(k, c) if bixW(k, c) == a else 0) == (real(1) if boneW(k, a) == c else 0) + (bsgW(k, a) if btwoW(k, a) == c else 0) for c in range(bNW)) for k in range(bnbW()) for a in range(bszW(k)))
assert all(abs(bGbW(k, a, l, c)) <= betaW() for k in range(bnbW()) for l in range(k) for a in range(bszW(k)) for c in range(bszW(l)))
assert all(psd(bszW(k), lambda i, j: (real(1) if i == j else 0) - bPW(k, max(i, j), min(i, j))) for k in range(bnbW()))


# The sum of squares: two G conditions, the Q condition, and the uncertainty relations.
def znb(t: Nat) -> Nat: ...
def zsz(t: Nat, k: Nat) -> Nat: ...
def zoff(t: Nat, k: Nat) -> Nat: ...
def zw(t: Nat, k: Nat, p: Nat, q: Nat) -> Real: ...
def zix(t: Nat, k: Nat, p: Nat, q: Nat) -> Nat: ...
def cen(p: Nat, q: Nat) -> Real: ...
def nK() -> Nat: ...
def aldat(k: Nat, p: Nat, q: Nat) -> Real: ...
def ymat(p: Nat, q: Nat) -> Real: ...

def zblock(t: Nat, k: Nat, a: Nat, b: Nat) -> Real:
    return unpack(zoff(t, k), max(a, b), min(a, b))

assert all(psd(zsz(t, k), lambda a, b: zblock(t, k, a, b)) and all(zix(t, k, p, q) < zsz(t, k) for p in range(nO) for q in range(nO)) for t in range(3) for k in range(znb(t)))

@table(3, nO, nO, nO, nO)
def zmat(t: Nat, p: Nat, q: Nat, r: Nat, s: Nat) -> Real:
    return sum(0 if zw(t, k, p, q) == 0 or zw(t, k, r, s) == 0 else zw(t, k, p, q) * zw(t, k, r, s) * zblock(t, k, zix(t, k, p, q), zix(t, k, r, s)) for k in range(znb(t)))

@table(nK(), nO, nO)
def alpha(k: Nat, p: Nat, q: Nat) -> Real:
    return aldat(k, p, q) - aldat(k, q, p)

@table(nO, nO, nO, nO)
def zall(p: Nat, q: Nat, r: Nat, s: Nat) -> Real:
    return zmat(0, p, q, r, s) + sum(alpha(k, p, q) * alpha(k, r, s) for k in range(nK())) / 2

@table(nO, nO, nO, nO)
def rest(p: Nat, q: Nat, r: Nat, s: Nat) -> Real:
    return mtwo(p, q, r, s) / 2 - zmat(2, p, q, r, s) - zall(p, r, s, q) + zmat(1, p, r, s, q) + 2 * zmat(1, p, s, r, q)

assert psd(nO * nO, lambda a, b: rest(a // nO, a % nO, b // nO, b % nO) + rest(a % nO, a // nO, b % nO, b // nO))
assert psd(nO, lambda a, b: ymat(a, b))

@table(nO, nO)
def xsos(a: Nat, b: Nat) -> Real:
    return sum(ovS(c, d) * (zall(a, c, b, d) + 3 * zmat(1, a, c, b, d) - 2 * zmat(2, a, c, b, d) - 2 * zmat(2, c, a, d, b) + zmat(2, c, a, b, d) + zmat(2, a, c, d, b)) - cen(c, d) * (zmat(0, a, b, c, d) + zmat(0, c, d, a, b)) for c in range(nO) for d in range(nO))

csos = sum(zmat(0, p, q, r, s) * cen(p, q) * cen(r, s) + zmat(2, p, q, r, s) * (4 * ovS(p, r) * ovS(q, s) - 2 * ovS(p, s) * ovS(q, r)) for p in range(nO) for q in range(nO) for r in range(nO) for s in range(nO))

@table(nO, nO)
def xmat(a: Nat, b: Nat) -> Real:
    return ymat(a, b) - xsos(a, b) + ((lam(a) * dsum if a < 8 else 0) if a == b else 0)

ctwo = csos + 2 * sum(ymat(p, q) * ovS(p, q) for p in range(nO) for q in range(nO)) + sum(lam(k) * dsum * (2 * ovS(k, k)) for k in range(8))

# The one-particle inequality.
def nF() -> Nat: ...
def nG() -> Nat: ...
def fx(k: Nat, a: Nat) -> Real: ...
def gfit(p: Nat, l: Nat) -> Real: ...
def gfitB(p: Nat, q: Nat) -> Real: ...
nW = nV + 1
def thV(m: Nat) -> Real: ...
def thG(p: Nat) -> Real: ...
nFP = nF() * nP
nGL = nFP + (nG() + nP)
kleft = kap - thP() - thW() - sum(thV(m) for m in range(nB())) - sum(thG(p) for p in range(nO))
assert 0 < kleft and 0 < thW() and nG() <= nL() and nF() <= nH() and all(0 < thV(m) for m in range(nB())) and all(0 < thG(p) for p in range(nO))
assert psd(nL(), lambda l, m: binvW(l, m) - (wr(l, m) + wz(l, m)))

@table(nB(), nW, 5)
def prV(m: Nat, j: Nat, k: Nat) -> Real:
    return gmul(vg(j, 0), vg(j, 1), vg(j, 2), vg(j, 3), vg(j, 4), bg(m, 0), bg(m, 1), bg(m, 2), bg(m, 3), bg(m, 4), k) if j < nV else -eps2 * bg(m, 4) if k == 4 else bg(m, k)

def vlist(m: Nat, j: Nat, k: Nat) -> Real:
    return prV(m, j, k) if j < nW else fg(m, j - nW, k)

def vsign(j: Nat) -> Real:
    return real(1) if j < nW else -1

@table(nB())
def errV(m: Nat) -> Real:
    return sum(vsign(i) * sum((real(1) if i == j else 2) * gco(vlist(m, i, 0), vlist(m, i, 1), vlist(m, i, 2), vlist(m, i, 3), vlist(m, i, 4), vlist(m, j, 0), vlist(m, j, 1), vlist(m, j, 2), vlist(m, j, 3), vlist(m, j, 4)) * vsign(j) for j in range(i + 1)) for i in range(nW + fn(m))) / (2 * pi) / thV(m)

@table(nGL, 5)
def glist(j: Nat, k: Nat) -> Real:
    return gmul(sg(j // nP, 0), sg(j // nP, 1), sg(j // nP, 2), sg(j // nP, 3), sg(j // nP, 4), egL(j % nP, 0), egL(j % nP, 1), egL(j % nP, 2), egL(j % nP, 3), egL(j % nP, 4), k) if j < nFP else lg(j - nFP, k) if j - nFP < nG() else egL(j - nFP - nG(), k)

def gprod(p: Nat, a: Nat, m: Nat) -> Real:
    return sum(alpha(k, p, q) * (fx(k, a) * eCL(q, m)) for k in range(nK()) for q in range(nO))

@table(nO, nGL)
def gcoef(p: Nat, j: Nat) -> Real:
    return gprod(p, j // nP, j % nP) if j < nFP else -gfit(p, j - nFP) if j - nFP < nG() else sum(gfitB(p, q) * eCL(q, j - nFP - nG()) for q in range(nO))

@table(nGL, nGL)
def ggram(i: Nat, j: Nat) -> Real:
    return (real(1) if i == j else 2) * gco(glist(i, 0), glist(i, 1), glist(i, 2), glist(i, 3), glist(i, 4), glist(j, 0), glist(j, 1), glist(j, 2), glist(j, 3), glist(j, 4)) if j <= i else 0

@table(nO)
def errG(p: Nat) -> Real:
    return sum(gcoef(p, i) * sum(ggram(i, j) * gcoef(p, j) for j in range(i + 1)) for i in range(nGL)) / (2 * pi) / thG(p)

@table(nB(), nFP)
def govB(m: Nat, j: Nat) -> Real:
    return gov(glist(j, 0), glist(j, 1), glist(j, 2), glist(j, 3), glist(j, 4), bg(m, 0), bg(m, 1), bg(m, 2), bg(m, 3), bg(m, 4))

@table(nO, nB())
def vX(p: Nat, m: Nat) -> Real:
    return sum(eCL(p, a) * bov(a, m) for a in range(nP))

@table(nO, nB())
def vXX(p: Nat, m: Nat) -> Real:
    return sum(xmat(p, q) * vX(q, m) for q in range(nO)) - sum(gcoef(p, j) * govB(m, j) for j in range(nFP)) - errG(p) / 4 * vX(p, m)

@table(nL(), nB())
def vR(l: Nat, m: Nat) -> Real:
    return gov(lg(l, 0), lg(l, 1), lg(l, 2), lg(l, 3), lg(l, 4), bg(m, 0), bg(m, 1), bg(m, 2), bg(m, 3), bg(m, 4)) - sum(pro(l, p) * vX(p, m) for p in range(nO))

@table(nL(), nB())
def vZ(l: Nat, m: Nat) -> Real:
    return gov(lg(l, 0), lg(l, 1), lg(l, 2), lg(l, 3), lg(l, 4), bg(m, 0), bg(m, 1), bg(m, 2), bg(m, 3), bg(m, 4)) + sum(bz(l, p) * vX(p, m) for p in range(nO))

@table(nB(), nL())
def vWR(m: Nat, l: Nat) -> Real:
    return sum(wr(l, k) * vR(k, m) for k in range(nL()))

@table(nB(), nL())
def vWZ(m: Nat, l: Nat) -> Real:
    return sum(wz(l, k) * vZ(k, m) for k in range(nL()))

@table(nL(), nB())
def vM(l: Nat, m: Nat) -> Real:
    return sum(mf(l, i) * vX(i, m) for i in range(9))

@table(nB(), nL())
def vN(m: Nat, l: Nat) -> Real:
    return 0.5 * (vM(l, m) - sum((gfit(p, l) if l < nG() else 0) * vX(p, m) for p in range(nO))) - vWR(m, l) - vWZ(m, l)

@table(nB(), nL())
def vKN(m: Nat, l: Nat) -> Real:
    return sum(kmat(l, k) * vN(m, k) for k in range(nL()))

def hbase(m: Nat, n: Nat) -> Real:
    return kap * gkin(bg(m, 0), bg(m, 1), bg(m, 2), bg(m, 3), bg(m, 4), bg(n, 0), bg(n, 1), bg(n, 2), bg(n, 3), bg(n, 4)) + sum(gov(prV(m, j, 0), prV(m, j, 1), prV(m, j, 2), prV(m, j, 3), prV(m, j, 4), bg(n, 0), bg(n, 1), bg(n, 2), bg(n, 3), bg(n, 4)) for j in range(nW))

@table(nB(), nB())
def hB(m: Nat, n: Nat) -> Real:
    return hbase(m, n) + sum(vX(p, m) * vXX(p, n) for p in range(nO)) + sum(vR(l, m) * (vM(l, n) - vWR(n, l) - 2 * vN(n, l)) for l in range(nL())) - sum(vZ(l, m) * vWZ(n, l) for l in range(nL())) + sum(vN(m, l) * vKN(n, l) for l in range(nL())) - (errV(m) if m == n else 0)

def hall(i: Nat, j: Nat) -> Real:
    return (hB(i, j) if j < nB() else 0) if i < nB() else (2 * (vR(i - nB(), j) - vKN(j, i - nB())) if j < nB() else kmat(i - nB(), j - nB()) if j - nB() < nL() else 0) if i - nB() < nL() else real(1) if i == j else 0

@table(nH(), nH())
def sgram(a: Nat, b: Nat) -> Real:
    return kc(1, sterm(a)) * den(ks(1, sterm(a)), dsq(sg(a, 0), sg(a, 1), sg(a, 2), sg(a, 3), sg(a, 4), sg(b, 0), sg(b, 1), sg(b, 2), sg(b, 3), sg(b, 4))) if sterm(a) == sterm(b) else 0

def fxm(k: Nat, a: Nat) -> Real:
    return fx(k, a) if a < nF() else 0

assert psd(nK(), lambda k, l: (real(1) if k == l else 0) - sum(fxm(k, a) * sum(sgram(a, b) * fxm(l, b) for b in range(nH())) for a in range(nH())))
lower = show(enn + 17 * eps() - ctwo - 136 * uzero() - 17 / 2 * sum(kc(1, j) * den(ks(1, j), 0) for j in range(kn(1))) - sum(sgram(a, b) * (scharge(a) * scharge(b)) for a in range(nH()) for b in range(nH())) / 2)
assert psd(nS, lambda i, j: hall(i, j) - gram(i, j) / kleft)

ekU = 3
# Two-electron integrals of contracted Gaussians, using the mirror plane.
def ePU() -> Nat: ...
def enU() -> Nat: ...
def egU(m: Nat, k: Nat) -> Real: ...
def emirU(m: Nat) -> Nat: ...
def eparU(p: Nat) -> Real: ...
def eorbU(m: Nat) -> Nat: ...
def enrU(t: Nat) -> Nat: ...
def eixU(t: Nat, a: Nat, b: Nat) -> Nat: ...
def eoneU(t: Nat, u: Nat) -> Nat: ...
def etwoU(t: Nat, u: Nat) -> Nat: ...
def eflipU(a: Nat, b: Nat) -> Nat: ...
def uC(p: Nat, m: Nat) -> Real: ...

@table(ePU(), ePU())
def uS(a: Nat, b: Nat) -> Real:
    return gov(egU(a, 0), egU(a, 1), egU(a, 2), egU(a, 3), egU(a, 4), egU(b, 0), egU(b, 1), egU(b, 2), egU(b, 3), egU(b, 4))

@table(enU(), enU())
def uW(i: Nat, j: Nat) -> Real:
    return sum(uC(j, p) * sum(uS(p, q) * uC(i, q) for q in range(ePU())) for p in range(ePU())) - sum(uW(k, j) * uW(k, i) / uW(k, k) for k in range(i))

@table(enU(), ePU())
def eCU(i: Nat, p: Nat) -> Real:
    return (uC(i, p) - sum(uW(k, i) / sqrt(uW(k, k)) * eCU(k, p) for k in range(i))) / sqrt(uW(i, i))

def ekeyU(t: Nat, u: Nat) -> Nat:
    return max(eorbU(eoneU(t, u)), eorbU(etwoU(t, u)))

@table(2, enrU(0), 5)
def eprU(t: Nat, u: Nat, k: Nat) -> Real:
    return gmul(egU(eoneU(t, u), 0), egU(eoneU(t, u), 1), egU(eoneU(t, u), 2), egU(eoneU(t, u), 3), egU(eoneU(t, u), 4), egU(etwoU(t, u), 0), egU(etwoU(t, u), 1), egU(etwoU(t, u), 2), egU(etwoU(t, u), 3), egU(etwoU(t, u), 4), k)

assert all(0 < egU(m, 0) and emirU(m) < ePU() and emirU(emirU(m)) == m and m < eorbU(m) and eorbU(m) <= ePU() and eorbU(emirU(m)) == eorbU(m) and egU(emirU(m), 0) == egU(m, 0) and egU(emirU(m), 1) == egU(m, 1) and egU(emirU(m), 2) == egU(m, 2) and egU(emirU(m), 3) == -egU(m, 3) and egU(emirU(m), 4) == egU(m, 4) for m in range(ePU()))
assert all(eoneU(0, eixU(0, a, b)) == max(a, b) and etwoU(0, eixU(0, a, b)) == min(a, b) and ((eflipU(a, b) == 0 and eoneU(1, eixU(1, a, b)) == max(a, b) and etwoU(1, eixU(1, a, b)) == min(a, b)) or (eflipU(a, b) == 1 and eoneU(1, eixU(1, a, b)) == max(emirU(a), emirU(b)) and etwoU(1, eixU(1, a, b)) == min(emirU(a), emirU(b)))) for a in range(ePU()) for b in range(ePU()))

@table(enrU(1), enrU(0))
def eIU(u: Nat, v: Nat) -> Real:
    return 0 if ekeyU(1, u) < ekeyU(0, v) else (0.5 if ekeyU(1, u) == ekeyU(0, v) else 1) * (eprU(1, u, 4) * eprU(0, v, 4) * kval(ekU, eprU(1, u, 0) + eprU(0, v, 0), dsq(eprU(1, u, 0), eprU(1, u, 1), eprU(1, u, 2), eprU(1, u, 3), eprU(1, u, 4), eprU(0, v, 0), eprU(0, v, 1), eprU(0, v, 2), eprU(0, v, 3), eprU(0, v, 4))))

@table(enrU(1), enU(), ePU())
def eJU(u: Nat, q: Nat, a: Nat) -> Real:
    return sum(eIU(u, eixU(0, a, b)) * eCU(q, b) for b in range(ekeyU(1, u))) if a < ekeyU(1, u) else 0

@table(enrU(1), enU(), enU())
def eHU(u: Nat, p: Nat, q: Nat) -> Real:
    return sum(eCU(p, a) * eJU(u, q, a) for a in range(ekeyU(1, u))) if q <= p else 0

@table(enU(), enU(), 2, enrU(1))
def eKU(p: Nat, q: Nat, f: Nat, u: Nat) -> Real:
    return eHU(u, p, q) if f == 0 else eparU(p) * eparU(q) * eHU(u, p, q)

@table(enU(), enU(), enU(), ePU())
def eLU(p: Nat, q: Nat, s: Nat, a: Nat) -> Real:
    return sum(eKU(p, q, eflipU(a, b), eixU(1, a, b)) * eCU(s, b) for b in range(ePU())) if q <= p and a <= emirU(a) else 0

@table(enU(), enU(), enU(), ePU())
def eMU(p: Nat, q: Nat, s: Nat, a: Nat) -> Real:
    return eLU(p, q, s, a) if a <= emirU(a) else eparU(p) * eparU(q) * eparU(s) * eLU(p, q, s, emirU(a))

@table(enU(), enU(), enU(), enU())
def eFU(p: Nat, q: Nat, r: Nat, s: Nat) -> Real:
    return sum(eCU(r, a) * eMU(p, q, s, a) for a in range(ePU())) if q <= p and s <= r else 0

def eriU(p: Nat, q: Nat, r: Nat, s: Nat) -> Real:
    return eFU(max(p, q), min(p, q), max(r, s), min(r, s)) + eFU(max(r, s), min(r, s), max(p, q), min(p, q))

# A determinant with its double excitations. Amplitudes are (amp - 2^15) / 2^18.
def amp(i: Nat, j: Nat, a: Nat, b: Nat) -> Nat: ...
def uv() -> Nat: ...
assert 17 + uv() == 2 * enU() and all(0 < uW(p, p) and (eparU(p) == 1 or eparU(p) == -1) and all(uC(p, emirU(m)) == eparU(p) * uC(p, m) for m in range(ePU())) for p in range(enU()))

@table(17, 17, uv(), uv())
def uT(i: Nat, j: Nat, a: Nat, b: Nat) -> Nat:
    return 32768 if i == j or a == b else amp(max(i, j), min(i, j), max(a, b), min(a, b)) if (j < i and b < a) or (i < j and a < b) else 65536 - amp(max(i, j), min(i, j), max(a, b), min(a, b))

assert all(uT(j, i, a, b) + uT(i, j, a, b) == 65536 and uT(i, j, b, a) + uT(i, j, a, b) == 65536 and (uT(i, j, a, b) == 32768 or i % 2 + j % 2 == (17 + a) % 2 + (17 + b) % 2) for i in range(17) for j in range(17) for a in range(uv()) for b in range(uv()))

@table(17, 17, uv(), uv())
def ut(i: Nat, j: Nat, a: Nat, b: Nat) -> Real:
    return (real(uT(i, j, a, b)) - 32768) / 262144

@table(ePU(), ePU())
def uhA(a: Nat, b: Nat) -> Real:
    return gkin(egU(a, 0), egU(a, 1), egU(a, 2), egU(a, 3), egU(a, 4), egU(b, 0), egU(b, 1), egU(b, 2), egU(b, 3), egU(b, 4)) - sum(nuc(c, 4) * (gmul(egU(a, 0), egU(a, 1), egU(a, 2), egU(a, 3), egU(a, 4), egU(b, 0), egU(b, 1), egU(b, 2), egU(b, 3), egU(b, 4), 4) * kval(4, gmul(egU(a, 0), egU(a, 1), egU(a, 2), egU(a, 3), egU(a, 4), egU(b, 0), egU(b, 1), egU(b, 2), egU(b, 3), egU(b, 4), 0), dsq(gmul(egU(a, 0), egU(a, 1), egU(a, 2), egU(a, 3), egU(a, 4), egU(b, 0), egU(b, 1), egU(b, 2), egU(b, 3), egU(b, 4), 0), gmul(egU(a, 0), egU(a, 1), egU(a, 2), egU(a, 3), egU(a, 4), egU(b, 0), egU(b, 1), egU(b, 2), egU(b, 3), egU(b, 4), 1), gmul(egU(a, 0), egU(a, 1), egU(a, 2), egU(a, 3), egU(a, 4), egU(b, 0), egU(b, 1), egU(b, 2), egU(b, 3), egU(b, 4), 2), gmul(egU(a, 0), egU(a, 1), egU(a, 2), egU(a, 3), egU(a, 4), egU(b, 0), egU(b, 1), egU(b, 2), egU(b, 3), egU(b, 4), 3), gmul(egU(a, 0), egU(a, 1), egU(a, 2), egU(a, 3), egU(a, 4), egU(b, 0), egU(b, 1), egU(b, 2), egU(b, 3), egU(b, 4), 4), nuc(c, 0), nuc(c, 1), nuc(c, 2), nuc(c, 3), nuc(c, 4)))) for c in range(4))

@table(enU(), enU())
def uh(p: Nat, q: Nat) -> Real:
    return sum(eCU(p, a) * sum(uhA(a, b) * eCU(q, b) for b in range(ePU())) for a in range(ePU()))

def uH(p: Nat, q: Nat) -> Real:
    return uh(p // 2, q // 2) if p % 2 == q % 2 else 0

def uG(p: Nat, q: Nat, r: Nat, s: Nat) -> Real:
    return eriU(p // 2, q // 2, r // 2, s // 2) if p % 2 == q % 2 and r % 2 == s % 2 else 0

def uA(p: Nat, q: Nat, r: Nat, s: Nat) -> Real:
    return uG(p, r, q, s) - uG(p, s, q, r)

def undo(xy: Nat, x: Nat, y: Nat, n: Nat) -> Real:
    return (real(xy) - 32768 * real(x) - 32768 * real(y) + 1073741824 * real(n)) / 68719476736

@table(uv(), uv(), 289)
def uTV(a: Nat, b: Nat, k: Nat) -> Nat:
    return uT(k // 17, k % 17, a, b)

@table(uv(), uv())
def uSV(a: Nat, b: Nat) -> Nat:
    return sum(uTV(a, b, k) for k in range(289))

def ucV(a: Nat, b: Nat, c: Nat, d: Nat) -> Real:
    return undo(sum(uTV(a, b, k) * uTV(c, d, k) for k in range(289)), uSV(a, b), uSV(c, d), 289)

uov = 17 * uv()

@table(17, uv(), uov)
def uTX(i: Nat, a: Nat, k: Nat) -> Nat:
    return uT(i, k // uv(), a, k % uv())

@table(17, uv())
def uSX(i: Nat, a: Nat) -> Nat:
    return sum(uTX(i, a, k) for k in range(uov))

def ucX(i: Nat, a: Nat, j: Nat, b: Nat) -> Real:
    return undo(sum(uTX(i, a, k) * uTX(j, b, k) for k in range(uov)), uSX(i, a), uSX(j, b), uov)

uvv = uv() * uv()

@table(17, 17, uvv)
def uTO(i: Nat, j: Nat, k: Nat) -> Nat:
    return uT(i, j, k // uv(), k % uv())

@table(17, 17)
def uSO(i: Nat, j: Nat) -> Nat:
    return sum(uTO(i, j, k) for k in range(uvv))

@table(17, 17, 17, 17)
def ucO(i: Nat, j: Nat, p: Nat, q: Nat) -> Real:
    return undo(sum(uTO(i, j, k) * uTO(p, q, k) for k in range(uvv)), uSO(i, j), uSO(p, q), uvv)

unorm = 1 + sum(ut(i, j, a, b) * ut(i, j, a, b) for i in range(17) for j in range(17) for a in range(uv()) for b in range(uv())) / 4
uladder = sum(uA(17 + a, 17 + b, 17 + c, 17 + d) * (ucV(a, b, c, d) / 2) if (17 + a) % 2 + (17 + b) % 2 == (17 + c) % 2 + (17 + d) % 2 else 0 for a in range(uv()) for b in range(a) for c in range(uv()) for d in range(c))
uring = sum(uA(i, 17 + a, j, 17 + b) * ucX(j, a, i, b) if i % 2 + (17 + a) % 2 == j % 2 + (17 + b) % 2 else 0 for i in range(17) for a in range(uv()) for j in range(17) for b in range(uv()))
uenergy = (sum(uH(i, i) for i in range(17)) + sum(uA(i, j, i, j) for i in range(17) for j in range(17)) / 2) * unorm - sum((uH(i, j) + sum(uA(k, i, k, j) for k in range(17))) * (sum(ucO(j, k, i, k) for k in range(17)) / 2) for i in range(17) for j in range(17)) + sum((uH(17 + a, 17 + b) + sum(uA(k, 17 + a, k, 17 + b) for k in range(17))) * (sum(ucV(a, c, b, c) for c in range(uv())) / 2) for a in range(uv()) for b in range(uv())) + sum(uA(i, j, k, l) * (ucO(k, l, i, j) / 2) for i in range(17) for j in range(17) for k in range(17) for l in range(17)) / 4 + uladder - uring - sum(uA(i, j, 17 + a, 17 + b) * ut(i, j, a, b) for i in range(17) for j in range(17) for a in range(uv()) for b in range(uv())) / 2
upper = show(enn + uenergy / unorm)
assert 0 < unorm

assert -79.1868 <= lower and upper < -78.15763
```

The certificate's arrays, by value or by size: ePL = 101; egL: 101 × 5; emirL: 101; eorbL: 101; enrL = [5151, 2907]; eixL: 2 × 101 × 101; eoneL: 2 × 5151; etwoL: 2 × 5151; eflipL: 101 × 101; enL = 54; eparL: 54; eCL: 54 × 101; nL = 1300; nB = 181; lg: 1300 × 5; bg: 181 × 5; mate: 1300; tau: 1300 × 9 × 9; pro: 1300 × 54; zm: 1300 × 8; dw: 2 × 9 × 9; lam: 8; kscale: 1300; koff = 0; bszQ = [837, 648, 783, 648]; boneQ: 4 × 837; btwoQ: 4 × 837; bsgQ: 4 × 837; bwQ: 4 × 2916; bixQ: 4 × 2916; bscQ: 4 × 837; boffQ = [845650, 1196353, 1406629, 1713565]; bnbQ = 4; bmaxQ = 837; betaQ = 2.7434842249657068e-08; znb = [2, 2, 4]; zsz = [[1620, 1296, 0, 0], [1620, 1296, 0, 0], [837, 783, 648, 648]]; zoff = [[1923841, 3236851, 0, 0], [4077307, 5390317, 0, 0], [6230773, 6581476, 6888412, 7098688]]; zw: 3 × 4 × 54 × 54; zix: 3 × 4 × 54 × 54; cen: 54 × 54; nK = 18; aldat: 18 × 54 × 54; ymat: 54 × 54; nH = 36; sterm = [0, 0, 0, 0, 0, 0, 0, 0, 0, 0, 0, 0, 0, 0, 0, 0, 0, 1, 1, 1, 1, 1, 1, 1, 1, 1, 1, 1, 1, 2, 2, 2, 2, 2, 3, 3]; spos: 36 × 4; scharge: 36; cnum = 1353; cdat: 1353 × 4; pw: 1353; eps = -0.043; thP = 0.3972757204478232; fn: 181; fg: 181 × 137 × 5; fmir: 181 × 137; bmir: 181; amir: 2653; keepA: 181 × 2653; keepF: 181 × 181; bt: 181 × 181; cAd: 181 × 181; cBd: 181 × 181; cinv: 181 × 181; bszW = [790, 510]; boneW: 2 × 790; btwoW: 2 × 790; bsgW: 2 × 790; bwW: 2 × 1300; bixW: 2 × 1300; bscW: 2 × 790; boffW = [7308964, 7621409]; bnbW = 2; bmaxW = 790; betaW = 3.8461538461538463e-07; thW = 0.026095699018206978; nF = 29; nG = 500; fx: 18 × 29; gfit: 54 × 500; ….

The calls to `show` printed:

```text
[-79.16900057501210301522832 +/- 1.16e-19]
[-78.15763571520854520182787 +/- 3.24e-9]
```

## Proof

Comments that start with `-->` or `/->` are Lean's own output: what is new in the first goal and its hypotheses before the next tactic, apart from very long entries. In them, … is a subterm that hasn't changed since that goal or hypothesis was last shown.

```lean
-- Left out here: 1286 repetitive declarations (Config, unit, unitOf, …, overlap_wave).
section
noncomputable section
namespace Y
open QM Finset Real
open Numerics (den cou psd)

def OrbS : Submodule ℝ (Space → ℝ) where
  carrier := {f | Trial f}
  add_mem' := fun a b => Trial.add a b
  zero_mem' := Trial.zero
  smul_mem' := fun c _ h => Trial.const_mul h c
def O : Type := OrbS
instance : AddCommGroup O := inferInstanceAs (AddCommGroup OrbS)
instance : Module ℝ O := inferInstanceAs (Module ℝ OrbS)
def O.f (a : O) : Space → ℝ := Subtype.val (a : OrbS)
def O.mk (f : Space → ℝ) (h : Trial f) : O := (⟨f, h⟩ : OrbS)
@[fun_prop] theorem O.trial (a : O) : Trial a.f := Subtype.property (a : OrbS)
@[fun_prop] theorem O.rapid (a : O) : Rapid a.f := a.trial.rapid
@[fun_prop] theorem O.slow (a : O) : Slow a.f := a.trial.slow
@[fun_prop] theorem O.temp (a : O) : Tempered a.f := a.trial.tempered
theorem O.ext {a b : O} (h : ∀ x, a.f x = b.f x) : a = b := Subtype.ext (funext h)
@[simp] theorem O.mk_f (f h) : (O.mk f h).f = f := rfl
@[simp] theorem O.add_f (a b : O) : (a + b).f = fun x => a.f x + b.f x := rfl
@[simp] theorem O.smul_f (c : ℝ) (a : O) : (c • a).f = fun x => c * a.f x := rfl
@[simp] theorem O.zero_f : (0 : O).f = fun _ => 0 := rfl
@[simp] theorem O.sum_f {ι} (s : Finset ι) (a : ι → O) : (∑ i ∈ s, a i).f = fun x => ∑ i ∈ s, (a i).f x := by
  induction s using Finset.cons_induction with
  --> ⊢ (∑ i ∈ ∅, a i).f = fun x => ∑ i ∈ ∅, (a i).f x
  | empty => simp
  --> i : ι;  h : i ∉ s;  ih : (∑ i ∈ s, a i).f = fun x => ∑ i ∈ s, (a i).f x
  --> ⊢ (∑ i ∈ cons i s h, a i).f = fun x => ∑ i ∈ cons i s h, (a i).f x
  | cons i s h ih => simp only [sum_cons, O.add_f, ih]

abbrev BF := O →ₗ[ℝ] O →ₗ[ℝ] ℝ
def mkS {M} [AddCommGroup M] [Module ℝ M] (B : O → O → M) (h : ∀ a b, B a b = B b a)
    (h1 : ∀ a b c, B (a + b) c = B a c + B b c) (h2 : ∀ (t : ℝ) a b, B (t • a) b = t • B a b) :
    O →ₗ[ℝ] O →ₗ[ℝ] M :=
  LinearMap.mk₂ ℝ B h1 h2 (fun a b c => by rw [h, h1, h b, h c]) (fun t a b => by rw [h, h2, h])

def mul : O →ₗ[ℝ] O →ₗ[ℝ] O := mkS (fun a b => O.mk (fun x => a.f x * b.f x) (a.trial.mul_tempered b.temp))
  (fun a b => O.ext fun x => by simp [mul_comm]) (fun a b c => O.ext fun x => by simp [add_mul])
  (fun a b c => O.ext fun x => by simp [mul_assoc])
@[simp] theorem mul_f (a b : O) : (mul a b).f = fun x => a.f x * b.f x := rfl
theorem mul_symm (a b : O) : mul a b = mul b a := O.ext fun x => by simp [mul_comm]

theorem int3 {V : Space → ℝ} (h : Weight V) (a b : O) : Integrable fun x => V x * (a.f x * b.f x) :=
  (h.mul_rapid (mul a b).rapid).integrable
theorem int2 (a b : O) : Integrable fun x => a.f x * b.f x := (mul a b).rapid.integrable

def ip : BF := mkS (fun a b => ∫ x, a.f x * b.f x) (fun a b => by simp [mul_comm])
  (fun a b c => by simp [add_mul, integral_add (int2 _ _) (int2 _ _)])
  (fun t a b => by simp [mul_assoc, integral_const_mul])
theorem ip_eq (a b : O) : ip a b = ∫ x, a.f x * b.f x := rfl
theorem ip_symm (a b : O) : ip a b = ip b a := by simp [ip_eq, mul_comm]
theorem ip_mul (v a b : O) : ip (mul v a) b = ip v (mul a b) := by simp [ip_eq, mul_assoc]
def kin : BF := mkS (fun a b => form₁ (fun _ => 0) a.f b.f) (fun a b => form₁_comm)
  (fun a b c => form₁_add (Weight.const 0) a.trial b.trial c.trial) (fun t a b => form₁_const_mul t)
theorem kin_eq (a b : O) : kin a b = form₁ (fun _ => 0) a.f b.f := rfl
theorem kin_symm (a b : O) : kin a b = kin b a := form₁_comm
theorem kin_self (a : O) : kin a a = (∫ x, gradSq a.f x) / 2 := by
  simp [kin_eq, form₁_self (Weight.const 0) a.trial]

theorem inter_aux {K : Space → ℝ} (hK : Weight K) (a b : O) : ∫ x, ∫ y, a.f x * b.f y * K (x - y) =
    ∫ z : Space × Space, K (z.1 - z.2) * (a.f z.1 * b.f z.2) ∂(volume.prod volume) := by
  rw [integral_prod _ (HermiteGaussian.integrable_pair hK a.rapid b.rapid)]; /-> ⊢ … = ∫ (x : Space) (y : Space), K ((x, y).1 - (x, y).2) * (a.f (x, y).1 * b.f (x, y).2) -/ simp only [mul_comm]
def inter {K : Space → ℝ} (hK : Weight K) : BF :=
  have i (a b : O) := HermiteGaussian.integrable_pair hK a.rapid b.rapid
  LinearMap.mk₂ ℝ (fun a b => ∫ x, ∫ y, a.f x * b.f y * K (x - y))
  (fun a b c => by simp only [inter_aux hK]; /-> ⊢ ∫ (z : Space × Space), K (z.1 - z.2) * ((a + b).f z.1 * c.f z.2) ∂volume.prod volume = ∫ (z : Space × Space), K (z.1 - z.2) * (a.f z.1 * c.f z.2) ∂volume.prod volume + ∫ (z : Space × Space), K (z.1 - z.2) * (b.f z.1 * c.f z.2) ∂volume.prod volume -/ simp [add_mul, mul_add, integral_add (i _ _) (i _ _)])
  (fun t a b => by simp [mul_assoc, integral_const_mul])
  (fun a b c => by simp only [inter_aux hK]; /-> ⊢ ∫ (z : Space × Space), K (z.1 - z.2) * (a.f z.1 * (b + c).f z.2) ∂volume.prod volume = ∫ (z : Space × Space), K (z.1 - z.2) * (a.f z.1 * b.f z.2) ∂volume.prod volume + ∫ (z : Space × Space), K (z.1 - z.2) * (a.f z.1 * c.f z.2) ∂volume.prod volume -/ simp [mul_add, integral_add (i _ _) (i _ _)])
  (fun t a b => by simp only [O.smul_f, smul_eq_mul, ← integral_const_mul]; congr! 4; /-> x✝¹ x✝ : Space  ⊢ a.f x✝¹ * (t * b.f x✝) * K (x✝¹ - x✝) = t * (a.f x✝¹ * b.f x✝ * K (x✝¹ - x✝)) -/ ring)
theorem inter_eq {K : Space → ℝ} (hK : Weight K) (a b : O) :
    inter hK a b = ∫ x, ∫ y, a.f x * b.f y * K (x - y) := rfl
theorem inter_symm {k : ℝ → ℝ} (hK : Weight fun x : Space => k ‖x‖) (a b : O) : inter hK a b = inter hK b a := by
  rw [inter_eq, inter_eq, inter_aux hK, inter_aux hK, ← integral_prod_swap]
  --> ⊢ ∫ (z : Space × Space), k ‖z.swap.1 - z.swap.2‖ * (a.f z.swap.1 * b.f z.swap.2) ∂volume.prod volume = ∫ (z : Space × Space), k ‖z.1 - z.2‖ * (b.f z.1 * a.f z.2) ∂volume.prod volume
  congr! 2 with z; /-> z : Space × Space  ⊢ k ‖z.swap.1 - z.swap.2‖ * (a.f z.swap.1 * b.f z.swap.2) = k ‖z.1 - z.2‖ * (b.f z.1 * a.f z.2) -/ simp [norm_sub_rev, mul_comm]

abbrev Gs := ℕ → ℝ
def ctr (g : Gs) : Space := !₂[g 1, g 2, g 3]
abbrev ap2 {α} (F : ℝ → ℝ → ℝ → ℝ → ℝ → ℝ → ℝ → ℝ → ℝ → ℝ → α) (a b : Gs) : α :=
  F (a 0) (a 1) (a 2) (a 3) (a 4) (b 0) (b 1) (b 2) (b 3) (b 4)
def DS := ap2 Numerics.dsq
def OV := ap2 Numerics.gov
def KI := ap2 Numerics.gkin
def CO := ap2 Numerics.gco
def MU : Gs → Gs → Gs := ap2 Numerics.gmul
def gfun (g : Gs) (x : Space) : ℝ := g 4 / (√π ^ 3 * √(g 0) ^ 3) * exp (-(g 0)⁻¹ * ‖x - ctr g‖ ^ 2)
theorem gfun_trial {g : Gs} (h : 0 < g 0) : Trial (gfun g) := by
  unfold gfun; /-> ⊢ Trial fun x => g 4 / (√π ^ 3 * √(g 0) ^ 3) * rexp (-(g 0)⁻¹ * ‖x - ctr g‖ ^ 2) -/ fun_prop (disch := positivity)
def G (g : Gs) : O := if h : 0 < g 0 then O.mk _ (gfun_trial h) else 0
variable {a b : Gs}
theorem G_f (h : 0 < a 0) : (G a).f = gfun a := by simp [G, h]
theorem nsq (x y : Space) : ‖x - y‖ ^ 2 = (x 0 - y 0) ^ 2 + (x 1 - y 1) ^ 2 + (x 2 - y 2) ^ 2 := by
  simp [EuclideanSpace.norm_sq_eq, Fin.sum_univ_three]
theorem DS_eq (a b : Gs) : DS a b = ‖ctr a - ctr b‖ ^ 2 := by
  rw [nsq]; /-> ⊢ DS a b = ((ctr a).ofLp 0 - (ctr b).ofLp 0) ^ 2 + ((ctr a).ofLp 1 - (ctr b).ofLp 1) ^ 2 + ((ctr a).ofLp 2 - (ctr b).ofLp 2) ^ 2 -/ simp [DS, ap2, Numerics.dsq, ctr, sq]
theorem cube {s : ℝ} (h : 0 ≤ s) : s * √s = √s ^ 3 := by rw [pow_succ, sq_sqrt h]
theorem pi32_eq : Numerics.pi32 = √π ^ 3 := cube pi_pos.le
theorem den_eq {s : ℝ} (h : 0 < s) (d : ℝ) : den s d = exp (-s⁻¹ * d) / √s ^ 3 := by
  rw [den, cube h.le]; congr 2; /-> ⊢ -d / s = -s⁻¹ * d -/ ring
theorem G_den (h : 0 < a 0) (x) : (G a).f x = a 4 * (den (a 0) (‖x - ctr a‖ ^ 2) / Numerics.pi32) := by
  rw [G_f h, gfun, den_eq h, pi32_eq]; /-> ⊢ a 4 / (√π ^ 3 * √(a 0) ^ 3) * rexp (-(a 0)⁻¹ * ‖x - ctr a‖ ^ 2) = a 4 * (rexp (-(a 0)⁻¹ * ‖x - ctr a‖ ^ 2) / √(a 0) ^ 3 / √π ^ 3) -/ ring
theorem OV_def (a b : Gs) : OV a b = a 4 * b 4 * (den (a 0 + b 0) (DS a b) / Numerics.pi32) := rfl
theorem MU_0 (a b : Gs) : MU a b 0 = a 0 * b 0 / (a 0 + b 0) := rfl
theorem MU_4 (a b : Gs) : MU a b 4 = OV a b := rfl
theorem MU_pos (ha : 0 < a 0) (hb : 0 < b 0) : 0 < MU a b 0 := by rw [MU_0]; /-> ⊢ 0 < a 0 * b 0 / (a 0 + b 0) -/ positivity
theorem G_mul (ha : 0 < a 0) (hb : 0 < b 0) : mul (G a) (G b) = G (MU a b) := by
  refine O.ext fun x => ?_
  --> x : Space  ⊢ ((mul (G a)) (G b)).f x = (G (MU a b)).f x
  have e : exp (-(a 0)⁻¹ * ‖x - ctr a‖ ^ 2) * exp (-(b 0)⁻¹ * ‖x - ctr b‖ ^ 2) =
      exp (-(a 0 + b 0)⁻¹ * DS a b) * exp (-(MU a b 0)⁻¹ * ‖x - ctr (MU a b)‖ ^ 2) := by
    rw [← exp_add, ← exp_add, DS_eq]; congr 1
    --> ⊢ -(a 0)⁻¹ * ‖x - ctr a‖ ^ 2 + -(b 0)⁻¹ * ‖x - ctr b‖ ^ 2 = -(a 0 + b 0)⁻¹ * ‖ctr a - ctr b‖ ^ 2 + -(MU a b 0)⁻¹ * ‖x - ctr (MU a b)‖ ^ 2
    simp only [nsq]; simp [ctr, MU, ap2, Numerics.gmul]; field_simp; /-> ⊢ (-(((x.ofLp 0 - a 1) ^ 2 + (x.ofLp 1 - a 2) ^ 2 + (x.ofLp 2 - a 3) ^ 2) * b 0) + -(a 0 * ((x.ofLp 0 - b 1) ^ 2 + (x.ofLp 1 - b 2) ^ 2 + (x.ofLp 2 - b 3) ^ 2))) * (a 0 + b 0) = -(a 0 * b 0 * ((a 1 - b 1) ^ 2 + (a 2 - b 2) ^ 2 + (a 3 - b 3) ^ 2)) + -((x.ofLp 0 * (a 0 + b 0) - (a 1 * b 0 + a 0 * b 1)) ^ 2 + (x.ofLp 1 * (a 0 + b 0) - (a 2 * b 0 + a 0 * b 2)) ^ 2 + (x.ofLp 2 * (a 0 + b 0) - (a 3 * b 0 + a 0 * b 3)) ^ 2) -/ ring
  simp only [mul_f, G_f ha, G_f hb, G_f (MU_pos ha hb), gfun]
  --> ⊢ a 4 / (√π ^ 3 * √(a 0) ^ 3) * rexp (-(a 0)⁻¹ * ‖x - ctr a‖ ^ 2) * (b 4 / (√π ^ 3 * √(b 0) ^ 3) * rexp (-(b 0)⁻¹ * ‖x - ctr b‖ ^ 2)) = MU a b 4 / (√π ^ 3 * √(MU a b 0) ^ 3) * rexp (-(MU a b 0)⁻¹ * ‖x - ctr (MU a b)‖ ^ 2)
  rw [mul_mul_mul_comm, e, ← mul_assoc]; congr 1
  --> ⊢ a 4 / (√π ^ 3 * √(a 0) ^ 3) * (b 4 / (√π ^ 3 * √(b 0) ^ 3)) * rexp (-(a 0 + b 0)⁻¹ * DS a b) = …
  rw [MU_4, OV_def, den_eq (by positivity), pi32_eq, MU_0, sqrt_div (by positivity), sqrt_mul ha.le]
  --> ⊢ … = a 4 * b 4 * (rexp (-(a 0 + b 0)⁻¹ * DS a b) / √(a 0 + b 0) ^ 3 / √π ^ 3) / (√π ^ 3 * (√(a 0) * √(b 0) / √(a 0 + b 0)) ^ 3)
  field_simp
theorem G_herm (h : 0 < a 0) (x) :
    (G a).f x = a 4 / (√π ^ 3 * √(a 0) ^ 3) * hermiteGauss (a 0)⁻¹ 0 (ctr a - x) := by
  rw [G_f h, gfun, hermiteGauss_zero, norm_sub_rev]
theorem G_int (h : 0 < a 0) : ∫ x, (G a).f x = a 4 := by
  have := hermiteGauss_gaussian (l := 0) (P := ctr a) (C := 0) (inv_pos.2 h) le_rfl
  --> this : ∫ (x : Space), rexp (-0 * ‖x - 0‖ ^ 2) * hermiteGauss (a 0)⁻¹ 0 (ctr a - x) = √(π / ((a 0)⁻¹ + 0)) ^ 3 * hermiteGauss ((a 0)⁻¹ * 0 / ((a 0)⁻¹ + 0)) 0 (ctr a - 0)
  simp only [neg_zero, zero_mul, exp_zero, one_mul] at this
  --> this : ∫ (x : Space), hermiteGauss (a 0)⁻¹ 0 (ctr a - x) = …
  simp only [G_herm h, integral_const_mul, this]
  --> ⊢ a 4 / (√π ^ 3 * √(a 0) ^ 3) * (√(π / ((a 0)⁻¹ + 0)) ^ 3 * hermiteGauss ((a 0)⁻¹ * 0 / ((a 0)⁻¹ + 0)) 0 (ctr a - 0)) = a 4
  simp [hermiteGauss_zero, sqrt_mul pi_pos.le]; /-> ⊢ a 4 / (√π ^ 3 * √(a 0) ^ 3) * (√π * √(a 0)) ^ 3 = a 4 -/ field_simp
theorem ip_G (ha : 0 < a 0) (hb : 0 < b 0) : ip (G a) (G b) = OV a b := by
  rw [← MU_4, ← G_int (MU_pos ha hb), ← G_mul ha hb]; /-> ⊢ (ip (G a)) (G b) = ∫ (x : Space), ((mul (G a)) (G b)).f x -/ rfl
theorem G_gto (h : 0 < a 0) : (G a).f = fun x => a 4 / (√π ^ 3 * √(a 0) ^ 3) * gto (a 0)⁻¹ (ctr a) 0 x := by
  ext x; /-> x : Space  ⊢ (G a).f x = a 4 / (√π ^ 3 * √(a 0) ^ 3) * gto (a 0)⁻¹ (ctr a) 0 x -/ simp [G_f h, gfun, gto]
theorem kin_G (ha : 0 < a 0) (hb : 0 < b 0) : kin (G a) (G b) = KI a b := by
  have hp : 0 < (a 0)⁻¹ + (b 0)⁻¹ := by positivity
  have e (A B : ℝ) : Numerics.qm_slopes (a 0)⁻¹ A 0 (b 0)⁻¹ B 0 = Numerics.qm_overlap (a 0)⁻¹ A 0 (b 0)⁻¹ B 0 *
      (2 / (a 0 + b 0) - 4 * (A - B) ^ 2 / (a 0 + b 0) ^ 2) := by
    simp only [Numerics.qm_slopes, Numerics.qm_overlap, Numerics.qm_product]
    generalize exp _ = E; generalize √_ = S
    --> E S : ℝ  ⊢ (long)
    simp [Numerics.qm_expansion]; field_simp; /-> ⊢ 2 * E * (2 * (B - A) * (A - B) + (b 0 + a 0)) * S * (a 0 + b 0) ^ 2 = E * (b 0 + a 0) ^ 2 * S * (2 * (a 0 + b 0) - (A - B) ^ 2 * 4) -/ ring
  show _ = OV a b * (3 / (a 0 + b 0) - 2 * DS a b / (a 0 + b 0) ^ 2)
  --> ⊢ (kin (G a)) (G b) = OV a b * (3 / (a 0 + b 0) - 2 * DS a b / (a 0 + b 0) ^ 2)
  rw [← ip_G ha hb, kin_eq, form₁_eq (Weight.const 0) (O.trial _) (O.trial _), ip_eq, G_gto ha, G_gto hb]
  simp only [pd_const_mul, zero_mul, integral_zero]
  --> ⊢ ∑ x, (∫ (x_1 : Space), a 4 / (√π ^ 3 * √(a 0) ^ 3) * pd (unit x) (gto (a 0)⁻¹ (ctr a) 0) x_1 * (b 4 / (√π ^ 3 * √(b 0) ^ 3) * pd (unit x) (gto (b 0)⁻¹ (ctr b) 0) x_1)) / 2 + 0 = (∫ (x : Space), a 4 / (√π ^ 3 * √(a 0) ^ 3) * gto (a 0)⁻¹ (ctr a) 0 x * (b 4 / (√π ^ 3 * √(b 0) ^ 3) * gto (b 0)⁻¹ (ctr b) 0 x)) * …
  simp only [mul_mul_mul_comm _ (pd _ _ _), mul_mul_mul_comm _ (gto _ _ _ _), integral_const_mul, gto_slopes hp, gto_overlap hp, DS_eq, nsq]
  simp [Fin.sum_univ_three, Fin.prod_univ_three, e]; ring

def conv (a b : Gs) : Gs := fun k => if k = 0 then a 0 + b 0 else if k = 4 then a 4 * b 4 else a k
theorem inter_G {K : Space → ℝ} (hK : Weight K) (ha : 0 < a 0) (hb : 0 < b 0) :
    inter hK (G a) (G b) = ∫ x, K (x - ctr b) * (G (conv a b)).f x := by
  have h := hermiteGauss_interaction (l := 0) (m := 0) (P := ctr a) (Q := ctr b) (inv_pos.2 ha) (inv_pos.2 hb) hK
  --> h : ∫ (x : Space) (y : Space), hermiteGauss (a 0)⁻¹ 0 (ctr a - x) * hermiteGauss (b 0)⁻¹ 0 (ctr b - y) * K (x - y) = (-1) ^ (0 0 + 0 1 + 0 2) * √(π / ((a 0)⁻¹ + (b 0)⁻¹)) ^ 3 * ∫ (x : Space), K (x - ctr b) * hermiteGauss ((a 0)⁻¹ * (b 0)⁻¹ / ((a 0)⁻¹ + (b 0)⁻¹)) (0 + 0) (ctr a - x)
  have e1 : (a 0)⁻¹ * (b 0)⁻¹ / ((a 0)⁻¹ + (b 0)⁻¹) = (a 0 + b 0)⁻¹ := by field_simp; /-> ⊢ a 0 + b 0 = b 0 + a 0 -/ ring
  have e2 : π / ((a 0)⁻¹ + (b 0)⁻¹) = π * (a 0 * b 0) / (a 0 + b 0) := by field_simp; ring
  have e3 (p q r s t : ℝ) : p * q * (r * s) * t = p * r * (q * s * t) := by ring
  rw [e1, e2, sqrt_div (by positivity), sqrt_mul pi_pos.le, sqrt_mul ha.le] at h
  --> h : … = (-1) ^ (0 0 + 0 1 + 0 2) * (√π * (√(a 0) * √(b 0)) / √(a 0 + b 0)) ^ 3 * ∫ (x : Space), K (x - ctr b) * hermiteGauss (a 0 + b 0)⁻¹ (0 + 0) (ctr a - x)
  simp only [inter_eq, G_herm ha, G_herm hb, G_herm (a := conv a b) (add_pos ha hb), e3, integral_const_mul, h, mul_left_comm (K _)]
  --> ⊢ a 4 / (√π ^ 3 * √(a 0) ^ 3) * (b 4 / (√π ^ 3 * √(b 0) ^ 3)) * ((-1) ^ (0 0 + 0 1 + 0 2) * (√π * (√(a 0) * √(b 0)) / √(a 0 + b 0)) ^ 3 * ∫ (x : Space), K (x - ctr b) * hermiteGauss (a 0 + b 0)⁻¹ (0 + 0) (ctr a - x)) = conv a b 4 / (√π ^ 3 * √(conv a b 0) ^ 3) * ∫ (a_1 : Space), K (a_1 - ctr b) * hermiteGauss (conv a b 0)⁻¹ 0 (ctr (conv a b) - a_1)
  rw [← mul_assoc]; congr 1
  --> ⊢ … * ((-1) ^ (0 0 + 0 1 + 0 2) * …) = …
  simp [conv]; /-> ⊢ … * … = a 4 * b 4 / (√π ^ 3 * √(a 0 + b 0) ^ 3) -/ field_simp
theorem cou_boys {s d : ℝ} (hs : 0 < s) (hd : 0 ≤ d) : cou s d = 2 / (√s * √π) * Numerics.boys 0 (d / s) := by
  simp only [cou]; split_ifs with h
  --> h : √d / √s < 1234567e-12
  --> ⊢ 2 / (√s * Numerics.rpi) * Numerics.boys 0 (d / s) = 2 / (√s * √π) * Numerics.boys 0 (d / s)
  · rfl
  --> h : ¬√d / √s < 1234567e-12  ⊢ Numerics.erf (√d / √s) / √d = 2 / (√s * √π) * Numerics.boys 0 (d / s)
  have : √d ≠ 0 := fun e => h (by rw [e]; /-> e : √d = 0  ⊢ 0 / √s < 1234567e-12 -/ norm_num)
  rw [div_eq_inv_mul √d, ← softCoulomb_eq_erf _ this, softCoulomb_eq_boys, inv_pow, sq_sqrt hs.le, sq_sqrt hd, inv_mul_eq_div]
  --> ⊢ 2 * (√s)⁻¹ / √π * Numerics.boys 0 (d / s) = 2 / (√s * √π) * Numerics.boys 0 (d / s)
  ring
theorem G_coul (h : 0 < a 0) (C : Space) : ∫ x, 1 / ‖x - C‖ * (G a).f x = a 4 * cou (a 0) (‖ctr a - C‖ ^ 2) := by
  have e : (0 : Fin 3 → ℕ) = ![0,0,0] := by decide
  simp only [G_herm h, mul_left_comm (1 / ‖_‖), integral_const_mul, hermiteGauss_coulomb (inv_pos.2 h)]
  --> ⊢ a 4 / (√π ^ 3 * √(a 0) ^ 3) * (2 * π / (a 0)⁻¹ * hermiteCoulomb 0 (a 0)⁻¹ 0 (ctr a - C)) = a 4 * cou (a 0) (‖ctr a - C‖ ^ 2)
  rw [e, hermiteCoulomb_zero, cou_boys h (by positivity), nsq, inv_mul_eq_div, ← cube h.le, ← cube pi_pos.le]
  --> ⊢ a 4 / (π * √π * (a 0 * √(a 0))) * (2 * π / (a 0)⁻¹ * ((-2 * (a 0)⁻¹) ^ 0 * Numerics.boys 0 (((ctr a - C).ofLp 0 ^ 2 + (ctr a - C).ofLp 1 ^ 2 + (ctr a - C).ofLp 2 ^ 2) / a 0))) = a 4 * (2 / (√(a 0) * √π) * Numerics.boys 0 ((((ctr a).ofLp 0 - C.ofLp 0) ^ 2 + ((ctr a).ofLp 1 - C.ofLp 1) ^ 2 + ((ctr a).ofLp 2 - C.ofLp 2) ^ 2) / a 0))
  simp only [PiLp.sub_apply]; /-> ⊢ a 4 / (π * √π * (a 0 * √(a 0))) * (2 * π / (a 0)⁻¹ * ((-2 * (a 0)⁻¹) ^ 0 * …)) = a 4 * (2 / (√(a 0) * √π) * Numerics.boys 0 ((((ctr a).ofLp 0 - C.ofLp 0) ^ 2 + ((ctr a).ofLp 1 - C.ofLp 1) ^ 2 + ((ctr a).ofLp 2 - C.ofLp 2) ^ 2) / a 0)) -/ field_simp
theorem G_norm (h : 0 < a 0) (C : Space) : ∫ x, ‖x - C‖ * (G a).f x =
    a 4 * ((‖ctr a - C‖ ^ 2 + a 0 / 2) * cou (a 0) (‖ctr a - C‖ ^ 2) + √(a 0) / √π * exp (-(‖ctr a - C‖ ^ 2 / a 0))) := by
  have hp : 0 < (a 0)⁻¹ + 0 := by positivity
  have hi := inv_pos.2 h
  --> hi : 0 < (a 0)⁻¹
  let F (m : Fin 3 → ℕ) (x : Space) := 1 / ‖x - C‖ * (gto (a 0)⁻¹ (ctr a) 0 x * gto 0 C m x)
  have i (m) : Integrable (F m) := by
    refine (Weight.mul_rapid (by fun_prop) (Rapid.mul_slow (by fun_prop (disch := positivity)) ?_)).integrable
    --> ⊢ Slow (gto 0 C m)
    unfold gto; simp only [neg_zero, zero_mul, exp_zero]; /-> ⊢ Slow fun x => (∏ x_1, (x.ofLp x_1 - C.ofLp x_1) ^ m x_1) * 1 -/ fun_prop
  have e (x) : ‖x - C‖ * gto (a 0)⁻¹ (ctr a) 0 x = F ![2,0,0] x + F ![0,2,0] x + F ![0,0,2] x := by
    have : ‖x - C‖ = 1 / ‖x - C‖ * ‖x - C‖ ^ 2 := by by_cases z : ‖x - C‖ = 0; simp [z]; /-> z : ¬‖x - C‖ = 0 -/ field_simp
    conv_lhs => rw [this, nsq]
    --> ⊢ 1 / ‖x - C‖ * ((x.ofLp 0 - C.ofLp 0) ^ 2 + (x.ofLp 1 - C.ofLp 1) ^ 2 + (x.ofLp 2 - C.ofLp 2) ^ 2) * gto (a 0)⁻¹ (ctr a) 0 x = …
    simp [F, gto, Fin.prod_univ_three]; /-> ⊢ ‖x - C‖⁻¹ * … * rexp (-((a 0)⁻¹ * ‖x - ctr a‖ ^ 2)) = ‖x - C‖⁻¹ * (rexp (-((a 0)⁻¹ * ‖x - ctr a‖ ^ 2)) * (x.ofLp 0 - C.ofLp 0) ^ 2) + ‖x - C‖⁻¹ * (rexp (-((a 0)⁻¹ * ‖x - ctr a‖ ^ 2)) * (x.ofLp 1 - C.ofLp 1) ^ 2) + ‖x - C‖⁻¹ * (rexp (-((a 0)⁻¹ * ‖x - ctr a‖ ^ 2)) * (x.ofLp 2 - C.ofLp 2) ^ 2) -/ ring
  have pc : productCentre (a 0)⁻¹ (ctr a) 0 C = ctr a := by ext k; simp [productCentre]; /-> k : Fin 3  ⊢ (a 0)⁻¹ * (ctr a).ofLp k * a 0 = (ctr a).ofLp k -/ field_simp
  simp only [G_gto h, mul_left_comm ‖_‖, integral_const_mul, e]
  --> ⊢ a 4 / (√π ^ 3 * √(a 0) ^ 3) * ∫ (a : Space), F ![2, 0, 0] a + F ![0, 2, 0] a + F ![0, 0, 2] a = …
  rw [integral_add ((i _).fun_add (i _)) (i _), integral_add (i _) (i _), cou_boys h (by positivity)]
  --> ⊢ a 4 / (√π ^ 3 * √(a 0) ^ 3) * (((∫ (a : Space), F ![2, 0, 0] a) + ∫ (a : Space), F ![0, 2, 0] a) + ∫ (a : Space), F ![0, 0, 2] a) = a 4 * ((‖ctr a - C‖ ^ 2 + a 0 / 2) * (2 / (√(a 0) * √π) * Numerics.boys 0 (‖ctr a - C‖ ^ 2 / a 0)) + …)
  have b0 := boys_succ 0 (‖ctr a - C‖ ^ 2 / a 0)
  --> b0 : (2 * ↑0 + 1) * Numerics.boys 0 (‖ctr a - C‖ ^ 2 / a 0) = 2 * (‖ctr a - C‖ ^ 2 / a 0) * Numerics.boys (0 + 1) (‖ctr a - C‖ ^ 2 / a 0) + rexp (-(‖ctr a - C‖ ^ 2 / a 0))
  have b1 := boys_succ 1 (‖ctr a - C‖ ^ 2 / a 0)
  --> b1 : (2 * ↑1 + 1) * Numerics.boys 1 (‖ctr a - C‖ ^ 2 / a 0) = 2 * (‖ctr a - C‖ ^ 2 / a 0) * Numerics.boys (1 + 1) (‖ctr a - C‖ ^ 2 / a 0) + rexp (-(‖ctr a - C‖ ^ 2 / a 0))
  simp only [F, gto_coulomb hp, pc, hermiteCoulomb_eq_sum, add_zero, PiLp.sub_apply, ← nsq, inv_mul_eq_div (a 0) (‖_‖ ^ 2)]
  have hd := nsq (ctr a) C
  --> hd : ‖ctr a - C‖ ^ 2 = ((ctr a).ofLp 0 - C.ofLp 0) ^ 2 + ((ctr a).ofLp 1 - C.ofLp 1) ^ 2 + ((ctr a).ofLp 2 - C.ofLp 2) ^ 2
  --> ⊢ (long)
  generalize ‖ctr a - C‖ ^ 2 = d at *
  --> d : ℝ
  --> b0 : (2 * ↑0 + 1) * Numerics.boys 0 (d / a 0) = 2 * (d / a 0) * Numerics.boys (0 + 1) (d / a 0) + rexp (-(d / a 0))
  --> b1 : (2 * ↑1 + 1) * Numerics.boys 1 (d / a 0) = 2 * (d / a 0) * Numerics.boys (1 + 1) (d / a 0) + rexp (-(d / a 0))
  --> hd : d = ((ctr a).ofLp 0 - C.ofLp 0) ^ 2 + ((ctr a).ofLp 1 - C.ofLp 1) ^ 2 + ((ctr a).ofLp 2 - C.ofLp 2) ^ 2
  --> ⊢ (long)
  trans a 4 / (√π ^ 3 * √(a 0) ^ 3) * (2 * π * a 0 * ((d + 3 / 2 * a 0) * Numerics.boys 0 (d / a 0) - (2 * d + 3 / 2 * a 0) * Numerics.boys 1 (d / a 0) + d * Numerics.boys 2 (d / a 0)))
  · congr 1
    generalize d / a 0 = z
    --> z : ℝ  ⊢ (long)
    simp [hermiteSum, sum_range_succ]
    simp [Numerics.qm_product, Numerics.qm_expansion, Numerics.qm_gauss_coefficient, hd]
    field_simp; ring
  --> ⊢ a 4 / (√π ^ 3 * √(a 0) ^ 3) * (2 * π * a 0 * ((d + 3 / 2 * a 0) * Numerics.boys 0 (d / a 0) - (2 * d + 3 / 2 * a 0) * Numerics.boys 1 (d / a 0) + d * Numerics.boys 2 (d / a 0))) = a 4 * ((d + a 0 / 2) * (2 / (√(a 0) * √π) * Numerics.boys 0 (d / a 0)) + √(a 0) / √π * rexp (-(d / a 0)))
  rw [← cube h.le, ← cube pi_pos.le]
  --> ⊢ a 4 / (π * √π * (a 0 * √(a 0))) * … = …
  obtain ⟨z, rfl⟩ : ∃ z, d = z * a 0 := ⟨d / a 0, by field_simp⟩
  --> ⊢ a 4 / (π * √π * (a 0 * √(a 0))) * (2 * π * a 0 * ((z * a 0 + 3 / 2 * a 0) * Numerics.boys 0 (z * a 0 / a 0) - (2 * (z * a 0) + 3 / 2 * a 0) * Numerics.boys 1 (z * a 0 / a 0) + z * a 0 * Numerics.boys 2 (z * a 0 / a 0))) = a 4 * ((z * a 0 + a 0 / 2) * (2 / (√(a 0) * √π) * Numerics.boys 0 (z * a 0 / a 0)) + √(a 0) / √π * rexp (-(z * a 0 / a 0)))
  rw [mul_div_cancel_right₀ _ h.ne'] at *
  --> b0 : (2 * ↑0 + 1) * Numerics.boys 0 z = 2 * z * Numerics.boys (0 + 1) z + rexp (-z)
  --> b1 : (2 * ↑1 + 1) * Numerics.boys 1 z = 2 * z * Numerics.boys (1 + 1) z + rexp (-z)
  --> ⊢ a 4 / (π * √π * (a 0 * √(a 0))) * (2 * π * a 0 * ((z * a 0 + 3 / 2 * a 0) * Numerics.boys 0 z - (2 * (z * a 0) + 3 / 2 * a 0) * Numerics.boys 1 z + z * a 0 * Numerics.boys 2 z)) = a 4 * ((z * a 0 + a 0 / 2) * (2 / (√(a 0) * √π) * Numerics.boys 0 z) + √(a 0) / √π * rexp (-z))
  norm_num at b0 b1
  --> b0 : Numerics.boys 0 z = 2 * z * Numerics.boys 1 z + rexp (-z)
  --> b1 : 3 * Numerics.boys 1 z = 2 * z * Numerics.boys 2 z + rexp (-z)
  field_simp; rw [sq_sqrt h.le]
  --> ⊢ a 4 * a 0 * ((2 * z + 3) * Numerics.boys 0 z - (2 ^ 2 * z + 3) * Numerics.boys 1 z + 2 * z * Numerics.boys 2 z) = a 4 * (a 0 * Numerics.boys 0 z * (2 * z + 1) + a 0 * rexp (-z))
  linear_combination (a 4 * a 0) * (2 * b0 - b1)
theorem G_gauss (h : 0 < a 0) (b : Gs) {s : ℝ} (hs : 0 < s) :
    ∫ x, den s (‖x - ctr b‖ ^ 2) * (G a).f x = a 4 * den (a 0 + s) (DS a b) := by
  let c : Gs := fun k => if k = 0 then s else if k = 4 then Numerics.pi32 else b k
  have p : Numerics.pi32 ≠ 0 := by rw [pi32_eq]; /-> ⊢ √π ^ 3 ≠ 0 -/ positivity
  have := ip_G h (b := c) hs
  --> this : (ip (G a)) (G c) = OV a c
  simp only [ip_eq, G_den (a := c) hs, OV_def, show c 4 = Numerics.pi32 from rfl, mul_assoc, mul_div_cancel₀ _ p] at this
  --> this : ∫ (x : Space), (G a).f x * den (c 0) (‖x - ctr c‖ ^ 2) = a 4 * den (a 0 + c 0) (DS a c)
  simp only [mul_comm (den _ _)]; /-> ⊢ ∫ (x : Space), (G a).f x * den s (‖x - ctr b‖ ^ 2) = a 4 * den (a 0 + s) (DS a b) -/ exact this
theorem den_slow {s : ℝ} (hs : 0 < s) (C : Space) : Weight fun x => den s (‖x - C‖ ^ 2) := by
  simp only [den_eq hs]; apply Trial.weight; /-> ⊢ Trial fun x => rexp (-s⁻¹ * ‖x - C‖ ^ 2) / √s ^ 3 -/ fun_prop (disch := positivity)

/-- A radial kernel. -/
structure Ker where
  (b g z : ℝ)
  n : ℕ
  (c s : ℕ → ℝ)
def Ker.ok (k : Ker) := ∀ j < k.n, 0 < k.s j
def Ker.f (k : Ker) (r : ℝ) := k.b * (1 / r) + k.g * r + k.z + ∑ j ∈ range k.n, k.c j * den (k.s j) (r ^ 2)
def Ker.v (k : Ker) (s d : ℝ) := (k.b + k.g * (d + s / 2)) * cou s d +
  (if k.g = 0 then 0 else k.g * (√s / Numerics.rpi * exp (-(d / s)))) + k.z + ∑ j ∈ range k.n, k.c j * den (s + k.s j) d
theorem Ker.wt' {k : Ker} (h : k.ok) (C : Space) : Weight fun x : Space => k.f ‖x - C‖ :=
  Weight.add (by fun_prop) (Weight.sum _ fun j hj => (den_slow (h j (mem_range.1 hj)) C).const_mul _)
theorem Ker.wt {k : Ker} (h : k.ok) : Weight fun x : Space => k.f ‖x‖ := by simpa using Ker.wt' h 0
theorem Ker.pot {k : Ker} (h : k.ok) (ha : 0 < a 0) (b : Gs) :
    ∫ x, k.f ‖x - ctr b‖ * (G a).f x = a 4 * k.v (a 0) (DS a b) := by
  have i (j) (hj : j ∈ range k.n) := (((den_slow (h j (mem_range.1 hj)) (ctr b)).mul_rapid (G a).rapid).integrable).const_mul (k.c j)
  --> i : ∀ j ∈ range k.n, Integrable (fun x => k.c j * (den (k.s j) (‖x - ctr b‖ ^ 2) * (G a).f x)) volume
  simp only [Ker.f, add_mul, sum_mul, mul_assoc]
  --> ⊢ ∫ (x : Space), k.b * (1 / ‖x - ctr b‖ * (G a).f x) + k.g * (‖x - ctr b‖ * (G a).f x) + k.z * (G a).f x + ∑ x_1 ∈ range k.n, k.c x_1 * (den (k.s x_1) (‖x - ctr b‖ ^ 2) * (G a).f x) = a 4 * k.v (a 0) (DS a b)
  have := (G a).trial
  --> this : Trial (G a).f
  rw [integral_add (by fun_prop) (integrable_finsetSum _ i), integral_finsetSum _ i,
    integral_add (by fun_prop) (by fun_prop), integral_add (by fun_prop) (by fun_prop)]
  --> ⊢ (((∫ (a_1 : Space), k.b * (1 / ‖a_1 - ctr b‖ * (G a).f a_1)) + ∫ (a_1 : Space), k.g * (‖a_1 - ctr b‖ * (G a).f a_1)) + ∫ (a_1 : Space), k.z * (G a).f a_1) + ∑ i ∈ range k.n, ∫ (a_1 : Space), k.c i * (den (k.s i) (‖a_1 - ctr b‖ ^ 2) * (G a).f a_1) = a 4 * k.v (a 0) (DS a b)
  simp only [integral_const_mul, G_coul ha, G_norm ha, G_int ha, ← DS_eq]
  --> ⊢ k.b * (a 4 * cou (a 0) (DS a b)) + k.g * (a 4 * ((DS a b + a 0 / 2) * cou (a 0) (DS a b) + √(a 0) / √π * rexp (-(DS a b / a 0)))) + k.z * a 4 + ∑ x ∈ range k.n, k.c x * ∫ (a_1 : Space), den (k.s x) (‖a_1 - ctr b‖ ^ 2) * (G a).f a_1 = a 4 * k.v (a 0) (DS a b)
  rw [sum_congr rfl fun j hj => by rw [G_gauss ha b (h j (mem_range.1 hj)), mul_left_comm], ← mul_sum, Ker.v, Numerics.rpi]
  --> ⊢ … + a 4 * ∑ i ∈ range k.n, k.c i * den (a 0 + k.s i) (DS a b) = a 4 * (((k.b + k.g * (DS a b + a 0 / 2)) * cou (a 0) (DS a b) + if k.g = 0 then 0 else k.g * (√(a 0) / √π * rexp (-(DS a b / a 0)))) + k.z + ∑ j ∈ range k.n, k.c j * den (a 0 + k.s j) (DS a b))
  split_ifs with z
  --> z : k.g = 0  ⊢ … = a 4 * (… + 0 + k.z + …)
  · rw [z]; /-> ⊢ k.b * (a 4 * cou (a 0) (DS a b)) + 0 * … + k.z * a 4 + … = a 4 * ((k.b + 0 * (DS a b + a 0 / 2)) * cou (a 0) (DS a b) + 0 + k.z + …) -/ ring
  --> z : ¬k.g = 0  ⊢ … = a 4 * (… + … + k.z + …)
  · ring
theorem Ker.inter {k : Ker} (h : k.ok) (ha : 0 < a 0) (hb : 0 < b 0) :
    inter (Ker.wt h) (G a) (G b) = a 4 * b 4 * k.v (a 0 + b 0) (DS a b) :=
  (inter_G _ ha hb).trans (Ker.pot h (a := conv a b) (add_pos ha hb) b)
theorem sumc {M} [AddCommMonoid M] {n : ℕ} {f g : ℕ → M} (h : ∀ i < n, f i = g i) :
    ∑ i ∈ range n, f i = ∑ i ∈ range n, g i := sum_congr rfl fun i hi => h i (mem_range.1 hi)
theorem sumle {n : ℕ} {f g : ℕ → ℝ} (h : ∀ i < n, f i ≤ g i) :
    ∑ i ∈ range n, f i ≤ ∑ i ∈ range n, g i := sum_le_sum fun i hi => h i (mem_range.1 hi)
def yuk (r : ℝ) := exp (-0.13 * r) / r
end Y
end
end

-- Module Rad
def Rad.Facts : Prop :=
  (∀ «f» : ℕ, «f» < (5 : ℕ) → (∀ «j» : ℕ, «j» < (Numerics.«kn» «f») → ((0 : ℝ) < (Numerics.«ks» «f» «j»)))) ∧
  (∀ «m» : ℕ, «m» < (3 : ℕ) → (((0 : ℕ) < (Numerics.«meshn» «m»)) ∧ (((Numerics.«mesh» «m» (0 : ℕ)) ≤ (1 : ℝ)) ∧ (∀ «i» : ℕ, «i» < ((Numerics.«meshn» «m») + (1 : ℕ)) … (the rest restates the numerics in Lean)
section
noncomputable section
namespace Y
open QM
open Finset Real Numerics
def KK (f : ℕ) : Ker := ⟨kb f, kg f, kz f, kn f, kc f, ks f⟩
theorem den_pos {s : ℝ} (h : 0 < s) (d : ℝ) : 0 < den s d := by unfold den; /-> ⊢ 0 < rexp (-d / s) / (s * √s) -/ positivity
theorem den_anti {s d e : ℝ} (h : 0 < s) (l : d ≤ e) : den s e ≤ den s d := by unfold den; /-> ⊢ rexp (-e / s) / (s * √s) ≤ rexp (-d / s) / (s * √s) -/ gcongr
theorem abs_mul_le' {c x y : ℝ} (h : |x| ≤ y) : |c * x| ≤ |c| * y := by rw [abs_mul]; gcongr
theorem neg_le_mul (c : ℝ) {x y : ℝ} (h : 0 ≤ x) (l : x ≤ y) : -(|c| * y) ≤ c * x :=
  (abs_le.1 (abs_mul_le' (by rwa [abs_of_nonneg h]))).1
section
variable {f : ℕ} {t y h a b r : ℝ}
theorem radf_eq : radf f t y r = y * yuk r + t * (KK f).f r := rfl
theorem radmid_le (ok : ∀ j < kn f, 0 < ks f j) (hh : 0 ≤ h) (ha : 0 < a) (hr : r ∈ Set.Icc a b) :
    radmid f t y h a b ≤ h / r ^ 2 + radf f t y r := by
  have := ha.trans_le hr.1
  --> this : 0 < r
  refine add_le_add (by gcongr; exact hr.2) (min_ends_sub_le (f := radf f t y)
    (f' := fun r => y * (exp (-0.13 * r) * (-0.13 / r - 1 / r ^ 2)) + t * (kb f * (-1 / r ^ 2) + kg f + ∑ j ∈ range (kn f), kc f j * (den (ks f j) (r ^ 2) * (-2 / ks f j * r))))
    (f'' := fun r => y * (exp (-0.13 * r) * (0.0169 / r + 0.26 / r ^ 2 + 2 / r ^ 3)) + t * (kb f * (2 / r ^ 3) + ∑ j ∈ range (kn f), kc f j * (den (ks f j) (r ^ 2) * ((2 * r / ks f j) ^ 2 - 2 / ks f j)))) (fun x hx => ?_) ?_ hr)
  --> x : ℝ;  hx : x ∈ Set.Icc a b  ⊢ (long)
  · have p := ha.trans_le hx.1
    --> p : 0 < x  ⊢ (long)
    obtain ⟨l1, l2⟩ := hx
    --> l1 : a ≤ x;  l2 : x ≤ b  ⊢ (long)
    have i := hasDerivAt_id' x
    --> i : HasDerivAt (fun x => x) 1 x  ⊢ (long)
    have e := (i.const_mul (-0.13)).exp
    --> e : HasDerivAt (fun x => rexp (-0.13 * x)) (rexp (-0.13 * x) * (-0.13 * 1)) x  ⊢ (long)
    have d1 (c : ℝ) := (hasDerivAt_const x c).fun_div i p.ne'
    --> d1 : ∀ (c : ℝ), HasDerivAt (fun y => c / y) ((0 * x - c * 1) / x ^ 2) x  ⊢ (long)
    have d2 (c : ℝ) := (hasDerivAt_const x c).fun_div (i.fun_pow 2) (by positivity)
    --> d2 : ∀ (c : ℝ), HasDerivAt (fun y => c / y ^ 2) ((0 * x ^ 2 - c * (↑2 * x ^ (2 - 1) * 1)) / (x ^ 2) ^ 2) x
    --> ⊢ (long)
    have d (s) : HasDerivAt (fun r => den s (r ^ 2)) (den s (x ^ 2) * (-2 / s * x)) x :=
      ((((i.fun_pow 2).fun_neg.div_const s).exp).div_const (s * √s)).congr_deriv (by unfold den; push_cast; /-> s : ℝ  ⊢ rexp (-x ^ 2 / s) * (-(2 * x ^ 1 * 1) / s) / (s * √s) = rexp (-x ^ 2 / s) / (s * √s) * (-2 / s * x) -/ ring)
    have d' (s) : HasDerivAt (fun r => den s (r ^ 2) * (-2 / s * r)) (den s (x ^ 2) * ((2 * x / s) ^ 2 - 2 / s)) x :=
      ((d s).fun_mul (i.const_mul _)).congr_deriv (by ring)
    refine ⟨?_, ?_, ?_⟩
    --> ⊢ HasDerivAt (radf f t y) (y * (rexp (-0.13 * x) * (-0.13 / x - 1 / x ^ 2)) + t * (kb f * (-1 / x ^ 2) + kg f + ∑ j ∈ range (kn f), kc f j * (den (ks f j) (x ^ 2) * (-2 / ks f j * x)))) x
    · refine (((e.fun_div i p.ne').const_mul y).fun_add ((((((d1 1).const_mul (kb f)).fun_add (i.const_mul (kg f))).add_const (kz f)).fun_add (HasDerivAt.fun_sum fun j _ => (d (ks f j)).const_mul (kc f j))).const_mul t)).congr_deriv ?_
      --> ⊢ y * ((rexp (-0.13 * x) * (-0.13 * 1) * x - rexp (-0.13 * x) * 1) / x ^ 2) + t * (kb f * ((0 * x - 1 * 1) / x ^ 2) + kg f * 1 + ∑ i ∈ range (kn f), kc f i * (den (ks f i) (x ^ 2) * (-2 / ks f i * x))) = … + …
      generalize Finset.sum (M := ℝ) _ _ = S; field_simp; /-> S : ℝ  ⊢ y * rexp (-(0.13 * x)) * (-(0.13 * x) - 1) + t * (kb f * (x * 0 - 1) + x ^ 2 * kg f + x ^ 2 * S) = y * rexp (-(0.13 * x)) * (-(0.13 * x) - 1) + t * (-kb f + x ^ 2 * kg f + x ^ 2 * S) -/ ring
    --> ⊢ HasDerivAt (fun r => y * (rexp (-0.13 * r) * (-0.13 / r - 1 / r ^ 2)) + t * (kb f * (-1 / r ^ 2) + kg f + ∑ j ∈ range (kn f), kc f j * (den (ks f j) (r ^ 2) * (-2 / ks f j * r)))) (y * (rexp (-0.13 * x) * (169e-4 / x + 0.26 / x ^ 2 + 2 / x ^ 3)) + t * (kb f * (2 / x ^ 3) + ∑ j ∈ range (kn f), kc f j * (den (ks f j) (x ^ 2) * ((2 * x / ks f j) ^ 2 - 2 / ks f j)))) x
    · refine (((e.fun_mul ((d1 (-0.13)).fun_sub (d2 1))).const_mul y).fun_add (((((d2 (-1)).const_mul (kb f)).add_const (kg f)).fun_add (HasDerivAt.fun_sum fun j _ => (d' (ks f j)).const_mul (kc f j))).const_mul t)).congr_deriv ?_
      --> ⊢ y * (rexp (-0.13 * x) * (-0.13 * 1) * (-0.13 / x - 1 / x ^ 2) + rexp (-0.13 * x) * ((0 * x - -0.13 * 1) / x ^ 2 - (0 * x ^ 2 - 1 * (↑2 * x ^ (2 - 1) * 1)) / (x ^ 2) ^ 2)) + t * (kb f * ((0 * x ^ 2 - -1 * (↑2 * x ^ (2 - 1) * 1)) / (x ^ 2) ^ 2) + ∑ i ∈ range (kn f), kc f i * (den (ks f i) (x ^ 2) * ((2 * x / ks f i) ^ 2 - 2 / ks f i))) = … + …
      generalize Finset.sum (M := ℝ) _ _ = S; generalize exp _ = E; push_cast; field_simp; /-> S E : ℝ  ⊢ y * E * (-(0.13 * x * (-(0.13 * x) - 1)) + (x * (x * 0 - -0.13) - (x * 0 - 2))) + t * (kb f * (x * 0 - -2) + x ^ 3 * S) = y * E * (x * (x * 169e-4 + 0.26) + 2) + t * (2 * kb f + x ^ 3 * S) -/ ring
    --> ⊢ y * (rexp (-0.13 * x) * (169e-4 / x + 0.26 / x ^ 2 + 2 / x ^ 3)) + t * (kb f * (2 / x ^ 3) + ∑ j ∈ range (kn f), kc f j * (den (ks f j) (x ^ 2) * ((2 * x / ks f j) ^ 2 - 2 / ks f j))) ≤ |y| * (rexp (-0.13 * a) * (169e-4 / a + 0.26 / a ^ 2 + 2 / a ^ 3)) + |t| * (|kb f| * (2 / a ^ 3) + ∑ j ∈ range (kn f), |kc f j| * (den (ks f j) (a ^ 2) * ((2 * b / ks f j) ^ 2 + 2 / ks f j)))
    refine (le_abs_self _).trans ((abs_add_le _ _).trans (add_le_add (abs_mul_le' ?_) (abs_mul_le' ((abs_add_le _ _).trans (add_le_add (abs_mul_le' ?_) ((abs_sum_le_sum_abs _ _).trans (sumle fun j hj => abs_mul_le' ?_)))))))
    --> ⊢ |rexp (-0.13 * x) * …| ≤ rexp (-0.13 * a) * …
    · rw [abs_of_nonneg (by positivity)]; /-> ⊢ rexp (-0.13 * x) * (169e-4 / x + 0.26 / x ^ 2 + 2 / x ^ 3) ≤ rexp (-0.13 * a) * (169e-4 / a + 0.26 / a ^ 2 + 2 / a ^ 3) -/ exact mul_le_mul (exp_le_exp.2 (by linarith)) (by gcongr) (by positivity) (by positivity)
    --> ⊢ |2 / x ^ 3| ≤ 2 / a ^ 3
    · rw [abs_of_nonneg (by positivity)]; /-> ⊢ 2 / x ^ 3 ≤ 2 / a ^ 3 -/ gcongr
    --> j : ℕ;  hj : j < kn f
    --> ⊢ |den (ks f j) (x ^ 2) * ((2 * x / ks f j) ^ 2 - 2 / ks f j)| ≤ den (ks f j) (a ^ 2) * ((2 * b / ks f j) ^ 2 + 2 / ks f j)
    have s := ok j hj
    --> s : 0 < ks f j
    rw [abs_mul, abs_of_pos (den_pos s _)]
    --> ⊢ den (ks f j) (x ^ 2) * |(2 * x / ks f j) ^ 2 - 2 / ks f j| ≤ …
    refine mul_le_mul (den_anti s (by gcongr)) ((abs_sub _ _).trans ?_) (abs_nonneg _) (den_pos s _).le
    --> ⊢ |(2 * x / ks f j) ^ 2| + |2 / ks f j| ≤ (2 * b / ks f j) ^ 2 + 2 / ks f j
    rw [abs_of_nonneg (by positivity), abs_of_nonneg (by positivity)]; /-> ⊢ (2 * x / ks f j) ^ 2 + 2 / ks f j ≤ (2 * b / ks f j) ^ 2 + 2 / ks f j -/ gcongr
  --> ⊢ 0 ≤ |y| * (rexp (-0.13 * a) * (169e-4 / a + 0.26 / a ^ 2 + 2 / a ^ 3)) + |t| * (|kb f| * (2 / a ^ 3) + ∑ j ∈ range (kn f), |kc f j| * (den (ks f j) (a ^ 2) * ((2 * b / ks f j) ^ 2 + 2 / ks f j)))
  refine add_nonneg (by positivity) (mul_nonneg (abs_nonneg _) (add_nonneg (by positivity) (sum_nonneg fun j hj => ?_)))
  --> j : ℕ;  hj : j ∈ range (kn f)
  --> ⊢ 0 ≤ |kc f j| * (den (ks f j) (a ^ 2) * ((2 * b / ks f j) ^ 2 + 2 / ks f j))
  have s := ok j (mem_range.1 hj)
  --> s : 0 < ks f j
  have := den_pos s (a ^ 2)
  --> this : 0 < den (ks f j) (a ^ 2)
  positivity
theorem radnear_le (ok : ∀ j < kn f, 0 < ks f j) (hh : 0 ≤ h) (p : 0 < r) (hr : r ≤ a) (ha : a ≤ 1)
    (c : 0 ≤ h / a + (y + t * kb f)) : radnear f t y h a ≤ h / r ^ 2 + radf f t y r := by
  have A : (h / a + (y + t * kb f)) / a ≤ (h / r + (y + t * kb f)) / r :=
    (div_le_div_of_nonneg_left c p hr).trans (by gcongr)
  have B : |(exp (-0.13 * r) - 1 - (-0.13 * r)) / r| ≤ 0.0169 * a := by
    rw [abs_div, abs_of_pos p, div_le_iff₀ p]
    --> ⊢ |rexp (-0.13 * r) - 1 - -0.13 * r| ≤ 169e-4 * a * r
    exact (abs_exp_sub_one_sub_id_le (abs_le.2 ⟨by linarith, by linarith⟩)).trans (by nlinarith)
  replace B := (abs_le.1 (abs_mul_le' (c := y) B)).1
  --> B : -(|y| * (169e-4 * a)) ≤ y * ((rexp (-0.13 * r) - 1 - -0.13 * r) / r)
  rw [sub_div, mul_div_cancel_right₀ _ p.ne'] at B
  --> B : -(|y| * (169e-4 * a)) ≤ y * ((rexp (-0.13 * r) - 1) / r - -0.13)
  have C := neg_le_mul (t * kg f) p.le hr
  --> C : -(|t * kg f| * a) ≤ t * kg f * r
  have D : ∑ j ∈ range (kn f), (t * kc f j * den (ks f j) 0 - |t * kc f j| * (den (ks f j) 0 - den (ks f j) (a ^ 2))) ≤ t * ∑ j ∈ range (kn f), kc f j * den (ks f j) (r ^ 2) := by
    rw [mul_sum]; refine sumle fun j hj => ?_
    --> j : ℕ;  hj : j < kn f  ⊢ t * kc f j * den (ks f j) 0 - … ≤ t * (kc f j * den (ks f j) (r ^ 2))
    have := neg_le_mul (-(t * kc f j)) (sub_nonneg.2 (den_anti (ok j hj) (sq_nonneg r))) (sub_le_sub_left (den_anti (ok j hj) (by gcongr : r ^ 2 ≤ a ^ 2)) _)
    --> this : -(|(-(t * kc f j))| * (den (ks f j) 0 - den (ks f j) (a ^ 2))) ≤ -(t * kc f j) * (den (ks f j) 0 - den (ks f j) (r ^ 2))
    rw [abs_neg] at this; /-> this : -(|t * kc f j| * …) ≤ … -/ linarith
  unfold radnear radf; /-> ⊢ (h / a + (y + t * kb f)) / a - 0.13 * y - |y| * 169e-4 * a - |t * kg f| * a + t * kz f + ∑ j ∈ range (kn f), (t * kc f j * den (ks f j) 0 - |t * kc f j| * (den (ks f j) 0 - den (ks f j) (a ^ 2))) ≤ h / r ^ 2 + (y * (rexp (-0.13 * r) / r) + t * (kb f * (1 / r) + kg f * r + kz f + ∑ j ∈ range (kn f), kc f j * den (ks f j) (r ^ 2))) -/ linear_combination A + B + C + D
theorem radfar_le (ok : ∀ j < kn f, 0 < ks f j) (hh : 0 ≤ h) (ha : 0 < a) (hr : a ≤ r) (c : 0 ≤ t * kg f) :
    radfar f t y a ≤ h / r ^ 2 + radf f t y r := by
  have p := ha.trans_le hr
  --> p : 0 < r
  have A : 0 ≤ h / r ^ 2 := by positivity
  have B := neg_le_mul y (x := exp (-0.13 * r) / r) (y := 1 / a) (by positivity) (by gcongr; /-> ⊢ rexp (-0.13 * r) ≤ 1 -/ exact exp_le_one_iff.2 (by linarith))
  --> B : -(|y| * (1 / a)) ≤ y * (rexp (-0.13 * r) / r)
  have C := neg_le_mul (t * kb f) (x := 1 / r) (y := 1 / a) (by positivity) (by gcongr)
  --> C : -(|t * kb f| * (1 / a)) ≤ t * kb f * (1 / r)
  have D := sumle fun j hj => neg_le_mul (t * kc f j) (den_pos (ok j hj) _).le (den_anti (ok j hj) (by gcongr : a ^ 2 ≤ r ^ 2))
  --> D : ∑ i ∈ range (kn f), -(|t * kc f i| * den (ks f i) (a ^ 2)) ≤ ∑ i ∈ range (kn f), t * kc f i * den (ks f i) (r ^ 2)
  simp only [sum_neg_distrib, mul_assoc, ← mul_sum] at D
  --> D : -∑ x ∈ range (kn f), |t * kc f x| * den (ks f x) (a ^ 2) ≤ t * ∑ i ∈ range (kn f), kc f i * den (ks f i) (r ^ 2)
  unfold radfar radf; /-> ⊢ t * kg f * a + t * kz f - (|y| + |t * kb f|) * (1 / a) - ∑ j ∈ range (kn f), |t * kc f j| * den (ks f j) (a ^ 2) ≤ h / r ^ 2 + (y * (rexp (-0.13 * r) / r) + t * (kb f * (1 / r) + kg f * r + kz f + ∑ j ∈ range (kn f), kc f j * den (ks f j) (r ^ 2))) -/ linear_combination A + B + C + D + mul_le_mul_of_nonneg_left hr c
theorem radlow_le (H : Rad.Facts) {m} (hm : m < 3) (p : 0 < r) : ∃ i < meshn m + 2, ∀ f < 5, ∀ t y h : ℝ, 0 ≤ h → 0 ≤ t * kg f →
    0 ≤ h / mesh m 0 + (y + t * kb f) → radlow f t y h m i ≤ h / r ^ 2 + radf f t y r := by
  obtain ⟨n0, m1, mp⟩ := H.2.1 m hm
  --> n0 : 0 < meshn m;  m1 : mesh m 0 ≤ 1;  mp : ∀ i < meshn m + 1, 0 < mesh m i
  rcases le_total r (mesh m 0) with l | l
  --> l : r ≤ mesh m 0
  · refine ⟨meshn m + 1, by omega, fun f hf t y h a b c => ?_⟩
    --> f : ℕ;  hf : f < 5;  t y h : ℝ;  a : 0 ≤ h;  b : 0 ≤ t * kg f;  c : 0 ≤ h / mesh m 0 + (y + t * kb f)
    --> ⊢ radlow f t y h m (meshn m + 1) ≤ h / r ^ 2 + radf f t y r
    rw [radlow, if_neg (by omega), if_neg (by omega)]; /-> ⊢ radnear f t y h (mesh m 0) ≤ h / r ^ 2 + radf f t y r -/ exact radnear_le (H.1 f hf) a p l m1 c
  --> l : mesh m 0 ≤ r
  rcases le_total r (mesh m (meshn m)) with u | u
  --> u : r ≤ mesh m (meshn m)
  · obtain ⟨i, hi, e⟩ := exists_mesh_cell (mesh m) n0 ⟨l, u⟩
    --> i : ℕ;  hi : i < meshn m;  e : r ∈ Set.Icc (mesh m i) (mesh m (i + 1))
    refine ⟨i, by omega, fun f hf t y h a b c => ?_⟩
    --> f : ℕ;  hf : f < 5;  t y h : ℝ;  a : 0 ≤ h;  b : 0 ≤ t * kg f;  c : 0 ≤ h / mesh m 0 + (y + t * kb f)
    rw [radlow, if_pos hi]; /-> ⊢ radmid f t y h (mesh m i) (mesh m (i + 1)) ≤ h / r ^ 2 + radf f t y r -/ exact radmid_le (H.1 f hf) a (mp i (by omega)) e
  --> u : mesh m (meshn m) ≤ r
  refine ⟨meshn m, by omega, fun f hf t y h a b c => ?_⟩
  --> f : ℕ;  hf : f < 5;  t y h : ℝ;  a : 0 ≤ h;  b : 0 ≤ t * kg f;  c : 0 ≤ h / mesh m 0 + (y + t * kb f)
  --> ⊢ radlow f t y h m (meshn m) ≤ h / r ^ 2 + radf f t y r
  rw [radlow, if_neg (by omega), if_pos rfl]; /-> ⊢ radfar f t y (mesh m (meshn m)) ≤ h / r ^ 2 + radf f t y r -/ exact radfar_le (H.1 f hf) a (mp _ (by omega)) u b
theorem KK_ok (H : Rad.Facts) (f : ℕ) (hf : f < 5 := by omega) : (KK f).ok := H.1 f hf
theorem rad_all (H : Rad.Facts) (p : 0 < r) : (0 < (KK 0).f r ∧ 1 ≤ (KK 0).f r * (yuk r - (KK 1).f r + uzero)) ∧
    yuk r ≤ (KK 2).f r + heta * (1 / r ^ 2) ∧ yuk r ≤ (KK 3).f r ∧ (KK 4).f r ≤ yuk r := by
  obtain ⟨_, M, ⟨b0, b1, b2, b3, b4, g0, g1, g2, g3, g4, _, hh⟩, A, B, C, _⟩ := id H
  --> left✝¹ : ∀ f < 5, ∀ j < kn f, 0 < ks f j
  --> M : ∀ m < 3, 0 < meshn m ∧ mesh m 0 ≤ 1 ∧ ∀ i < meshn m + 1, 0 < mesh m i;  b0 : kb 0 = 0
  --> b1 : kb 1 = 0;  b2 : kb 2 = 0;  b3 : kb 3 = 1;  b4 : kb 4 = 1;  g0 : 0 ≤ kg 0;  g1 : kg 1 = 0
  --> g2 : kg 2 = 0;  g3 : kg 3 = 0;  g4 : kg 4 = 0;  left✝ : kz 1 = 0;  hh : mesh 1 0 ≤ heta
  --> A : ∀ i < meshn 0 + 2, 0 < radlow 1 (-1) 1 0 0 i + uzero ∧ 1 ≤ radlow 0 1 0 0 0 i * (radlow 1 (-1) 1 0 0 i + uzero)
  --> B : ∀ i < meshn 1 + 2, 0 ≤ radlow 2 1 (-1) heta 1 i
  --> C : ∀ i < meshn 2 + 2, 0 ≤ radlow 3 1 (-1) 0 2 i ∧ 0 ≤ radlow 4 (-1) 1 0 2 i;  right✝ : True
  refine ⟨?_, ?_, ?_⟩
  --> ⊢ 0 < (KK 0).f r ∧ 1 ≤ (KK 0).f r * (yuk r - (KK 1).f r + uzero)
  · obtain ⟨i, hi, e⟩ := radlow_le H (m := 0) (by omega) p
    --> i : ℕ;  hi : i < meshn 0 + 2
    --> e : ∀ f < 5, ∀ (t y h : ℝ), 0 ≤ h → 0 ≤ t * kg f → 0 ≤ h / mesh 0 0 + (y + t * kb f) → radlow f t y h 0 i ≤ h / r ^ 2 + radf f t y r
    have u := e 0 (by omega) 1 0 0 le_rfl (by simpa) (by simp [b0])
    --> u : radlow 0 1 0 0 0 i ≤ 0 / r ^ 2 + radf 0 1 0 r
    have v := e 1 (by omega) (-1) 1 0 le_rfl (by simp [g1]) (by simp [b1])
    --> v : radlow 1 (-1) 1 0 0 i ≤ 0 / r ^ 2 + radf 1 (-1) 1 r
    simp only [radf_eq, zero_div, zero_mul, zero_add, one_mul] at u v
    --> u : radlow 0 1 0 0 0 i ≤ (KK 0).f r;  v : radlow 1 (-1) 1 0 0 i ≤ yuk r + -1 * (KK 1).f r
    obtain ⟨a, b⟩ := A i hi
    --> a : 0 < radlow 1 (-1) 1 0 0 i + uzero;  b : 1 ≤ radlow 0 1 0 0 0 i * (radlow 1 (-1) 1 0 0 i + uzero)
    have q := ((pos_iff_pos_of_mul_pos (one_pos.trans_le b)).2 a).trans_le u
    --> q : 0 < (KK 0).f r
    exact ⟨q, b.trans (mul_le_mul u (by linarith) a.le q.le)⟩
  --> ⊢ yuk r ≤ (KK 2).f r + heta * (1 / r ^ 2)
  · obtain ⟨i, hi, e⟩ := radlow_le H (m := 1) (by omega) p
    --> i : ℕ;  hi : i < meshn 1 + 2
    --> e : ∀ f < 5, ∀ (t y h : ℝ), 0 ≤ h → 0 ≤ t * kg f → 0 ≤ h / mesh 1 0 + (y + t * kb f) → radlow f t y h 1 i ≤ h / r ^ 2 + radf f t y r
    have m0 := (M 1 (by omega)).2.2 0 (by omega)
    --> m0 : 0 < mesh 1 0
    have u := (B i hi).trans (e 2 (by omega) 1 (-1) heta (by linarith) (by simp [g2]) (by simpa [b2] using (one_le_div m0).2 hh))
    --> u : 0 ≤ heta / r ^ 2 + radf 2 1 (-1) r
    rw [radf_eq] at u; /-> u : 0 ≤ heta / r ^ 2 + (-1 * yuk r + 1 * (KK 2).f r) -/ linear_combination u
  --> ⊢ yuk r ≤ (KK 3).f r ∧ (KK 4).f r ≤ yuk r
  obtain ⟨i, hi, e⟩ := radlow_le H (m := 2) (by omega) p
  --> i : ℕ;  hi : i < meshn 2 + 2
  --> e : ∀ f < 5, ∀ (t y h : ℝ), 0 ≤ h → 0 ≤ t * kg f → 0 ≤ h / mesh 2 0 + (y + t * kb f) → radlow f t y h 2 i ≤ h / r ^ 2 + radf f t y r
  have u := (C i hi).1.trans (e 3 (by omega) 1 (-1) 0 le_rfl (by simp [g3]) (by simp [b3]))
  --> u : 0 ≤ 0 / r ^ 2 + radf 3 1 (-1) r
  have v := (C i hi).2.trans (e 4 (by omega) (-1) 1 0 le_rfl (by simp [g4]) (by simp [b4]))
  --> v : 0 ≤ 0 / r ^ 2 + radf 4 (-1) 1 r
  rw [radf_eq] at u v
  --> u : 0 ≤ 0 / r ^ 2 + (-1 * yuk r + 1 * (KK 3).f r);  v : 0 ≤ 0 / r ^ 2 + (1 * yuk r + -1 * (KK 4).f r)
  exact ⟨by linear_combination u, by linear_combination v⟩
end
end Y
end
end

-- Module Alg
section
noncomputable section
namespace Y
open QM Finset
open Numerics (psd)
variable {ι κ X U : Type}
def R2 (n : ℕ) : Finset (ℕ × ℕ) := range n ×ˢ range n
theorem mem_R2 {n} {a : ℕ × ℕ} : a ∈ R2 n ↔ a.1 < n ∧ a.2 < n := by simp [R2]
theorem sum_R2 {M} [AddCommMonoid M] (n) (f : ℕ × ℕ → M) : ∑ a ∈ R2 n, f a = ∑ i ∈ range n, ∑ j ∈ range n, f (i, j) := sum_product ..
theorem sum_R2_swap {M} [AddCommMonoid M] (n) (f : ℕ × ℕ → M) : ∑ a ∈ R2 n, f (a.2, a.1) = ∑ a ∈ R2 n, f a := by
  rw [sum_R2, sum_R2, sum_comm]
theorem sum_invol {n} {p : ℕ → ℕ} (h : ∀ i < n, p i < n ∧ p (p i) = i) (f : ℕ → ℝ) :
    ∑ i ∈ range n, f (p i) = ∑ i ∈ range n, f i := by
  refine sum_nbij' p p ?_ ?_ ?_ ?_ ?_ <;> simp +contextual [h]
theorem sum_cut {m n} (h : m ≤ n) {f : ℕ → ℝ} (z : ∀ i < n, m ≤ i → f i = 0) : ∑ i ∈ range m, f i = ∑ i ∈ range n, f i :=
  sum_subset (range_mono h) fun i a b => z i (mem_range.1 a) (by simpa using b)
theorem sum_assoc' (s : Finset ι) (t : Finset κ) (a : κ → ℝ) (b : κ → ι → ℝ) (c : ι → ℝ) :
    ∑ i ∈ s, (∑ k ∈ t, a k * b k i) * c i = ∑ k ∈ t, a k * ∑ i ∈ s, b k i * c i := by
  simp only [sum_mul, mul_sum, mul_assoc]; exact sum_comm
def tr (s : Finset ι) (t : Finset κ) (A B : ι → κ → ℝ) := ∑ i ∈ s, ∑ j ∈ t, A i j * B i j
abbrev bl (s : Finset ι) (t : Finset κ) (A : ι → κ → ℝ) (x : ι → ℝ) (y : κ → ℝ) := tr s t A fun i j => x i * y j
section
variable {s : Finset ι} {t : Finset κ} {A B C D : ι → κ → ℝ} {x u : ι → ℝ} {y v : κ → ℝ} {c : ℝ}
theorem tr_add : tr s t (fun i j => A i j + B i j) C = tr s t A C + tr s t B C := by simp [tr, add_mul, sum_add_distrib]
theorem tr_sub : tr s t (fun i j => A i j - B i j) C = tr s t A C - tr s t B C := by simp [tr, sub_mul]
theorem tr_mul : tr s t (fun i j => c * A i j) C = c * tr s t A C := by simp [tr, mul_sum, mul_assoc]
theorem tr_div : tr s t (fun i j => A i j / c) C = tr s t A C / c := by simp only [div_eq_inv_mul, tr_mul]
theorem tr_comm : tr s t A B = tr s t B A := by simp [tr, mul_comm]
theorem tr_T : tr s t A B = tr t s (fun i j => A j i) fun i j => B j i := sum_comm
theorem tr_add' : tr s t C (fun i j => A i j + B i j) = tr s t C A + tr s t C B := by simp [tr, mul_add, sum_add_distrib]
theorem tr_sub' : tr s t C (fun i j => A i j - B i j) = tr s t C A - tr s t C B := by simp [tr, mul_sub]
theorem tr_mul' : tr s t C (fun i j => c * A i j) = c * tr s t C A := by rw [tr_comm, tr_mul, tr_comm]
theorem tr_sum (r : Finset X) (A : X → ι → κ → ℝ) : tr s t (fun i j => ∑ k ∈ r, A k i j) C = ∑ k ∈ r, tr s t (A k) C := by
  simp only [tr, sum_mul]; /-> ⊢ ∑ x ∈ s, ∑ x_1 ∈ t, ∑ i ∈ r, A i x x_1 * C x x_1 = ∑ k ∈ r, ∑ i ∈ s, ∑ j ∈ t, A k i j * C i j -/ exact sum_comm_cycle
theorem tr_sum' (r : Finset X) (A : X → ι → κ → ℝ) : tr s t C (fun i j => ∑ k ∈ r, A k i j) = ∑ k ∈ r, tr s t C (A k) := by
  simp only [tr, mul_sum]; /-> ⊢ ∑ x ∈ s, ∑ x_1 ∈ t, ∑ i ∈ r, C x x_1 * A i x x_1 = ∑ k ∈ r, ∑ i ∈ s, ∑ j ∈ t, C i j * A k i j -/ exact sum_comm_cycle
theorem tr_congr (h : ∀ i ∈ s, ∀ j ∈ t, A i j * B i j = C i j * D i j) : tr s t A B = tr s t C D :=
  sum_congr rfl fun i hi => sum_congr rfl (h i hi)
theorem bl_outer : bl s t (fun i j => u i * v j) x y = (∑ i ∈ s, u i * x i) * ∑ j ∈ t, v j * y j := by
  rw [sum_mul_sum]; /-> ⊢ bl s t (fun i j => u i * v j) x y = ∑ i ∈ s, ∑ j ∈ t, u i * x i * (v j * y j) -/ exact sum_congr rfl fun _ _ => sum_congr rfl fun _ _ => by ring
theorem bl_gram (r : Finset X) (u : X → ι → ℝ) (v : X → κ → ℝ) : bl s t (fun i j => ∑ k ∈ r, u k i * v k j) x y =
    ∑ k ∈ r, (∑ i ∈ s, u k i * x i) * ∑ j ∈ t, v k j * y j := (tr_sum ..).trans (sum_congr rfl fun _ _ => bl_outer)
theorem bl_row : bl s t A x y = ∑ i ∈ s, x i * ∑ j ∈ t, A i j * y j := by simp only [tr, mul_sum, mul_left_comm]
theorem bl_symm {A : ι → ι → ℝ} (h : ∀ i j, A i j = A j i) : bl s s A x u = bl s s A u x :=
  tr_T.trans (tr_congr fun i _ j _ => by rw [h]; /-> ⊢ A i j * (x j * u i) = A i j * (u i * x j) -/ ring)
theorem bl_add_add {A : ι → ι → ℝ} (h : ∀ i j, A i j = A j i) : bl s s A (fun i => x i + u i) (fun i => x i + u i) =
    bl s s A x x + 2 * bl s s A u x + bl s s A u u := by
  have := bl_symm (s := s) (x := x) (u := u) h
  --> this : bl s s A x u = bl s s A u x
  simp only [bl, add_mul, mul_add, tr_add'] at *; /-> this : (tr s s A fun i j => x i * u j) = tr s s A fun i j => u i * x j  ⊢ ((tr s s A fun i j => x i * x j) + tr s s A fun i j => u i * x j) + ((tr s s A fun i j => x i * u j) + tr s s A fun i j => u i * u j) = ((tr s s A fun i j => x i * x j) + 2 * tr s s A fun i j => u i * x j) + tr s s A fun i j => u i * u j -/ linarith
theorem tr_conj {s' : Finset X} {t' : Finset U} (P : ι → X → ℝ) (Q : κ → U → ℝ) (E : X → U → ℝ) :
    tr s t A (fun i j => tr s' t' (fun a b => P i a * Q j b) E) = tr s' t' (fun a b => ∑ i ∈ s, P i a * ∑ j ∈ t, A i j * Q j b) E := by
  simp only [mul_sum, tr_sum, mul_left_comm (P _ _), tr_mul]; /-> ⊢ … = ∑ x ∈ s, ∑ x_1 ∈ t, A x x_1 * tr s' t' (fun i j => P x i * Q x_1 j) E -/ rfl
theorem bl_conj {s' : Finset X} {t' : Finset U} (P : ι → X → ℝ) (Q : κ → U → ℝ) (x : X → ℝ) (y : U → ℝ) :
    bl s t A (fun i => ∑ a ∈ s', P i a * x a) (fun j => ∑ b ∈ t', Q j b * y b) = bl s' t' (fun a b => ∑ i ∈ s, P i a * ∑ j ∈ t, A i j * Q j b) x y := by
  rw [bl, bl, ← tr_conj]; /-> ⊢ (tr s t A fun i j => (∑ a ∈ s', P i a * x a) * ∑ b ∈ t', Q j b * y b) = tr s t A fun i j => tr s' t' (fun a b => P i a * Q j b) fun i j => x i * y j -/ simp only [← bl_outer]
end
theorem quad_bl (n A x) : quad n A x = bl (range n) (range n) A x x := by simp only [quad, tr, mul_comm, mul_left_comm]
theorem psd_bl {n A} (h : psd n A) (s : Finset ι) (e : ι → ℕ) (he : ∀ a ∈ s, e a < n) (x) : 0 ≤ bl s s (fun a b => A (e a) (e b)) x x := by
  simpa only [tr, mul_comm, mul_left_comm] using psd_reindex h s e he x
def Pos (s : Finset ι) (A : ι → ι → ℝ) := ∀ x, 0 ≤ bl s s A x x
theorem pos_psd {n A} : Pos (range n) A ↔ psd n A := by simp only [Pos, ← quad_bl]; /-> ⊢ (∀ (x : ℕ → ℝ), 0 ≤ quad n A x) ↔ psd n A -/ rfl
theorem Pos.trace {s : Finset ι} {A B} (a : Pos s A) (b : Pos s B) (h : ∀ i j, B i j = B j i) : 0 ≤ tr s s A B := by
  classical
  rcases s.eq_empty_or_nonempty with rfl | ⟨z, _⟩
  --> a : Pos ∅ A;  b : Pos ∅ B  ⊢ 0 ≤ tr ∅ ∅ A B
  · simp [tr]
  --> z : ι;  h✝ : z ∈ s
  obtain ⟨e, g, he, hg⟩ : ∃ (e : ℕ → ι) (g : ι → ℕ), (∀ f : ι → ℝ, ∑ i ∈ s, f i = ∑ i ∈ range #s, f (e i)) ∧ ∀ i < #s, g (e i) = i := by
    refine ⟨fun i => if h : i < #s then s.equivFin.symm ⟨i, h⟩ else z, fun a => if h : a ∈ s then s.equivFin ⟨a, h⟩ else 0, fun f => ?_, fun i hi => by simp [hi]⟩
    --> f : ι → ℝ
    --> ⊢ ∑ i ∈ s, f i = ∑ i ∈ range #s, f ((fun i => if h : i < #s then ↑(s.equivFin.symm ⟨i, h⟩) else z) i)
    rw [sum_range, ← sum_coe_sort s, ← s.equivFin.symm.sum_comp]; /-> ⊢ ∑ i, f ↑(s.equivFin.symm i) = ∑ i, f ((fun i => if h : i < #s then ↑(s.equivFin.symm ⟨i, h⟩) else z) ↑i) -/ simp
  have k {A} (a : Pos s A) : psd #s fun i j => A (e i) (e j) := fun x => (a (fun i => x (g i))).trans_eq (by
    --> a✝ : Pos s A✝;  x : ℕ → ℝ
    --> ⊢ (bl s s A (fun i => x (g i)) fun i => x (g i)) = ∑ i ∈ range #s, ∑ j ∈ range #s, x i * (fun i j => A (e i) (e j)) i j * x j
    simp only [tr, he]; /-> ⊢ ∑ i ∈ range #s, ∑ i_1 ∈ range #s, A (e i) (e i_1) * (x (g (e i)) * x (g (e i_1))) = ∑ x_1 ∈ range #s, ∑ x_2 ∈ range #s, x x_1 * A (e x_1) (e x_2) * x x_2 -/ exact sumc fun i hi => sumc fun j hj => by rw [hg i hi, hg j hj]; /-> i : ℕ;  hi : i < #s;  j : ℕ;  hj : j < #s  ⊢ A (e i) (e j) * (x i * x j) = x i * A (e i) (e j) * x j -/ ring)
  simpa only [tr, he] using psd_trace (k a) (k b) fun _ _ _ _ => h _ _
theorem bf_bl {V} [AddCommGroup V] [Module ℝ V] (B : V →ₗ[ℝ] V →ₗ[ℝ] ℝ) (s : Finset ι) (t : Finset κ) (v : ι → V) (w : κ → V) (x y) :
    B (∑ i ∈ s, x i • v i) (∑ j ∈ t, y j • w j) = bl s t (fun i j => B (v i) (w j)) x y := by
  rw [bl_row, map_sum B, LinearMap.sum_apply]; simp only [map_smul, LinearMap.smul_apply]; /-> ⊢ ∑ x_1 ∈ s, x x_1 • (B (v x_1)) (∑ j ∈ t, y j • w j) = ∑ i ∈ s, x i * ∑ j ∈ t, (B (v i)) (w j) * y j -/ simp [mul_comm (y _)]
theorem pos_bf {V} [AddCommGroup V] [Module ℝ V] (B : V →ₗ[ℝ] V →ₗ[ℝ] ℝ) (h : ∀ v, 0 ≤ B v v) (s : Finset ι) (v : ι → V) :
    Pos s fun i j => B (v i) (v j) := fun x => (h _).trans_eq (bf_bl B s s v v x x)

/-- `Q` is the value of the quadratic expression `q` when products of `ℓ` are replaced by `Γ`. -/
def Rep (ℓ : U → X → ℝ) (Γ : X → X → ℝ) (q : U → ℝ) (Q : ℝ) : Prop :=
  (q, Q) ∈ Submodule.span ℝ (Set.range fun p : X × X => (fun u => ℓ u p.1 * ℓ u p.2, Γ p.1 p.2))
section
variable {ℓ : U → X → ℝ} {Γ : X → X → ℝ} {q r : U → ℝ} {Q R : ℝ}
theorem Rep.base (a b) : Rep ℓ Γ (fun u => ℓ u a * ℓ u b) (Γ a b) := Submodule.subset_span ⟨(a, b), rfl⟩
theorem Rep.add (a : Rep ℓ Γ q Q) (b : Rep ℓ Γ r R) : Rep ℓ Γ (fun u => q u + r u) (Q + R) := Submodule.add_mem _ a b
theorem Rep.sub (a : Rep ℓ Γ q Q) (b : Rep ℓ Γ r R) : Rep ℓ Γ (fun u => q u - r u) (Q - R) := Submodule.sub_mem _ a b
theorem Rep.mul (c : ℝ) (a : Rep ℓ Γ q Q) : Rep ℓ Γ (fun u => c * q u) (c * Q) := Submodule.smul_mem _ c a
theorem Rep.sum (s : Finset ι) {q : ι → U → ℝ} {Q : ι → ℝ} (a : ∀ i, Rep ℓ Γ (q i) (Q i)) :
    Rep ℓ Γ (fun u => ∑ i ∈ s, q i u) (∑ i ∈ s, Q i) := by
  induction s using Finset.cons_induction with
  --> ⊢ Rep ℓ Γ (fun u => ∑ i ∈ ∅, q i u) (∑ i ∈ ∅, Q i)
  | empty => exact Submodule.zero_mem _
  --> i : ι;  h : i ∉ s;  ih : Rep ℓ Γ (fun u => ∑ i ∈ s, q i u) (∑ i ∈ s, Q i)
  --> ⊢ Rep ℓ Γ (fun u => ∑ i ∈ cons i s h, q i u) (∑ i ∈ cons i s h, Q i)
  | cons i s h ih => simpa only [sum_cons] using (a i).add ih
theorem Rep.tr (ℓ : U → X → ℝ) (Γ) (s : Finset ι) (t : Finset κ) (A) (a : ι → X) (b : κ → X) :
    Rep ℓ Γ (fun u => bl s t A (fun i => ℓ u (a i)) (fun j => ℓ u (b j))) (tr s t A fun i j => Γ (a i) (b j)) :=
  .sum s fun _ => .sum t fun _ => .mul _ (.base _ _)
theorem Rep.out (h : Rep ℓ Γ q Q) : ∃ (s : Finset X) (M : X → X → ℝ), (∀ u, q u = bl s s M (ℓ u) (ℓ u)) ∧ Q = Y.tr s s M Γ := by
  classical
  obtain ⟨c, hc⟩ := Finsupp.mem_span_range_iff_exists_finsupp.1 h
  --> c : X × X →₀ ℝ;  hc : (c.sum fun i a => a • (fun u => ℓ u i.1 * ℓ u i.2, Γ i.1 i.2)) = (q, Q)
  let s := c.support.image Prod.fst ∪ c.support.image Prod.snd
  rw [Finsupp.sum_of_support_subset c (s := s ×ˢ s) (subset_product.trans (product_subset_product subset_union_left subset_union_right)) _ (by intros; exact zero_smul _ _), sum_product] at hc
  --> hc : ∑ x ∈ s, ∑ y ∈ s, c (x, y) • (fun u => ℓ u (x, y).1 * ℓ u (x, y).2, Γ (x, y).1 (x, y).2) = (q, Q)
  refine ⟨s, fun a b => c (a, b), fun u => ?_, ?_⟩
  --> u : U  ⊢ q u = bl s s (fun a b => c (a, b)) (ℓ u) (ℓ u)
  · simpa [Y.tr, Prod.fst_sum] using congrArg (·.1 u) hc.symm
  --> ⊢ Q = Y.tr s s (fun a b => c (a, b)) Γ
  · simpa [Y.tr, Prod.snd_sum] using congrArg (·.2) hc.symm
end

theorem exists_inv {n} {K : ℕ → ℕ → ℝ} {e : ℝ} (he : 0 < e) (h : psd n fun i j => K i j - if i = j then e else 0) :
    Pos (range n) K ∧ ∃ M : ℕ → ℕ → ℝ, ∀ y : ℕ → ℝ, ∀ i < n, ∑ j ∈ range n, K i j * ∑ k ∈ range n, M j k * y k = y i := by
  have lo (x : ℕ → ℝ) : ∑ i ∈ range n, e * x i ^ 2 ≤ bl (range n) (range n) K x x := by
    rw [← quad_bl, ← quad_diagonal (fun _ => e)]; /-> ⊢ quad n (fun i j => if i = j then e else 0) x ≤ quad n K x -/ exact quad_le h x
  refine ⟨fun x => le_trans (by positivity) (lo x), ?_⟩
  --> ⊢ ∃ M, ∀ (y : ℕ → ℝ), ∀ i < n, ∑ j ∈ range n, K i j * ∑ k ∈ range n, M j k * y k = y i
  let A : Matrix (Fin n) (Fin n) ℝ := .of fun i j => K i j
  have d : A.det ≠ 0 := fun z => by
    --> z : A.det = 0  ⊢ False
    obtain ⟨v, v0, hv⟩ := Matrix.exists_mulVec_eq_zero_iff.2 z
    --> v : Fin n → ℝ;  v0 : v ≠ 0;  hv : A.mulVec v = 0
    have l := lo fun i => if h : i < n then v ⟨i, h⟩ else 0
    --> l : ∑ i ∈ range n, e * (if h : i < n then v ⟨i, h⟩ else 0) ^ 2 ≤ bl (range n) (range n) K (fun i => if h : i < n then v ⟨i, h⟩ else 0) fun i => if h : i < n then v ⟨i, h⟩ else 0
    have z (i : Fin n) : ∑ j : Fin n, K i j * v j = 0 := congrFun hv i
    rw [bl_row] at l; simp only [sum_range, Fin.is_lt, dite_true, z, mul_zero, sum_const_zero] at l
    --> l : ∑ x, e * v ⟨↑x, ⋯⟩ ^ 2 ≤ 0
    obtain ⟨i, hi⟩ := Function.ne_iff.1 v0
    --> i : Fin n;  hi : v i ≠ 0 i
    have : v i ≠ 0 := hi
    exact l.not_gt (sum_pos' (fun _ _ => by positivity) ⟨i, mem_univ _, by positivity⟩)
  refine ⟨fun i j => if h : i < n ∧ j < n then A⁻¹ ⟨i, h.1⟩ ⟨j, h.2⟩ else 0, fun y i hi => ?_⟩
  --> y : ℕ → ℝ;  i : ℕ;  hi : i < n
  --> ⊢ ∑ j ∈ range n, K i j * ∑ k ∈ range n, (fun i j => if h : i < n ∧ j < n then A⁻¹ ⟨i, ⋯⟩ ⟨j, ⋯⟩ else 0) j k * y k = y i
  have : A.mulVec (A⁻¹.mulVec fun k => y k) = fun k : Fin n => y k := by rw [Matrix.mulVec_mulVec, A.mul_nonsing_inv d.isUnit, Matrix.one_mulVec]
  simp only [sum_range, Fin.is_lt, and_self, dite_true]; /-> ⊢ ∑ x, K i ↑x * ∑ x_1, A⁻¹ ⟨↑x, ⋯⟩ ⟨↑x_1, ⋯⟩ * y ↑x_1 = y i -/ exact congrFun this ⟨i, hi⟩

theorem block_inv {V} [AddCommGroup V] [Module ℝ V] (B : V →ₗ[ℝ] V →ₗ[ℝ] ℝ) (sy : ∀ a b, B a b = B b a) {nb : ℕ} {sz : ℕ → ℕ}
    (b : ℕ → ℕ → V) (R : ℕ → ℕ → ℕ → ℝ) {η : ℝ} (h0 : 0 ≤ η) (hR : ∀ k i a, i < a → R k i a = 0)
    (off : ∀ k < nb, ∀ l < k, ∀ a < sz k, ∀ c < sz l, |B (b k a) (b l c)| ≤ η) (P : ℕ → ℕ → ℕ → ℝ)
    (hP : ∀ k < nb, ∀ i < sz k, ∀ j ≤ i, P k i j = ∑ a ∈ range (j + 1), R k j a * ∑ c ∈ range (i + 1), (B (b k a) (b k c) + if a = c then η * (∑ k ∈ range nb, sz k : ℕ) else 0) * R k i c)
    (ch : ∀ k < nb, psd (sz k) fun i j => (if i = j then 1 else 0) - P k (max i j) (min i j)) (c : ℕ → ℕ → ℝ) :
    B (∑ k ∈ range nb, ∑ i ∈ range (sz k), c k i • ∑ a ∈ range (sz k), R k i a • b k a) (∑ k ∈ range nb, ∑ i ∈ range (sz k), c k i • ∑ a ∈ range (sz k), R k i a • b k a)
      ≤ ∑ k ∈ range nb, ∑ i ∈ range (sz k), c k i ^ 2 := by
  let x (k a) := ∑ i ∈ range (sz k), R k i a * c k i
  set N : ℝ := ((∑ k ∈ range nb, sz k : ℕ) : ℝ) with hN
  have e (k) : ∑ i ∈ range (sz k), c k i • ∑ a ∈ range (sz k), R k i a • b k a = ∑ a ∈ range (sz k), x k a • b k a := by
    simp only [x, smul_sum, sum_smul, smul_smul, mul_comm]; /-> ⊢ ∑ x ∈ range (sz k), ∑ x_1 ∈ range (sz k), (R k x x_1 * c k x) • b k x_1 = ∑ x ∈ range (sz k), ∑ i ∈ range (sz k), (R k i x * c k i) • b k x -/ exact sum_comm
  let v (k) := ∑ a ∈ range (sz k), x k a • b k a
  let n (k) := ∑ a ∈ range (sz k), x k a ^ 2
  have dg (k) (hk : k < nb) : B (v k) (v k) + η * N * n k ≤ ∑ i ∈ range (sz k), c k i ^ 2 := by
    let A (a c) := B (b k a) (b k c) + if a = c then η * N else 0
    have := quad_le (ch k hk) (c k)
    --> this : quad (sz k) (fun i j => P k (max i j) (min i j)) (c k) ≤ quad (sz k) (fun i j => if i = j then 1 else 0) (c k)
    rw [quad_diagonal fun _ => 1] at this; simp only [one_mul] at this
    --> this : quad (sz k) (fun i j => P k (max i j) (min i j)) (c k) ≤ ∑ x ∈ range (sz k), c k x ^ 2
    refine le_trans (le_of_eq ?_) this
    --> ⊢ (B (v k)) (v k) + η * N * n k = quad (sz k) (fun i j => P k (max i j) (min i j)) (c k)
    rw [bf_bl, ← quad_bl, mul_sum, ← quad_diagonal fun _ => η * N, ← quad_add, quad_bl, bl_conj, ← quad_bl]
    --> ⊢ quad (sz k) (fun a b_1 => ∑ i ∈ range (sz k), R k a i * ∑ j ∈ range (sz k), ((B (b k i)) (b k j) + if i = j then η * N else 0) * R k b_1 j) (c k) = …
    have p (i j) (hi : i < sz k) (hj : j ≤ i) : P k i j = bl (range (sz k)) (range (sz k)) A (R k j) (R k i) := by
      rw [hP k hk i hi j hj, bl_row, sum_cut (by omega : j + 1 ≤ sz k) fun a _ h => by rw [hR k j a h, zero_mul]]
      --> ⊢ ∑ i_1 ∈ range (sz k), R k j i_1 * ∑ c ∈ range (i + 1), ((B (b k i_1)) (b k c) + if i_1 = c then η * N else 0) * R k i c = ∑ i_1 ∈ range (sz k), R k j i_1 * ∑ j ∈ range (sz k), A i_1 j * R k i j
      exact sumc fun a _ => by rw [sum_cut hi fun a _ h => by rw [hR k i a h, mul_zero]]
    refine quad_congr (fun i hi j hj => ?_) _
    --> i : ℕ;  hi : i < sz k;  j : ℕ;  hj : j < sz k
    --> ⊢ ∑ i_1 ∈ range (sz k), R k i i_1 * ∑ j_1 ∈ range (sz k), ((B (b k i_1)) (b k j_1) + if i_1 = j_1 then η * N else 0) * R k j j_1 = P k (max i j) (min i j)
    rw [← bl_row]
    --> ⊢ bl (range (sz k)) (range (sz k)) (fun i j => (B (b k i)) (b k j) + if i = j then η * N else 0) (R k i) (R k j) = P k (max i j) (min i j)
    rcases le_total i j with l | l
    --> l : i ≤ j
    · rw [max_eq_right l, min_eq_left l, p j i hj l]
    --> l : j ≤ i
    · rw [max_eq_left l, min_eq_right l, p i j hi l]; /-> ⊢ … = bl (range (sz k)) (range (sz k)) A (R k j) (R k i) -/ exact bl_symm fun a c => by simp only [sy (b k a), eq_comm]
  simp only [e]
  --> ⊢ (B (∑ x_1 ∈ range nb, ∑ a ∈ range (sz x_1), x x_1 a • b x_1 a)) (∑ x_1 ∈ range nb, ∑ a ∈ range (sz x_1), x x_1 a • b x_1 a) ≤ …
  rw [map_sum B, LinearMap.sum_apply]
  --> ⊢ ∑ d ∈ range nb, (B (∑ a ∈ range (sz d), x d a • b d a)) … ≤ …
  calc _ ≤ ∑ k ∈ range nb, ∑ l ∈ range nb, ((if k = l then B (v k) (v k) else 0) + η / 2 * (n k * sz l + sz k * n l)) := ?_
    _ = ∑ k ∈ range nb, (B (v k) (v k) + η * N * n k) := ?_
    _ ≤ _ := sumle dg
  --> ⊢ … ≤ ∑ k ∈ range nb, ∑ l ∈ range nb, ((if k = l then (B (v k)) (v k) else 0) + η / 2 * (n k * ↑(sz l) + ↑(sz k) * n l))
  · refine sumle fun k hk => ?_
    --> k : ℕ;  hk : k < nb  ⊢ (B (∑ a ∈ range (sz k), x k a • b k a)) … ≤ …
    rw [map_sum]; refine sumle fun l hl => ?_
    --> l : ℕ;  hl : l < nb  ⊢ … (∑ a ∈ range (sz l), x l a • b l a) ≤ … + …
    split_ifs with z
    --> z : k = l  ⊢ … ≤ (B (v k)) (v k) + …
    · subst z; /-> hl : k < nb  ⊢ … (∑ a ∈ range (sz k), x k a • b k a) ≤ (B (v k)) (v k) + η / 2 * (n k * ↑(sz k) + ↑(sz k) * n k) -/ exact le_add_of_nonneg_right (by positivity)
    --> z : ¬k = l
    --> ⊢ (B (∑ a ∈ range (sz k), x k a • b k a)) (∑ a ∈ range (sz l), x l a • b l a) ≤ 0 + η / 2 * (n k * ↑(sz l) + ↑(sz k) * n l)
    rw [bf_bl, zero_add]
    --> ⊢ bl (range (sz k)) (range (sz l)) (fun i j => (B (b k i)) (b l j)) (x k) (x l) ≤ …
    refine (sumle fun a ha => sumle (g := fun c => η / 2 * (x k a ^ 2 + x l c ^ 2)) fun c hc => ?_).trans_eq (by simp [n, ← mul_sum, sum_add_distrib, mul_comm])
    --> e : ∀ (k : ℕ), ∑ i ∈ range (sz k), c✝ k i • ∑ a ∈ range (sz k), R k i a • b k a = ∑ a ∈ range (sz k), x k a • b k a
    --> dg : ∀ k < nb, (B (v k)) (v k) + η * N * n k ≤ ∑ i ∈ range (sz k), c✝ k i ^ 2;  a : ℕ;  ha : a < sz k
    --> c : ℕ;  hc : c < sz l
    --> ⊢ (fun i j => (B (b k i)) (b l j)) a c * (fun i j => x k i * x l j) a c ≤ η / 2 * (x k a ^ 2 + x l c ^ 2)
    have : |B (b k a) (b l c)| ≤ η := by
      rcases lt_or_gt_of_ne z with z | z
      --> z : k < l
      · rw [sy]; /-> ⊢ |(B (b l c)) (b k a)| ≤ η -/ exact off l hl k z c hc a ha
      --> z : l < k
      · exact off k hk l z a ha c hc
    obtain ⟨p, q⟩ := abs_le.1 this
    --> p : -η ≤ (B (b k a)) (b l c);  q : (B (b k a)) (b l c) ≤ η
    linear_combination (mul_le_mul_of_nonneg_right p (sq_nonneg (x k a - x l c)) + mul_le_mul_of_nonneg_right q (sq_nonneg (x k a + x l c))) / 4
  --> ⊢ ∑ k ∈ range nb, ∑ l ∈ range nb, ((if k = l then (B (v k)) (v k) else 0) + η / 2 * (n k * ↑(sz l) + ↑(sz k) * n l)) = ∑ k ∈ range nb, ((B (v k)) (v k) + η * N * n k)
  simp only [sum_add_distrib, ← mul_sum, ← sum_mul, sum_ite_eq, sum_ite_mem, inter_self, hN, Nat.cast_sum]; /-> ⊢ ∑ x ∈ range nb, (B (v x)) (v x) + η / 2 * ((∑ i ∈ range nb, n i) * ∑ i ∈ range nb, ↑(sz i) + (∑ i ∈ range nb, ↑(sz i)) * ∑ i ∈ range nb, n i) = ∑ x ∈ range nb, (B (v x)) (v x) + (η * ∑ x ∈ range nb, ↑(sz x)) * ∑ i ∈ range nb, n i -/ ring
theorem symm_mm {F : ℕ → ℕ → ℝ} (h : ∀ i j, F i j = F j i) (i j) : F (max i j) (min i j) = F i j := by
  rcases le_total i j with l | l <;> simp [l, h i j]

def Mir (a b : Gs) := b 0 = a 0 ∧ b 1 = a 1 ∧ b 2 = a 2 ∧ b 3 = -a 3 ∧ b 4 = a 4
theorem Mir.ds {a b c d} (h : Mir a b) (k : Mir c d) : DS b d = DS a c := by
  unfold Mir at h k; simp only [DS, ap2, Numerics.dsq, h, k]; /-> h : b 0 = a 0 ∧ b 1 = a 1 ∧ b 2 = a 2 ∧ b 3 = -a 3 ∧ b 4 = a 4;  k : d 0 = c 0 ∧ d 1 = c 1 ∧ d 2 = c 2 ∧ d 3 = -c 3 ∧ d 4 = c 4  ⊢ (a 1 - c 1) * (a 1 - c 1) + (a 2 - c 2) * (a 2 - c 2) + (-a 3 - -c 3) * (-a 3 - -c 3) = (a 1 - c 1) * (a 1 - c 1) + (a 2 - c 2) * (a 2 - c 2) + (a 3 - c 3) * (a 3 - c 3) -/ ring
theorem Mir.ov {a b c d} (h : Mir a b) (k : Mir c d) : OV b d = OV a c := by
  simp only [OV_def, h.ds k, h.1, k.1, h.2.2.2.2, k.2.2.2.2]
theorem Mir.mu {a b c d} (h : Mir a b) (k : Mir c d) : Mir (MU a c) (MU b d) := by
  refine ⟨?_, ?_, ?_, ?_, h.ov k⟩ <;> unfold Mir at h k <;> simp [MU, ap2, Numerics.gmul, h, k]; /-> h : b 0 = a 0 ∧ b 1 = a 1 ∧ b 2 = a 2 ∧ b 3 = -a 3 ∧ b 4 = a 4;  k : d 0 = c 0 ∧ d 1 = c 1 ∧ d 2 = c 2 ∧ d 3 = -c 3 ∧ d 4 = c 4  ⊢ (-(c 0 * a 3) + -(a 0 * c 3)) / (a 0 + c 0) = -((c 0 * a 3 + a 0 * c 3) / (a 0 + c 0)) -/ ring
theorem Mir.inter {a b c d} (h : Mir a b) (k : Mir c d) {K : Ker} (o : K.ok) (ha : 0 < a 0) (hc : 0 < c 0) :
    inter (Ker.wt o) (G b) (G d) = inter (Ker.wt o) (G a) (G c) := by
  rw [Ker.inter o ha hc, Ker.inter o (h.1 ▸ ha) (k.1 ▸ hc), h.ds k, h.1, k.1, h.2.2.2.2, k.2.2.2.2]
def comb (n : ℕ) (c : ℕ → ℝ) (f : ℕ → O) : O := ∑ i ∈ range n, c i • f i
theorem lin_comb (L : O →ₗ[ℝ] ℝ) (n c f) : L (comb n c f) = ∑ i ∈ range n, L (f i) * c i := by simp [comb, mul_comm]
theorem bf_comb (B : BF) (n c f g) : B (comb n c f) g = ∑ i ∈ range n, c i * B (f i) g := by simp [comb]
theorem bf_comb2 (B : BF) (n c f m d g) : B (comb n c f) (comb m d g) = ∑ i ∈ range n, c i * ∑ j ∈ range m, B (f i) (g j) * d j := by
  rw [bf_comb]; /-> ⊢ ∑ i ∈ range n, c i * (B (f i)) (comb m d g) = ∑ i ∈ range n, c i * ∑ j ∈ range m, (B (f i)) (g j) * d j -/ simp only [lin_comb]
theorem mul_comb (L : O →ₗ[ℝ] ℝ) (n c f m d g) : L (mul (comb n c f) (comb m d g)) = ∑ i ∈ range n, c i * ∑ j ∈ range m, L (mul (f i) (g j)) * d j :=
  bf_comb2 (mul.compr₂ L) ..
end Y
end
end

-- Module EriL
def EriL.Facts : Prop :=
  (∀ «m» : ℕ, «m» < (Numerics.«ePL») → (((0 : ℝ) < (Numerics.«egL» «m» (0 : ℕ))) ∧ (((Numerics.«emirL» «m») < (Numerics.«ePL»)) ∧ (((Numerics.«emirL» (Numerics.«emirL» «m»)) = «m») ∧ ((«m» < (Numerics.«eorbL» «m»)) ∧ (((Numerics.«eorbL» «m») ≤ (Numerics.«ePL»)) ∧ … (the rest restates the numerics in Lean)
section
noncomputable section
namespace Y
open QM Finset Numerics
def ggL (m : ℕ) := G (egL m)
def chL (p : ℕ) := comb ePL (eCL p) ggL
theorem eri_eqL (R : Rad.Facts) (H : EriL.Facts) (hC : ∀ p < enL, ∀ m < ePL, eCL p (emirL m) = eparL p * eCL p m)
    (ok : (KK ekL).ok) {p q r s} (hp : p < enL) (hq : q < enL) (hr : r < enL) (hs : s < enL) :
    eriL p q r s = inter (Ker.wt ok) (mul (chL p) (chL q)) (mul (chL r) (chL s)) := by
  obtain ⟨A, B, _⟩ := H
  --> A : ∀ m < ePL, 0 < egL m 0 ∧ emirL m < ePL ∧ emirL (emirL m) = m ∧ m < eorbL m ∧ eorbL m ≤ ePL ∧ eorbL (emirL m) = eorbL m ∧ egL (emirL m) 0 = egL m 0 ∧ egL (emirL m) 1 = egL m 1 ∧ egL (emirL m) 2 = egL m 2 ∧ egL (emirL m) 3 = -egL m 3 ∧ egL (emirL m) 4 = egL m 4
  --> B : ∀ a < ePL, ∀ b < ePL, eoneL 0 (eixL 0 a b) = max a b ∧ etwoL 0 (eixL 0 a b) = min a b ∧ (eflipL a b = 0 ∧ eoneL 1 (eixL 1 a b) = max a b ∧ etwoL 1 (eixL 1 a b) = min a b ∨ eflipL a b = 1 ∧ eoneL 1 (eixL 1 a b) = max (emirL a) (emirL b) ∧ etwoL 1 (eixL 1 a b) = min (emirL a) (emirL b))
  --> right✝ : (∀ p < enL, ∀ m < ePL, eCL p (emirL m) = eparL p * eCL p m) ∧ True
  let g (a b c d) := inter (Ker.wt ok) (mul (ggL a) (ggL b)) (mul (ggL c) (ggL d))
  let w (a b : ℕ) : ℝ := if a < b then 0 else if a = b then 0.5 else 1
  let e (a b c d) := w (max (eorbL a) (eorbL b)) (max (eorbL c) (eorbL d)) * g a b c d
  have e1 (a b c d) : e a b c d = e b a c d := by simp only [e, g]; /-> ⊢ w (max (eorbL a) (eorbL b)) (max (eorbL c) (eorbL d)) * ((inter ⋯) ((mul (ggL a)) (ggL b))) ((mul (ggL c)) (ggL d)) = w (max (eorbL b) (eorbL a)) (max (eorbL c) (eorbL d)) * ((inter ⋯) ((mul (ggL b)) (ggL a))) ((mul (ggL c)) (ggL d)) -/ rw [mul_symm (ggL a), max_comm]
  have e2 (a b c d) : e a b c d = e a b d c := by simp only [e, g]; /-> ⊢ w (max (eorbL a) (eorbL b)) (max (eorbL c) (eorbL d)) * ((inter ⋯) ((mul (ggL a)) (ggL b))) ((mul (ggL c)) (ggL d)) = w (max (eorbL a) (eorbL b)) (max (eorbL d) (eorbL c)) * ((inter ⋯) ((mul (ggL a)) (ggL b))) ((mul (ggL d)) (ggL c)) -/ rw [mul_symm (ggL c), max_comm (eorbL c)]
  have gm {a b} (ha : a < ePL) (hb : b < ePL) : mul (ggL a) (ggL b) = _ := G_mul (A a ha).1 (A b hb).1
  --> gm : ∀ {a b : ℕ}, a < ePL → b < ePL → (mul (ggL a)) (ggL b) = G (MU (egL a) (egL b))
  have gp {a b} (ha : a < ePL) (hb : b < ePL) := MU_pos (A a ha).1 (A b hb).1
  --> gp : ∀ {a b : ℕ}, a < ePL → b < ePL → 0 < MU (egL a) (egL b) 0
  have ml {a} (ha : a < ePL) := (A a ha).2.1
  --> ml : ∀ {a : ℕ}, a < ePL → emirL a < ePL
  have mi {a} (ha : a < ePL) : Mir (egL a) (egL (emirL a)) := (A a ha).2.2.2.2.2.2
  have mo {a} (ha : a < ePL) := (A a ha).2.2.2.2.2.1
  --> mo : ∀ {a : ℕ}, a < ePL → eorbL (emirL a) = eorbL a
  have inv := sum_invol fun a ha => ⟨ml ha, (A a ha).2.2.1⟩
  --> inv : ∀ (f : ℕ → ℝ), ∑ i ∈ range ePL, f (emirL i) = ∑ i ∈ range ePL, f i
  let h (p q a b) := ∑ c ∈ range ePL, eCL p c * ∑ d ∈ range ePL, e a b c d * eCL q d
  have hm {p q a b} (hp : p < enL) (hq : q < enL) (ha : a < ePL) (hb : b < ePL) : h p q a b = eparL p * eparL q * h p q (emirL a) (emirL b) := by
    simp only [h, mul_sum]; rw [← inv]; refine sumc fun c hc => ?_
    --> c : ℕ;  hc : c < ePL
    --> ⊢ ∑ i ∈ range ePL, eCL p (emirL c) * (e a b (emirL c) i * eCL q i) = ∑ i ∈ range ePL, eparL p * eparL q * (eCL p c * (e (emirL a) (emirL b) c i * eCL q i))
    rw [← inv]; refine sumc fun d hd => ?_
    --> d : ℕ;  hd : d < ePL
    --> ⊢ eCL p (emirL c) * (e a b (emirL c) (emirL d) * eCL q (emirL d)) = eparL p * eparL q * (eCL p c * (e (emirL a) (emirL b) c d * eCL q d))
    have : e (emirL a) (emirL b) (emirL (emirL c)) (emirL (emirL d)) = e a b (emirL c) (emirL d) := by
      simp only [e, g]
      --> ⊢ w (max (eorbL (emirL a)) (eorbL (emirL b))) (max (eorbL (emirL (emirL c))) (eorbL (emirL (emirL d)))) * ((inter ⋯) ((mul (ggL (emirL a))) (ggL (emirL b)))) ((mul (ggL (emirL (emirL c)))) (ggL (emirL (emirL d)))) = w (max (eorbL a) (eorbL b)) (max (eorbL (emirL c)) (eorbL (emirL d))) * ((inter ⋯) ((mul (ggL a)) (ggL b))) ((mul (ggL (emirL c))) (ggL (emirL d)))
      rw [mo ha, mo hb, mo (ml hc), mo (ml hd), gm ha hb, gm (ml ha) (ml hb), gm (ml hc) (ml hd), gm (ml (ml hc)) (ml (ml hd)),
        ((mi ha).mu (mi hb)).inter ((mi (ml hc)).mu (mi (ml hd))) ok (gp ha hb) (gp (ml hc) (ml hd))]
    rw [← this, (A c hc).2.2.1, (A d hd).2.2.1, hC p hp c hc, hC q hq d hd]; /-> ⊢ eparL p * eCL p c * (e (emirL a) (emirL b) c d * (eparL q * eCL q d)) = … -/ ring
  have hH {u p q a b} (l : q ≤ p) (ha : a < ePL) (hb : b < ePL) (u1 : eoneL 1 u = max a b) (u2 : etwoL 1 u = min a b) : eHL u p q = h p q a b := by
    rw [← symm_mm (F := h p q) fun a b => by simp only [h, e1 a b]]
    --> ⊢ eHL u p q = h p q (max a b) (min a b)
    have ha' : max a b < ePL := by omega
    have hb' : min a b < ePL := by omega
    generalize max a b = a at *; generalize min _ b = b at *
    --> ha : a✝ < ePL;  hb : b✝ < ePL;  u1 : eoneL 1 u = a;  ha' : a < ePL;  u2 : etwoL 1 u = b
    --> hb' : b < ePL  ⊢ eHL u p q = h p q a b
    have ky : ekeyL 1 u = max (eorbL a) (eorbL b) := by rw [ekeyL, u1, u2]
    have kl : ekeyL 1 u ≤ ePL := ky ▸ max_le (A a ha').2.2.2.2.1 (A b hb').2.2.2.2.1
    have z {c d} (hc : c < ePL) (l : ekeyL 1 u ≤ c) : e a b c d = 0 := by
      have := (A c hc).2.2.2.1
      --> this : c < eorbL c
      simp only [e, w]; /-> ⊢ (if max (eorbL a) (eorbL b) < max (eorbL c) (eorbL d) then 0 else if max (eorbL a) (eorbL b) = max (eorbL c) (eorbL d) then 0.5 else 1) * g a b c d = 0 -/ rw [if_pos (by omega), zero_mul]
    rw [eHL, if_pos l]; simp only [h]
    --> ⊢ ∑ a ∈ range (ekeyL 1 u), eCL p a * eJL u q a = ∑ c ∈ range ePL, eCL p c * ∑ d ∈ range ePL, e a b c d * eCL q d
    rw [← sum_cut kl fun c hc l => by simp only [z hc l, zero_mul, sum_const_zero, mul_zero]]
    --> ⊢ … = ∑ i ∈ range (ekeyL 1 u), eCL p i * ∑ d ∈ range ePL, e a b i d * eCL q d
    refine sumc fun c hc => ?_
    --> c : ℕ;  hc : c < ekeyL 1 u  ⊢ eCL p c * eJL u q c = eCL p c * ∑ d ∈ range ePL, e a b c d * eCL q d
    rw [eJL, if_pos hc, ← sum_cut kl fun d hd l => by rw [e2, z hd l, zero_mul]]
    --> ⊢ eCL p c * ∑ b ∈ range (ekeyL 1 u), eIL u (eixL 0 c b) * eCL q b = eCL p c * ∑ i ∈ range (ekeyL 1 u), e a b c i * eCL q i
    congr 1; refine sumc fun d hd => ?_
    --> d : ℕ;  hd : d < ekeyL 1 u  ⊢ eIL u (eixL 0 c d) * eCL q d = e a b c d * eCL q d
    congr 1
    --> ⊢ eIL u (eixL 0 c d) = e a b c d
    obtain ⟨v1, v2, _⟩ := B c (by omega) d (by omega)
    --> v1 : eoneL 0 (eixL 0 c d) = max c d;  v2 : etwoL 0 (eixL 0 c d) = min c d
    --> right✝ : eflipL c d = 0 ∧ eoneL 1 (eixL 1 c d) = max c d ∧ etwoL 1 (eixL 1 c d) = min c d ∨ eflipL c d = 1 ∧ eoneL 1 (eixL 1 c d) = max (emirL c) (emirL d) ∧ etwoL 1 (eixL 1 c d) = min (emirL c) (emirL d)
    have hc' : max c d < ePL := by omega
    have hd' : min c d < ePL := by omega
    rw [← symm_mm (e2 a b)]; simp only [e, g, w]
    --> ⊢ eIL u (eixL 0 c d) = (if max (eorbL a) (eorbL b) < max (eorbL (max c d)) (eorbL (min c d)) then 0 else if max (eorbL a) (eorbL b) = max (eorbL (max c d)) (eorbL (min c d)) then 0.5 else 1) * ((inter ⋯) ((mul (ggL a)) (ggL b))) ((mul (ggL (max c d))) (ggL (min c d)))
    rw [gm ha' hb', gm hc' hd', Ker.inter ok (gp ha' hb') (gp hc' hd'), ite_mul, zero_mul, ← v1, ← v2, ← u1, ← u2]; rfl
  have hL {p q s a} (hp : p < enL) (l : q ≤ p) (ha : a < ePL) (m : a ≤ emirL a) : eLL p q s a = ∑ b ∈ range ePL, h p q a b * eCL s b := by
    rw [eLL, if_pos ⟨l, m⟩]; refine sumc fun b hb => ?_
    --> b : ℕ;  hb : b < ePL  ⊢ eKL p q (eflipL a b) (eixL 1 a b) * eCL s b = h p q a b * eCL s b
    obtain ⟨f, u1, u2⟩ | ⟨f, u1, u2⟩ := (B a ha b hb).2.2
    --> f : eflipL a b = 0;  u1 : eoneL 1 (eixL 1 a b) = max a b;  u2 : etwoL 1 (eixL 1 a b) = min a b
    · rw [eKL, if_pos f, hH l ha hb u1 u2]
    --> f : eflipL a b = 1;  u1 : eoneL 1 (eixL 1 a b) = max (emirL a) (emirL b)
    --> u2 : etwoL 1 (eixL 1 a b) = min (emirL a) (emirL b)
    · rw [eKL, if_neg (by omega), hH l (ml ha) (ml hb) u1 u2, ← hm hp (by omega) ha hb]
  let X (p q) (a : ℕ × ℕ) := eCL p a.1 * eCL q a.2
  have hF {p q r s} (hp : p < enL) (hs : s < enL) (l : q ≤ p) (m : s ≤ r) : eFL p q r s = bl (R2 ePL) (R2 ePL) (fun a b => e a.1 a.2 b.1 b.2) (X r s) (X p q) := by
    rw [eFL, if_pos ⟨l, m⟩, bl_row, sum_R2]; refine sumc fun a ha => ?_
    --> a : ℕ;  ha : a < ePL
    --> ⊢ eCL r a * eML p q s a = ∑ j ∈ range ePL, X r s (a, j) * ∑ j_1 ∈ R2 ePL, e (a, j).1 (a, j).2 j_1.1 j_1.2 * X p q j_1
    have : eML p q s a = ∑ b ∈ range ePL, h p q a b * eCL s b := by
      rw [eML]; split_ifs with z
      --> z : a ≤ emirL a  ⊢ eLL p q s a = ∑ b ∈ range ePL, h p q a b * eCL s b
      · exact hL hp l ha z
      --> z : ¬a ≤ emirL a
      --> ⊢ eparL p * eparL q * eparL s * eLL p q s (emirL a) = ∑ b ∈ range ePL, h p q a b * eCL s b
      rw [hL hp l (ml ha) (by rw [(A a ha).2.2.1]; omega), eq_comm, ← inv, mul_sum]
      --> ⊢ ∑ i ∈ range ePL, h p q a (emirL i) * eCL s (emirL i) = ∑ i ∈ range ePL, eparL p * eparL q * eparL s * (h p q (emirL a) i * eCL s i)
      exact sumc fun b hb => by rw [hm hp (by omega) ha (ml hb), (A b hb).2.2.1, hC s hs b hb]; /-> b : ℕ;  hb : b < ePL  ⊢ eparL p * eparL q * h p q (emirL a) b * (eparL s * eCL s b) = eparL p * eparL q * eparL s * (h p q (emirL a) b * eCL s b) -/ ring
    rw [this, mul_sum]; refine sumc fun b _ => ?_
    --> b : ℕ;  x✝ : b < ePL
    --> ⊢ eCL r a * (h p q a b * eCL s b) = X r s (a, b) * ∑ j ∈ R2 ePL, e (a, b).1 (a, b).2 j.1 j.2 * X p q j
    simp only [h, X, sum_R2, mul_sum, sum_mul]; /-> ⊢ ∑ x ∈ range ePL, ∑ i ∈ range ePL, eCL r a * (eCL p x * (e a b x i * eCL q i) * eCL s b) = ∑ x ∈ range ePL, ∑ i ∈ range ePL, eCL r a * eCL s b * (e a b x i * (eCL p x * eCL q i)) -/ exact sumc fun _ _ => sumc fun _ _ => by ring
  have ex (p q) : mul (chL p) (chL q) = ∑ a ∈ R2 ePL, X (max p q) (min p q) a • mul (ggL a.1) (ggL a.2) := by
    trans mul (chL (max p q)) (chL (min p q))
    --> ⊢ (mul (chL p)) (chL q) = (mul (chL (max p q))) (chL (min p q))
    · rcases le_total p q with l | l <;> simp [l, mul_symm (chL p)]
    --> ⊢ (mul (chL (max p q))) (chL (min p q)) = ∑ a ∈ R2 ePL, X (max p q) (min p q) a • (mul (ggL a.1)) (ggL a.2)
    simp only [chL, comb, sum_R2, X, map_sum, LinearMap.sum_apply, map_smul, LinearMap.smul_apply, smul_sum, smul_smul]
    --> ⊢ ∑ x ∈ range ePL, ∑ x_1 ∈ range ePL, (eCL (min p q) x * eCL (max p q) x_1) • (mul (ggL x_1)) (ggL x) = ∑ x ∈ range ePL, ∑ x_1 ∈ range ePL, (eCL (max p q) x * eCL (min p q) x_1) • (mul (ggL x)) (ggL x_1)
    rw [sum_comm]; /-> ⊢ ∑ y ∈ range ePL, ∑ x ∈ range ePL, (eCL (min p q) x * eCL (max p q) y) • (mul (ggL y)) (ggL x) = … -/ simp only [mul_comm]
  rw [eriL, hF (by omega) (by omega) min_le_max min_le_max, hF (by omega) (by omega) min_le_max min_le_max, ex, ex, bf_bl, bl, tr_T]
  --> ⊢ (tr (R2 ePL) (R2 ePL) (fun i j => e j.1 j.2 i.1 i.2) fun i j => X (max r s) (min r s) j * X (max p q) (min p q) i) + bl (R2 ePL) (R2 ePL) (fun a b => e a.1 a.2 b.1 b.2) (X (max p q) (min p q)) (X (max r s) (min r s)) = bl (R2 ePL) (R2 ePL) (fun i j => ((inter ⋯) ((mul (ggL i.1)) (ggL i.2))) ((mul (ggL j.1)) (ggL j.2))) (X (max p q) (min p q)) (X (max r s) (min r s))
  simp only [mul_comm (X (max r s) _ _), ← tr_add]
  --> ⊢ (tr (R2 ePL) (R2 ePL) (fun i j => e j.1 j.2 i.1 i.2 + e i.1 i.2 j.1 j.2) fun i j => X (max p q) (min p q) i * X (max r s) (min r s) j) = …
  refine tr_congr fun a _ b _ => ?_
  --> a : ℕ × ℕ;  x✝¹ : a ∈ R2 ePL;  b : ℕ × ℕ;  x✝ : b ∈ R2 ePL
  --> ⊢ (e b.1 b.2 a.1 a.2 + e a.1 a.2 b.1 b.2) * (X (max p q) (min p q) a * X (max r s) (min r s) b) = ((inter ⋯) ((mul (ggL a.1)) (ggL a.2))) ((mul (ggL b.1)) (ggL b.2)) * (X (max p q) (min p q) a * X (max r s) (min r s) b)
  simp only [e, g]; /-> ⊢ (w (max (eorbL b.1) (eorbL b.2)) (max (eorbL a.1) (eorbL a.2)) * ((inter ⋯) ((mul (ggL b.1)) (ggL b.2))) ((mul (ggL a.1)) (ggL a.2)) + w (max (eorbL a.1) (eorbL a.2)) (max (eorbL b.1) (eorbL b.2)) * …) * … = ((inter ⋯) ((mul (ggL a.1)) (ggL a.2))) ((mul (ggL b.1)) (ggL b.2)) * (X (max p q) (min p q) a * X (max r s) (min r s) b) -/ rw [inter_symm (k := (KK ekL).f), ← add_mul, show ∀ a b, w a b + w b a = 1 from fun a b => by simp only [w]; split_ifs <;> first | omega | norm_num, one_mul]

end Y
end
end

-- Module BlkQ
def BlkQ.Facts : Prop :=
  (((0 : ℝ) ≤ (Numerics.«betaQ»)) ∧ (∀ «k» : ℕ, «k» < (Numerics.«bnbQ») → (∀ «a» : ℕ, «a» < (Numerics.«bszQ» «k») → (((Numerics.«boneQ» «k» «a») < Numerics.«bNQ») ∧ (((Numerics.«btwoQ» «k» «a») < Numerics.«bNQ») ∧ (∀ «c» : ℕ, «c» < Numerics.«bNQ» → ((if ((Numerics.«bixQ» … (the rest restates the numerics in Lean)
section
noncomputable section
namespace Y
open QM Finset Numerics
def BIQ := (range bnbQ).sigma fun k => range (bszQ k)
def rhoQ (i : Σ _ : ℕ, ℕ) (a : ℕ) := bwQ i.1 a * bTQ i.1 (bixQ i.1 a) i.2
theorem bR_zQ (k i a) (h : i < a) : bRQ k i a = 0 := if_neg (by omega)
theorem binv_eqQ (a c) : binvQ a c = ∑ i ∈ BIQ, rhoQ i a * rhoQ i c := by
  rw [BIQ, sum_sigma]; refine sumc fun k _ => ?_
  --> k : ℕ;  x✝ : k < bnbQ
  --> ⊢ bwQ k a * bwQ k c * bRRQ k (max (bixQ k a) (bixQ k c)) (min (bixQ k a) (bixQ k c)) = ∑ s ∈ range (bszQ k), rhoQ ⟨k, s⟩ a * rhoQ ⟨k, s⟩ c
  simp only [rhoQ, mul_mul_mul_comm _ (bTQ ..), ← mul_sum]; congr 1
  --> ⊢ … = ∑ i ∈ range (bszQ k), bTQ k (bixQ k a) i * bTQ k (bixQ k c) i
  rw [bRRQ, if_pos min_le_max, ← symm_mm (F := fun a c => ∑ i ∈ range (bszQ k), bTQ k a i * bTQ k c i) fun _ _ => by simp only [mul_comm]]
  --> ⊢ ∑ t ∈ range (bszQ k - max (bixQ k a) (bixQ k c)), bTQ k (max (bixQ k a) (bixQ k c)) (max (bixQ k a) (bixQ k c) + t) * bTQ k (min (bixQ k a) (bixQ k c)) (max (bixQ k a) (bixQ k c) + t) = ∑ i ∈ range (bszQ k), bTQ k (max (bixQ k a) (bixQ k c)) i * bTQ k (min (bixQ k a) (bixQ k c)) i
  generalize max (bixQ k a) _ = m
  --> m : ℕ
  --> ⊢ ∑ t ∈ range (bszQ k - m), bTQ k m (m + t) * bTQ k (min (bixQ k a) (bixQ k c)) (m + t) = ∑ i ∈ range (bszQ k), bTQ k m i * bTQ k (min (bixQ k a) (bixQ k c)) i
  rw [← sum_Ico_eq_sum_range fun i => bTQ k m i * bTQ k _ i]
  --> ⊢ ∑ k_1 ∈ Ico m (bszQ k), bTQ k m k_1 * bTQ k (min (bixQ k a) (bixQ k c)) k_1 = …
  exact sum_subset (fun i => by simp) fun i a b => by rw [bTQ, bR_zQ k i m (by simp at a b; omega), zero_mul]
theorem rho_sumQ (H : BlkQ.Facts) {V} [AddCommGroup V] [Module ℝ V] (v : ℕ → V) {k i} (hk : k < bnbQ) (hi : i < bszQ k) :
    ∑ a ∈ range (bszQ k), bRQ k i a • (v (boneQ k a) + bsgQ k a • v (btwoQ k a)) = ∑ a ∈ range bNQ, rhoQ ⟨k, i⟩ a • v a := by
    have A := H.1.2
    --> A : ∀ k < bnbQ, ∀ a < bszQ k, boneQ k a < bNQ ∧ btwoQ k a < bNQ ∧ ∀ c < bNQ, (if bixQ k c = a then bwQ k c else 0) = (if boneQ k a = c then 1 else 0) + if btwoQ k a = c then bsgQ k a else 0
    trans ∑ a ∈ range (bszQ k), ∑ c ∈ range bNQ, bRQ k i a • (if bixQ k c = a then bwQ k c else 0) • v c
    --> ⊢ … = ∑ a ∈ range (bszQ k), ∑ c ∈ range bNQ, bRQ k i a • (if bixQ k c = a then bwQ k c else 0) • v c
    · refine sumc fun a ha => ?_
      --> a : ℕ;  ha : a < bszQ k
      --> ⊢ bRQ k i a • (v (boneQ k a) + bsgQ k a • v (btwoQ k a)) = ∑ c ∈ range bNQ, bRQ k i a • (if bixQ k c = a then bwQ k c else 0) • v c
      obtain ⟨a1, a2, w⟩ := A k hk a ha
      --> a1 : boneQ k a < bNQ;  a2 : btwoQ k a < bNQ
      --> w : ∀ c < bNQ, (if bixQ k c = a then bwQ k c else 0) = (if boneQ k a = c then 1 else 0) + if btwoQ k a = c then bsgQ k a else 0
      rw [← smul_sum, sumc fun c hc => by rw [w c hc]]; congr 1
      --> ⊢ v (boneQ k a) + bsgQ k a • v (btwoQ k a) = ∑ i ∈ range bNQ, ((if boneQ k a = i then 1 else 0) + if btwoQ k a = i then bsgQ k a else 0) • v i
      simp [add_smul, sum_add_distrib, a1, a2]
    --> ⊢ ∑ a ∈ range (bszQ k), ∑ c ∈ range bNQ, bRQ k i a • (if bixQ k c = a then bwQ k c else 0) • v c = …
    rw [sum_comm]; refine sumc fun c _ => ?_
    --> c : ℕ;  x✝ : c < bNQ
    --> ⊢ ∑ x ∈ range (bszQ k), bRQ k i x • (if bixQ k c = x then bwQ k c else 0) • v c = rhoQ ⟨k, i⟩ c • v c
    simp only [ite_smul, smul_ite, zero_smul, smul_zero, sum_ite_eq, mem_range, rhoQ, bTQ]
    --> ⊢ (if bixQ k c < bszQ k then bRQ k i (bixQ k c) • bwQ k c • v c else 0) = (bwQ k c * bRQ k i (bixQ k c)) • v c
    split_ifs
    --> h✝ : bixQ k c < bszQ k  ⊢ bRQ k i (bixQ k c) • bwQ k c • v c = (bwQ k c * bRQ k i (bixQ k c)) • v c
    · rw [smul_smul, mul_comm]
    --> h✝ : ¬bixQ k c < bszQ k  ⊢ 0 = (bwQ k c * bRQ k i (bixQ k c)) • v c
    · rw [bR_zQ _ _ _ (by omega)]; /-> ⊢ 0 = (bwQ k c * 0) • v c -/ simp
theorem blkQ (H : BlkQ.Facts) {V} [AddCommGroup V] [Module ℝ V] (B : V →ₗ[ℝ] V →ₗ[ℝ] ℝ) (sy : ∀ a b, B a b = B b a) (v : ℕ → V)
    (e : ∀ a < bNQ, ∀ b < bNQ, B (v a) (v b) = bGQ a b) (c : (Σ _ : ℕ, ℕ) → ℝ) :
    bl (range bNQ) (range bNQ) bGQ (fun a => ∑ i ∈ BIQ, c i * rhoQ i a) (fun a => ∑ i ∈ BIQ, c i * rhoQ i a) ≤ ∑ i ∈ BIQ, c i ^ 2 := by
  obtain ⟨⟨h0, A⟩, C, D, _⟩ := id H
  --> h0 : 0 ≤ betaQ
  --> A : ∀ k < bnbQ, ∀ a < bszQ k, boneQ k a < bNQ ∧ btwoQ k a < bNQ ∧ ∀ c < bNQ, (if bixQ k c = a then bwQ k c else 0) = (if boneQ k a = c then 1 else 0) + if btwoQ k a = c then bsgQ k a else 0
  --> C : ∀ k < bnbQ, ∀ l < k, ∀ a < bszQ k, ∀ c < bszQ l, |bGbQ k a l c| ≤ betaQ
  --> D : ∀ k < bnbQ, psd (bszQ k) fun i j => (if i = j then 1 else 0) - bPQ k (max i j) (min i j)
  --> right✝ : True
  let b (k a) := v (boneQ k a) + bsgQ k a • v (btwoQ k a)
  have g {k a l c} (hk : k < bnbQ) (ha : a < bszQ k) (hl : l < bnbQ) (hc : c < bszQ l) : B (b k a) (b l c) = bGbQ k a l c := by
    obtain ⟨a1, a2, _⟩ := A k hk a ha; obtain ⟨c1, c2, _⟩ := A l hl c hc
    --> a1 : boneQ k a < bNQ;  a2 : btwoQ k a < bNQ
    --> right✝¹ : ∀ c < bNQ, (if bixQ k c = a then bwQ k c else 0) = (if boneQ k a = c then 1 else 0) + if btwoQ k a = c then bsgQ k a else 0
    --> c1 : boneQ l c < bNQ;  c2 : btwoQ l c < bNQ
    --> right✝ : ∀ c_1 < bNQ, (if bixQ l c_1 = c then bwQ l c_1 else 0) = (if boneQ l c = c_1 then 1 else 0) + if btwoQ l c = c_1 then bsgQ l c else 0
    simp [b, e, a1, a2, c1, c2, bGbQ] <;> ring
  have := block_inv B sy b bRQ h0 bR_zQ (fun k hk l hl a ha c hc => g hk ha (hl.trans hk) hc ▸ C k hk l hl a ha c hc) bPQ (fun k hk i hi j hj => by
    --> k : ℕ;  hk : k < bnbQ;  i : ℕ;  hi : i < bszQ k;  j : ℕ;  hj : j ≤ i
    --> ⊢ bPQ k i j = ∑ a ∈ range (j + 1), bRQ k j a * ∑ c ∈ range (i + 1), ((B (b k a)) (b k c) + if a = c then betaQ * ↑(∑ k ∈ range bnbQ, bszQ k) else 0) * bRQ k i c
    rw [bPQ, if_pos ⟨hj, hi⟩]; refine sumc fun a ha => ?_
    --> a : ℕ;  ha : a < j + 1  ⊢ bRQ k j a * bARQ k i a = …
    rw [bARQ, if_pos (by omega)]; congr 1; exact sumc fun c hc => by rw [g hk (by omega) hk (by omega)]; rfl) D fun k i => c ⟨k, i⟩
  --> this : (B (∑ k ∈ range bnbQ, ∑ i ∈ range (bszQ k), c ⟨k, i⟩ • ∑ a ∈ range (bszQ k), bRQ k i a • b k a)) (∑ k ∈ range bnbQ, ∑ i ∈ range (bszQ k), c ⟨k, i⟩ • ∑ a ∈ range (bszQ k), bRQ k i a • b k a) ≤ ∑ k ∈ range bnbQ, ∑ i ∈ range (bszQ k), c ⟨k, i⟩ ^ 2
  have x : ∑ k ∈ range bnbQ, ∑ i ∈ range (bszQ k), c ⟨k, i⟩ • ∑ a ∈ range (bszQ k), bRQ k i a • b k a = ∑ a ∈ range bNQ, (∑ i ∈ BIQ, c i * rhoQ i a) • v a := by
    simp only [sum_smul]; rw [sum_comm (t := BIQ), BIQ, sum_sigma]
    --> ⊢ … = ∑ a ∈ range bnbQ, ∑ s ∈ range (bszQ a), ∑ x ∈ range bNQ, (c ⟨a, s⟩ * rhoQ ⟨a, s⟩ x) • v x
    refine sumc fun k hk => sumc fun i hi => ?_
    --> k : ℕ;  hk : k < bnbQ;  i : ℕ;  hi : i < bszQ k
    --> ⊢ c ⟨k, i⟩ • ∑ a ∈ range (bszQ k), bRQ k i a • b k a = ∑ x ∈ range bNQ, (c ⟨k, i⟩ * rhoQ ⟨k, i⟩ x) • v x
    simp only [mul_smul (c _), ← smul_sum]; congr 1
    --> ⊢ ∑ a ∈ range (bszQ k), bRQ k i a • b k a = ∑ x ∈ range bNQ, rhoQ ⟨k, i⟩ x • v x
    exact rho_sumQ H v hk hi
  rw [x, bf_bl] at this
  --> this : (bl (range bNQ) (range bNQ) (fun i j => (B (v i)) (v j)) (fun a => ∑ i ∈ BIQ, c i * rhoQ i a) fun a => ∑ i ∈ BIQ, c i * rhoQ i a) ≤ …
  refine le_trans (le_of_eq (tr_congr fun a ha b hb => by rw [e a (mem_range.1 ha) b (mem_range.1 hb)])) (this.trans_eq (by rw [BIQ, sum_sigma]))
theorem blk'Q (H : BlkQ.Facts) (sy : ∀ a b, bGQ a b = bGQ b a) (c : (Σ _ : ℕ, ℕ) → ℝ) :
    bl (range bNQ) (range bNQ) bGQ (fun a => ∑ i ∈ BIQ, c i * rhoQ i a) (fun a => ∑ i ∈ BIQ, c i * rhoQ i a) ≤ ∑ i ∈ BIQ, c i ^ 2 := by
  refine blkQ H (V := ℕ → ℝ) (LinearMap.mk₂ ℝ (bl (range bNQ) (range bNQ) bGQ) ?_ ?_ ?_ ?_) ?_ (fun a b => if a = b then 1 else 0) ?_ c
  --> ⊢ ∀ (m₁ m₂ n : ℕ → ℝ), bl (range bNQ) (range bNQ) bGQ (m₁ + m₂) n = bl (range bNQ) (range bNQ) bGQ m₁ n + bl (range bNQ) (range bNQ) bGQ m₂ n
  · intros; /-> m₁✝ m₂✝ n✝ : ℕ → ℝ  ⊢ bl (range bNQ) (range bNQ) bGQ (m₁✝ + m₂✝) n✝ = bl (range bNQ) (range bNQ) bGQ m₁✝ n✝ + bl (range bNQ) (range bNQ) bGQ m₂✝ n✝ -/ simp [bl, add_mul, tr_add']
  --> ⊢ ∀ (c : ℝ) (m n : ℕ → ℝ), bl (range bNQ) (range bNQ) bGQ (c • m) n = c • bl (range bNQ) (range bNQ) bGQ m n
  · intros; /-> c✝ : ℝ;  m✝ n✝ : ℕ → ℝ  ⊢ bl (range bNQ) (range bNQ) bGQ (c✝ • m✝) n✝ = c✝ • bl (range bNQ) (range bNQ) bGQ m✝ n✝ -/ simp [bl, mul_assoc, tr_mul']
  --> ⊢ ∀ (m n₁ n₂ : ℕ → ℝ), bl (range bNQ) (range bNQ) bGQ m (n₁ + n₂) = bl (range bNQ) (range bNQ) bGQ m n₁ + bl (range bNQ) (range bNQ) bGQ m n₂
  · intros; /-> m✝ n₁✝ n₂✝ : ℕ → ℝ  ⊢ bl (range bNQ) (range bNQ) bGQ m✝ (n₁✝ + n₂✝) = bl (range bNQ) (range bNQ) bGQ m✝ n₁✝ + bl (range bNQ) (range bNQ) bGQ m✝ n₂✝ -/ simp [bl, mul_add, tr_add']
  --> ⊢ ∀ (c : ℝ) (m n : ℕ → ℝ), bl (range bNQ) (range bNQ) bGQ m (c • n) = c • bl (range bNQ) (range bNQ) bGQ m n
  · intro c _ _; /-> c : ℝ;  m✝ n✝ : ℕ → ℝ  ⊢ bl (range bNQ) (range bNQ) bGQ m✝ (c • n✝) = c • bl (range bNQ) (range bNQ) bGQ m✝ n✝ -/ simp [bl, mul_left_comm _ c, tr_mul']
  --> ⊢ ∀ (a b : ℕ → ℝ), ((LinearMap.mk₂ ℝ (bl (range bNQ) (range bNQ) bGQ) ⋯ ⋯ ⋯ ⋯) a) b = ((LinearMap.mk₂ ℝ (bl (range bNQ) (range bNQ) bGQ) ⋯ ⋯ ⋯ ⋯) b) a
  · intro a b; simp only [LinearMap.mk₂_apply]; /-> a b : ℕ → ℝ  ⊢ bl (range bNQ) (range bNQ) bGQ a b = bl (range bNQ) (range bNQ) bGQ b a -/ exact bl_symm sy
  --> ⊢ ∀ a < bNQ, ∀ b < bNQ, (((LinearMap.mk₂ ℝ (bl (range bNQ) (range bNQ) bGQ) ⋯ ⋯ ⋯ ⋯) fun b => if a = b then 1 else 0) fun b_1 => if b = b_1 then 1 else 0) = bGQ a b
  intro a ha b hb; /-> a : ℕ;  ha : a < bNQ;  b : ℕ;  hb : b < bNQ -/ simp [tr, ha, hb]

end Y
end
end

-- Module Sys
section
noncomputable section
namespace Y
open QM Finset Numerics
def SS := screened yuk 17 9 nuclei
def Vn (y : Space) := -∑ c ∈ range 4, nuc c 4 * yuk ‖y - ctr (nuc c)‖
theorem nuclei_eq : nuclei = [(nuc 0 4, ctr (nuc 0)), (nuc 1 4, ctr (nuc 1)), (nuc 2 4, ctr (nuc 2)), (nuc 3 4, ctr (nuc 3))] := rfl
theorem SS_pot (x) : SS.potential x = enn + ∑ i, Vn (x i) + ∑ i, ∑ j ∈ Iio i, yuk ‖x i - x j‖ := by
  have e : enn = ∑ a ∈ range 4, ∑ b ∈ range a, nuc b 4 * nuc a 4 * yuk √(DS (nuc b) (nuc a)) := rfl
  rw [add_assoc, ← sum_add_distrib]
  --> ⊢ SS.potential x = enn + ∑ x_1, (Vn (x x_1) + ∑ j < x_1, yuk ‖x x_1 - x j‖)
  simp only [e, SS, screened, nuclei_eq, DS_eq, Real.sqrt_sq (norm_nonneg _)]
  --> ⊢ screenedRepulsion yuk [(nuc 0 4, ctr (nuc 0)), (nuc 1 4, ctr (nuc 1)), (nuc 2 4, ctr (nuc 2)), (nuc 3 4, ctr (nuc 3))] + ∑ i, (∑ j < i, yuk ‖x i - x j‖ - (List.map (fun n => n.1 * yuk ‖x i - n.2‖) [(nuc 0 4, ctr (nuc 0)), (nuc 1 4, ctr (nuc 1)), (nuc 2 4, ctr (nuc 2)), (nuc 3 4, ctr (nuc 3))]).sum) = ∑ x ∈ range 4, ∑ x_1 ∈ range x, nuc x_1 4 * nuc x 4 * yuk ‖ctr (nuc x_1) - ctr (nuc x)‖ + …
  congr 1
  --> ⊢ screenedRepulsion yuk [(nuc 0 4, ctr (nuc 0)), (nuc 1 4, ctr (nuc 1)), (nuc 2 4, ctr (nuc 2)), (nuc 3 4, ctr (nuc 3))] = ∑ x ∈ range 4, ∑ x_1 ∈ range x, nuc x_1 4 * nuc x 4 * yuk ‖ctr (nuc x_1) - ctr (nuc x)‖
  · simp [screenedRepulsion, sum_range_succ]; ring
  --> ⊢ ∑ i, (∑ j < i, yuk ‖x i - x j‖ - (List.map (fun n => n.1 * yuk ‖x i - n.2‖) [(nuc 0 4, ctr (nuc 0)), (nuc 1 4, ctr (nuc 1)), (nuc 2 4, ctr (nuc 2)), (nuc 3 4, ctr (nuc 3))]).sum) = ∑ x_1, (Vn (x x_1) + ∑ j < x_1, yuk ‖x x_1 - x j‖)
  refine sum_congr rfl fun i _ => ?_
  --> i : Fin 17;  x✝ : i ∈ univ  ⊢ ∑ j < i, yuk ‖x i - x j‖ - … = Vn (x i) + ∑ j < i, yuk ‖x i - x j‖
  simp [Vn, sum_range_succ]; /-> ⊢ ∑ j < i, yuk ‖x i - x j‖ - (nuc 0 4 * yuk ‖x i - ctr (nuc 0)‖ + (nuc 1 4 * yuk ‖x i - ctr (nuc 1)‖ + (nuc 2 4 * yuk ‖x i - ctr (nuc 2)‖ + nuc 3 4 * yuk ‖x i - ctr (nuc 3)‖))) = -(nuc 3 4 * yuk ‖x i - ctr (nuc 3)‖) + (-(nuc 2 4 * yuk ‖x i - ctr (nuc 2)‖) + (-(nuc 1 4 * yuk ‖x i - ctr (nuc 1)‖) + -(nuc 0 4 * yuk ‖x i - ctr (nuc 0)‖))) + ∑ j < i, yuk ‖x i - x j‖ -/ ring
theorem yuk_le {r : ℝ} (h : 0 ≤ r) : |yuk r| ≤ 1 / r := by
  rw [yuk, abs_of_nonneg (by positivity)]; gcongr; /-> ⊢ Real.exp (-0.13 * r) ≤ 1 -/ exact Real.exp_le_one_iff.2 (by linarith)
@[fun_prop] theorem yuk_meas : Measurable yuk := by unfold yuk; /-> ⊢ Measurable fun r => Real.exp (-0.13 * r) / r -/ fun_prop
theorem yuk_wt : Weight fun x : Space => yuk ‖x‖ :=
  HermiteGaussian.weight_coulomb.mono (Measurable.aestronglyMeasurable (by fun_prop)) fun _ => yuk_le (norm_nonneg _)
theorem wt_pair {K : Space → ℝ} (h : Weight K) {n} (i j : Fin n) : Weight fun x : Config n => K (x i - x j) := h.comp (by fun_prop)
theorem wt_one {K : Space → ℝ} (h : Weight K) {n} (i : Fin n) : Weight fun x : Config n => K (x i) := h.comp (by fun_prop)
theorem Vn_wt : Weight Vn := (Weight.sum _ fun c _ => (yuk_wt.comp (A := fun y => y - ctr (nuc c)) (by fun_prop)).const_mul _).neg
theorem SS_reg : Regular SS := by
  refine Mild.regular ?_ (fun _ => one_pos) (sector_pauli 9)
  --> ⊢ Mild SS.potential
  rw [funext SS_pot]
  --> ⊢ Mild fun x => enn + ∑ i, Vn (x i) + ∑ i, ∑ j < i, yuk ‖x i - x j‖
  refine ((Mild.const _).add (Mild.sum _ fun i => (Mild.sum _ fun c => Mild.const_mul ?_ _).neg)).add (Mild.sum _ fun i => Mild.sum _ fun j => ?_)
  --> i : Fin 17;  c : ℕ  ⊢ Mild fun x => yuk ‖x i - ctr (nuc c)‖
  · exact Mild.mono (W := fun x => 1 / ‖x i - ctr (nuc c)‖) (by fun_prop) (Measurable.aestronglyMeasurable (by fun_prop)) fun _ => (yuk_le (norm_nonneg _)).trans (le_abs_self _)
  --> i j : Fin 17  ⊢ Mild fun x => yuk ‖x i - x j‖
  · exact Mild.mono (W := fun x => 1 / ‖x i - x j‖) (by fun_prop) (Measurable.aestronglyMeasurable (by fun_prop)) fun _ => (yuk_le (norm_nonneg _)).trans (le_abs_self _)
end Y
end
end

-- Module Fk
section
noncomputable section
namespace Y
open QM Finset
open scoped RealInnerProductSpace
variable {ι : Type}
def an (s : ℕ) : O →ₗ[ℝ] Fock →ₗ[ℝ] Fock where
  toFun f := Fock.destroy s f.f
  map_add' a b := LinearMap.ext fun u => by
    --> ⊢ (Fock.destroy s (a + b).f) u = (Fock.destroy s a.f + Fock.destroy s b.f) u
    simpa using Fock.destroy_sum s u (I := univ) (F := fun i => (![a, b] i).f) (fun _ _ => O.rapid _) (fun _ => 1)
  map_smul' c a := LinearMap.ext fun u => by
    --> ⊢ (Fock.destroy s (c • a).f) u = ((RingHom.id ℝ) c • Fock.destroy s a.f) u
    simpa using Fock.destroy_sum s u (I := range 1) (F := fun _ => a.f) (fun _ _ => O.rapid _) (fun _ => c)
def cr (s : ℕ) : O →ₗ[ℝ] Fock →ₗ[ℝ] Fock where
  toFun f := Fock.create s f.f
  map_add' a b := LinearMap.ext fun u => by
    --> ⊢ (Fock.create s (a + b).f) u = (Fock.create s a.f + Fock.create s b.f) u
    simpa using Fock.create_sum s u (I := univ) (F := fun i => (![a, b] i).f) (fun _ _ => O.rapid _) (fun _ => 1)
  map_smul' c a := LinearMap.ext fun u => by
    --> ⊢ (Fock.create s (c • a).f) u = ((RingHom.id ℝ) c • Fock.create s a.f) u
    simpa using Fock.create_sum s u (I := range 1) (F := fun _ => a.f) (fun _ _ => O.rapid _) (fun _ => c)
section
variable (s t : ℕ) (f g : O) (u v : Fock)
theorem adj : ⟪cr s f u, v⟫ = ⟪u, an s f v⟫ := Fock.inner_create ..
theorem adj' : ⟪u, cr s f v⟫ = ⟪an s f u, v⟫ := (Fock.inner_destroy ..).symm
theorem aa : an s f (an t g u) = -an t g (an s f u) := Fock.destroy_destroy ..
theorem ac : an s f (cr t g u) = (if s = t then ip f g else 0) • u - cr t g (an s f u) := Fock.destroy_create _ _ _ f.rapid g.rapid
theorem icc : ⟪cr s f u, cr t g v⟫ = (if s = t then ip f g else 0) * ⟪u, v⟫ - ⟪an t g u, an s f v⟫ := by
  rw [adj, ac, inner_sub_right, real_inner_smul_right, adj']
theorem nn : 0 ≤ ⟪u, u⟫ := real_inner_self_nonneg
theorem an_le (h : ip f f ≤ 1) : ⟪an s f u, an s f u⟫ ≤ ⟪u, u⟫ := by
  have := nn (cr s f u); rw [icc, if_pos rfl] at this; /-> this : 0 ≤ (ip f) f * ⟪u, u⟫ - ⟪((an s) f) u, ((an s) f) u⟫ -/ nlinarith [nn u]
theorem amgm {c : ℝ} (h : 0 < c) : -(c * ⟪u, u⟫) - ⟪v, v⟫ / (4 * c) ≤ ⟪u, v⟫ := by
  have := nn ((2 * c) • u + v)
  --> this : 0 ≤ ⟪(2 * c) • u + v, (2 * c) • u + v⟫
  simp only [inner_add_left, inner_add_right, real_inner_smul_left, real_inner_smul_right, real_inner_comm u v] at this
  --> this : 0 ≤ 2 * c * (2 * c * ⟪u, u⟫) + 2 * c * ⟪u, v⟫ + (2 * c * ⟪u, v⟫ + ⟪v, v⟫)
  rw [sub_le_comm, le_div_iff₀ (by positivity)]; /-> ⊢ (-(c * ⟪u, u⟫) - ⟪u, v⟫) * (4 * c) ≤ ⟪v, v⟫ -/ linarith
end
theorem in_sum (s t : Finset ι) (x y : ι → ℝ) (u v : ι → Fock) : ⟪∑ i ∈ s, x i • u i, ∑ j ∈ t, y j • v j⟫ = bl s t (fun i j => ⟪u i, v j⟫) x y :=
  bf_bl (innerₗ Fock) s t u v x y
theorem pos_in (s : Finset ι) (u : ι → Fock) : Pos s fun i j => ⟪u i, u j⟫ := pos_bf (innerₗ Fock) nn s u
theorem Pos.gram {s : Finset ι} {A} (h : Pos s A) (u : ι → Fock) : 0 ≤ tr s s A fun i j => ⟪u i, u j⟫ :=
  h.trace (pos_in s u) fun _ _ => real_inner_comm ..
variable (Ψ : Fock)
def ga : BF := ∑ s ∈ range 2, (innerₗ Fock).compl₁₂ ((an s).flip Ψ) ((an s).flip Ψ)
theorem ga_eq (f g : O) : ga Ψ f g = ∑ s ∈ range 2, ⟪an s f Ψ, an s g Ψ⟫ := by simp [ga]
theorem ga_symm (f g : O) : ga Ψ f g = ga Ψ g f := by simp only [ga_eq, real_inner_comm]
def Ga (f g : O) : BF := ∑ s ∈ range 2, ∑ t ∈ range 2, ((an t).flip ∘ₗ (an s).flip Ψ).compr₂ (innerₗ Fock (an t g (an s f Ψ)))
theorem Ga_eq (f g h k : O) : Ga Ψ f g h k = ∑ s ∈ range 2, ∑ t ∈ range 2, ⟪an t g (an s f Ψ), an t k (an s h Ψ)⟫ := by simp [Ga]
theorem Ga_swap (f g h k : O) : Ga Ψ f g h k = Ga Ψ g f k h := by
  rw [Ga_eq, Ga_eq, sum_comm]; /-> ⊢ ∑ y ∈ range 2, ∑ x ∈ range 2, ⟪((an y) g) (((an x) f) Ψ), ((an y) k) (((an x) h) Ψ)⟫ = ∑ s ∈ range 2, ∑ t ∈ range 2, ⟪((an t) f) (((an s) g) Ψ), ((an t) h) (((an s) k) Ψ)⟫ -/ exact sumc fun s _ => sumc fun t _ => by rw [aa s t g, aa s t k, inner_neg_neg]
theorem Ga_symm (f g h k : O) : Ga Ψ f g h k = Ga Ψ h k f g := by simp only [Ga_eq, real_inner_comm]
theorem sum2 {M} [AddCommMonoid M] (f : ℕ → M) : ∑ s ∈ range 2, f s = f 0 + f 1 := by simp [sum_range_succ]
def Ex (p q : O) := ∑ s ∈ range 2, cr s q (an s p Ψ)
theorem Ex_one (p q : O) : ⟪Ex Ψ p q, Ψ⟫ = ga Ψ p q := by simp only [Ex, sum_inner, adj, ga_eq]
theorem Ex_Ex (p q r s : O) : ⟪Ex Ψ p q, Ex Ψ r s⟫ = ip q s * ga Ψ p r + Ga Ψ p s q r := by
  simp only [Ex, sum_inner, inner_sum, icc, ga_eq, Ga_eq, aa _ _ q r, inner_neg_right]
  --> ⊢ ∑ x ∈ range 2, ∑ x_1 ∈ range 2, ((if x_1 = x then (ip q) s else 0) * ⟪((an x_1) p) Ψ, ((an x) r) Ψ⟫ - -⟪((an x) s) (((an x_1) p) Ψ), ((an x) r) (((an x_1) q) Ψ)⟫) = (ip q) s * ∑ s ∈ range 2, ⟪((an s) p) Ψ, ((an s) r) Ψ⟫ + ∑ s_1 ∈ range 2, ∑ t ∈ range 2, ⟪((an t) s) (((an s_1) p) Ψ), ((an t) r) (((an s_1) q) Ψ)⟫
  simp only [sum2, if_true, zero_ne_one, one_ne_zero, if_false]; ring
section
variable {I : Finset ι} {Z : ι → ι → ℝ} (h : Pos I Z) (p q : ι → O)
include h
theorem condD : 0 ≤ tr I I Z fun a b => Ga Ψ (p a) (q a) (p b) (q b) := by
  simp only [Ga_eq, tr_sum']; /-> ⊢ 0 ≤ ∑ x ∈ range 2, ∑ k ∈ range 2, tr I I Z fun i j => ⟪((an k) (q i)) (((an x) (p i)) Ψ), ((an k) (q j)) (((an x) (p j)) Ψ)⟫ -/ exact sum_nonneg fun _ _ => sum_nonneg fun _ _ => h.gram _
theorem condG0 (c : ι → ℝ) : 0 ≤ tr I I Z fun a b => ip (q a) (q b) * ga Ψ (p a) (p b) + Ga Ψ (p a) (q b) (q a) (p b)
    - c b * ga Ψ (p a) (q a) - c a * ga Ψ (p b) (q b) + c a * c b * ⟪Ψ, Ψ⟫ := by
  convert h.gram fun a => Ex Ψ (p a) (q a) - c a • Ψ using 4
  --> x✝¹ x✝ : ι
  --> ⊢ (ip (q x✝¹)) (q x✝) * ((ga Ψ) (p x✝¹)) (p x✝) + ((Ga Ψ (p x✝¹) (q x✝)) (q x✝¹)) (p x✝) - c x✝ * ((ga Ψ) (p x✝¹)) (q x✝¹) - c x✝¹ * ((ga Ψ) (p x✝)) (q x✝) + c x✝¹ * c x✝ * ⟪Ψ, Ψ⟫ = ⟪Ex Ψ (p x✝¹) (q x✝¹) - c x✝¹ • Ψ, Ex Ψ (p x✝) (q x✝) - c x✝ • Ψ⟫
  simp only [inner_sub_left, inner_sub_right, real_inner_smul_left, real_inner_smul_right, Ex_Ex, real_inner_comm (Ex ..) Ψ, Ex_one]; /-> ⊢ … = (ip (q x✝¹)) (q x✝) * ((ga Ψ) (p x✝¹)) (p x✝) + ((Ga Ψ (p x✝¹) (q x✝)) (q x✝¹)) (p x✝) - c x✝¹ * ((ga Ψ) (p x✝)) (q x✝) - (c x✝ * ((ga Ψ) (p x✝¹)) (q x✝¹) - c x✝ * (c x✝¹ * ⟪Ψ, Ψ⟫)) -/ ring
theorem condG1 : 0 ≤ tr I I Z fun a b => 3 * ip (q a) (q b) * ga Ψ (p a) (p b) - Ga Ψ (p a) (q b) (q a) (p b) - 2 * Ga Ψ (p a) (q b) (p b) (q a) := by
  have A := h.gram fun a => cr 0 (q a) (an 0 (p a) Ψ) - cr 1 (q a) (an 1 (p a) Ψ)
  --> A : 0 ≤ tr I I Z fun i j => ⟪((cr 0) (q i)) (((an 0) (p i)) Ψ) - ((cr 1) (q i)) (((an 1) (p i)) Ψ), ((cr 0) (q j)) (((an 0) (p j)) Ψ) - ((cr 1) (q j)) (((an 1) (p j)) Ψ)⟫
  have B := add_nonneg (h.gram fun a => cr 0 (q a) (an 1 (p a) Ψ)) (h.gram fun a => cr 1 (q a) (an 0 (p a) Ψ))
  --> B : 0 ≤ (tr I I Z fun i j => ⟪((cr 0) (q i)) (((an 1) (p i)) Ψ), ((cr 0) (q j)) (((an 1) (p j)) Ψ)⟫) + tr I I Z fun i j => ⟪((cr 1) (q i)) (((an 0) (p i)) Ψ), ((cr 1) (q j)) (((an 0) (p j)) Ψ)⟫
  refine (add_nonneg A (add_nonneg B B)).trans_eq ?_
  simp only [← tr_add']; refine tr_congr fun a _ b _ => ?_
  --> a : ι;  x✝¹ : a ∈ I;  b : ι;  x✝ : b ∈ I  ⊢ (long)
  simp only [inner_sub_left, inner_sub_right, icc, ga_eq, Ga_eq, aa _ _ (p b) (q a), inner_neg_right, sum2, if_true, zero_ne_one, one_ne_zero, if_false]; ring
theorem condQ : 0 ≤ tr I I Z fun a b => (4 * ip (p a) (p b) * ip (q a) (q b) - 2 * ip (p a) (q b) * ip (q a) (p b)) * ⟪Ψ, Ψ⟫
    - 2 * ip (p a) (p b) * ga Ψ (q a) (q b) - 2 * ip (q a) (q b) * ga Ψ (p a) (p b) + ip (p a) (q b) * ga Ψ (q a) (p b) + ip (q a) (p b) * ga Ψ (p a) (q b) + Ga Ψ (p a) (q a) (p b) (q b) := by
  refine (sum_nonneg (s := range 2) fun s _ => sum_nonneg (s := range 2) fun t _ => h.gram fun a => cr s (p a) (cr t (q a) Ψ)).trans_eq ?_
  --> ⊢ (∑ i ∈ range 2, ∑ i_1 ∈ range 2, tr I I Z fun i_2 j => ⟪((cr i) (p i_2)) (((cr i_1) (q i_2)) Ψ), ((cr i) (p j)) (((cr i_1) (q j)) Ψ)⟫) = …
  simp only [← tr_sum']; refine tr_congr fun a _ b _ => ?_
  --> a : ι;  x✝¹ : a ∈ I;  b : ι;  x✝ : b ∈ I
  --> ⊢ Z a b * ∑ k ∈ range 2, ∑ k_1 ∈ range 2, ⟪((cr k) (p a)) (((cr k_1) (q a)) Ψ), ((cr k) (p b)) (((cr k_1) (q b)) Ψ)⟫ = Z a b * (… + ((Ga Ψ (p a) (q a)) (p b)) (q b))
  rw [Ga_symm, ga_symm Ψ (q a), ga_symm Ψ (q a), ga_symm Ψ (p a), ga_symm Ψ (p a)]
  --> ⊢ … = Z a b * (… - 2 * (ip (p a)) (p b) * ((ga Ψ) (q b)) (q a) - 2 * (ip (q a)) (q b) * ((ga Ψ) (p b)) (p a) + (ip (p a)) (q b) * ((ga Ψ) (p b)) (q a) + (ip (q a)) (p b) * ((ga Ψ) (q b)) (p a) + ((Ga Ψ (p b) (q b)) (p a)) (q a))
  simp only [adj, ac, map_sub, map_smul, inner_sub_right, real_inner_smul_right]
  simp only [adj', ga_eq, Ga_eq, sum2, if_true, zero_ne_one, one_ne_zero, if_false]; ring
end

section
variable (I : Finset ι) (s : ι → ℕ) (P : ι → Fock →ₗ[ℝ] Fock) (d : ι → ℝ) (hd : ∀ i ∈ I, 0 < d i)
  (hP : ∀ i ∈ I, ∀ u, ⟪P i u, P i u⟫ ≤ ⟪u, u⟫)
include hd hP
theorem exch (hc : ∀ i t f u, an t f (P i u) = P i (an t f u)) {L K} (hK : Pos (range L) K) (sy : ∀ i j, K i j = K j i) (τ : ℕ → ι → ℝ) (z : ℕ → O) :
    tr (range L) (range L) K (fun l m => ⟪∑ i ∈ I, τ l i • cr (s i) (z l) (P i Ψ), ∑ i ∈ I, τ m i • cr (s i) (z m) (P i Ψ)⟫) ≤
    tr (range L) (range L) K fun l m => ip (z l) (z m) * (∑ i ∈ I, ∑ j ∈ I, (if s i = s j then 1 else 0) * ⟪τ l i • P i Ψ, τ m j • P j Ψ⟫) +
      (∑ i ∈ I, d i) * ∑ i ∈ I, τ l i * τ m i / d i * ⟪an (s i) (z l) Ψ, an (s i) (z m) Ψ⟫ := by
  let θ : (ι → O) →ₗ[ℝ] Fock := ∑ i ∈ I, (cr (s i)).flip (P i Ψ) ∘ₗ .proj i
  let A (i) : (ι → O) →ₗ[ℝ] Fock := (an (s i)).flip Ψ ∘ₗ .proj i
  let B : (ι → O) →ₗ[ℝ] (ι → O) →ₗ[ℝ] ℝ := ∑ i ∈ I, ∑ j ∈ I, ((if s i = s j then 1 else 0) * ⟪P i Ψ, P j Ψ⟫) • ip.compl₁₂ (.proj i) (.proj j) +
    ∑ i ∈ I, ((∑ i ∈ I, d i) / d i) • (innerₗ Fock).compl₁₂ (A i) (A i) - (innerₗ Fock).compl₁₂ θ θ
  have e (t u) : B t u = ∑ i ∈ I, ∑ j ∈ I, ((if s i = s j then 1 else 0) * ⟪P i Ψ, P j Ψ⟫) * ip (t i) (u j) +
      ∑ i ∈ I, ((∑ i ∈ I, d i) / d i) * ⟪an (s i) (t i) Ψ, an (s i) (u i) Ψ⟫ - ⟪∑ i ∈ I, cr (s i) (t i) (P i Ψ), ∑ i ∈ I, cr (s i) (u i) (P i Ψ)⟫ := by
    simp only [B, A, θ, LinearMap.sub_apply, LinearMap.add_apply, LinearMap.sum_apply, LinearMap.smul_apply, LinearMap.compl₁₂_apply]; rfl
  have p (t) : 0 ≤ B t t := by
    let n (i) := ⟪an (s i) (t i) Ψ, an (s i) (t i) Ψ⟫
    rw [e, sub_nonneg, sum_inner]; simp only [inner_sum]
    --> ⊢ ∑ x ∈ I, ∑ i ∈ I, ⟪((cr (s x)) (t x)) ((P x) Ψ), ((cr (s i)) (t i)) ((P i) Ψ)⟫ ≤ ∑ i ∈ I, ∑ j ∈ I, (if s i = s j then 1 else 0) * ⟪(P i) Ψ, (P j) Ψ⟫ * (ip (t i)) (t j) + ∑ i ∈ I, (∑ i ∈ I, d i) / d i * ⟪((an (s i)) (t i)) Ψ, ((an (s i)) (t i)) Ψ⟫
    refine (sum_le_sum fun i hi => sum_le_sum (g := fun j => ((if s i = s j then 1 else 0) * ⟪P i Ψ, P j Ψ⟫) * ip (t i) (t j) + (d j / d i * n i + d i / d j * n j) / 2) fun j hj => ?_).trans_eq ?_
    --> i : ι;  hi : i ∈ I;  j : ι;  hj : j ∈ I
    --> ⊢ ⟪((cr (s i)) (t i)) ((P i) Ψ), ((cr (s j)) (t j)) ((P j) Ψ)⟫ ≤ … + (d j / d i * n i + d i / d j * n j) / 2
    · have a := hd i hi; have b := hd j hj
      --> a : 0 < d i;  b : 0 < d j
      have := amgm (P i (an (s j) (t j) Ψ)) (P j (an (s i) (t i) Ψ)) (c := d i / d j / 2) (by positivity)
      --> this : -(d i / d j / 2 * ⟪(P i) (((an (s j)) (t j)) Ψ), (P i) (((an (s j)) (t j)) Ψ)⟫) - ⟪(P j) (((an (s i)) (t i)) Ψ), (P j) (((an (s i)) (t i)) Ψ)⟫ / (4 * (d i / d j / 2)) ≤ ⟪(P i) (((an (s j)) (t j)) Ψ), (P j) (((an (s i)) (t i)) Ψ)⟫
      grw [hP i hi, hP j hj] at this
      --> this : -(d i / d j / 2 * ⟪((an (s j)) (t j)) Ψ, ((an (s j)) (t j)) Ψ⟫) - ⟪((an (s i)) (t i)) Ψ, ((an (s i)) (t i)) Ψ⟫ / (4 * (d i / d j / 2)) ≤ …
      rw [icc, hc, hc, show (if s i = s j then ip (t i) (t j) else 0) = (if s i = s j then 1 else 0) * ip (t i) (t j) by simp]
      --> ⊢ (if s i = s j then 1 else 0) * (ip (t i)) (t j) * ⟪(P i) Ψ, (P j) Ψ⟫ - ⟪(P i) (((an (s j)) (t j)) Ψ), (P j) (((an (s i)) (t i)) Ψ)⟫ ≤ …
      have q : n i / (4 * (d i / d j / 2)) = d j / d i * n i / 2 := by field_simp; /-> ⊢ n i * 2 ^ 2 = n i * 4 -/ ring
      simp only [n] at q ⊢; /-> q : ⟪((an (s i)) (t i)) Ψ, ((an (s i)) (t i)) Ψ⟫ / (4 * (d i / d j / 2)) = d j / d i * ⟪((an (s i)) (t i)) Ψ, ((an (s i)) (t i)) Ψ⟫ / 2  ⊢ … ≤ … + (d j / d i * ⟪((an (s i)) (t i)) Ψ, ((an (s i)) (t i)) Ψ⟫ + d i / d j * ⟪((an (s j)) (t j)) Ψ, ((an (s j)) (t j)) Ψ⟫) / 2 -/ linarith
    --> ⊢ ∑ i ∈ I, ∑ i_1 ∈ I, ((if s i = s i_1 then 1 else 0) * ⟪(P i) Ψ, (P i_1) Ψ⟫ * (ip (t i)) (t i_1) + (d i_1 / d i * n i + d i / d i_1 * n i_1) / 2) = …
    simp only [sum_add_distrib, ← sum_div]; congr 1
    --> ⊢ (∑ x ∈ I, ∑ x_1 ∈ I, d x_1 / d x * n x + ∑ x ∈ I, ∑ x_1 ∈ I, d x / d x_1 * n x_1) / 2 = …
    rw [sum_comm (f := fun i j => d i / d j * n j), add_self_div_two]; /-> ⊢ ∑ x ∈ I, ∑ x_1 ∈ I, d x_1 / d x * n x = ∑ i ∈ I, (∑ i ∈ I, d i) / d i * ⟪((an (s i)) (t i)) Ψ, ((an (s i)) (t i)) Ψ⟫ -/ simp only [sum_div, sum_mul, n]
  rw [← sub_nonneg, ← tr_sub', tr_comm]
  --> ⊢ 0 ≤ tr (range L) (range L) (fun i j => (ip (z i)) (z j) * ∑ i_1 ∈ I, ∑ j_1 ∈ I, (if s i_1 = s j_1 then 1 else 0) * ⟪τ i i_1 • (P i_1) Ψ, τ j j_1 • (P j_1) Ψ⟫ + (∑ i ∈ I, d i) * ∑ i_1 ∈ I, τ i i_1 * τ j i_1 / d i_1 * ⟪((an (s i_1)) (z i)) Ψ, ((an (s i_1)) (z j)) Ψ⟫ - ⟪∑ i_1 ∈ I, τ i i_1 • ((cr (s i_1)) (z i)) ((P i_1) Ψ), ∑ i ∈ I, τ j i • ((cr (s i)) (z j)) ((P i) Ψ)⟫) K
  refine ((pos_bf B p _ fun l i => τ l i • z l).trace hK sy).trans_eq (tr_congr fun l _ m _ => ?_)
  --> l : ℕ;  x✝¹ : l ∈ range L;  m : ℕ;  x✝ : m ∈ range L
  --> ⊢ ((B fun i => τ l i • z l) fun i => τ m i • z m) * K l m = ((ip (z l)) (z m) * ∑ i ∈ I, ∑ j ∈ I, (if s i = s j then 1 else 0) * ⟪τ l i • (P i) Ψ, τ m j • (P j) Ψ⟫ + (∑ i ∈ I, d i) * ∑ i ∈ I, τ l i * τ m i / d i * ⟪((an (s i)) (z l)) Ψ, ((an (s i)) (z m)) Ψ⟫ - ⟪∑ i ∈ I, τ l i • ((cr (s i)) (z l)) ((P i) Ψ), ∑ i ∈ I, τ m i • ((cr (s i)) (z m)) ((P i) Ψ)⟫) * K l m
  simp only [e, map_smul, LinearMap.smul_apply, mul_sum, real_inner_smul_left, real_inner_smul_right, smul_eq_mul]
  congr 3
  --> ⊢ ∑ x ∈ I, ∑ x_1 ∈ I, (if s x = s x_1 then 1 else 0) * ⟪(P x) Ψ, (P x_1) Ψ⟫ * (τ m x_1 * (τ l x * (ip (z l)) (z m))) = ∑ x ∈ I, ∑ i ∈ I, (ip (z l)) (z m) * ((if s x = s i then 1 else 0) * (τ m i * (τ l x * ⟪(P x) Ψ, (P i) Ψ⟫)))
  · exact sum_congr rfl fun _ _ => sum_congr rfl fun _ _ => by ring
  --> ⊢ ∑ x ∈ I, (∑ i ∈ I, d i) / d x * (τ m x * (τ l x * ⟪((an (s x)) (z l)) Ψ, ((an (s x)) (z m)) Ψ⟫)) = ∑ i ∈ I, (∑ i ∈ I, d i) * (τ l i * τ m i / d i * …)
  · exact sum_congr rfl fun _ _ => by ring
theorem hole (L) (τ : ℕ → ι → ℝ) (z : ℕ → ℝ) (v : ℕ → Fock) (h : ι → Fock) {c : ℝ} (hc : 0 < c) :
    -(c * ∑ i ∈ I, d i * ⟪h i, h i⟫) - tr (range L) (range L) (fun l m => (∑ i ∈ I, τ l i * τ m i / d i) * (z l * z m / (4 * c))) (fun l m => ⟪v l, v m⟫) ≤
    ∑ l ∈ range L, z l * ⟪∑ i ∈ I, τ l i • P i (h i), v l⟫ := by
  simp only [sum_mul, tr_sum, mul_sum, sum_inner]
  --> ⊢ (-∑ i ∈ I, c * (d i * ⟪h i, h i⟫) - ∑ k ∈ I, tr (range L) (range L) (fun i j => τ i k * τ j k / d k * (z i * z j / (4 * c))) fun l m => ⟪v l, v m⟫) ≤ ∑ x ∈ range L, ∑ i ∈ I, z x * ⟪τ x i • (P i) (h i), v x⟫
  rw [sum_comm, ← sum_neg_distrib, ← sum_sub_distrib]
  --> ⊢ ∑ x ∈ I, (-(c * (d x * ⟪h x, h x⟫)) - tr (range L) (range L) (fun i j => τ i x * τ j x / d x * (z i * z j / (4 * c))) fun l m => ⟪v l, v m⟫) ≤ ∑ y ∈ I, ∑ x ∈ range L, z x * ⟪τ x y • (P y) (h y), v x⟫
  refine sum_le_sum fun i hi => ?_
  --> i : ι;  hi : i ∈ I
  --> ⊢ (-(c * (d i * ⟪h i, h i⟫)) - tr (range L) (range L) (fun i_1 j => τ i_1 i * τ j i / d i * (z i_1 * z j / (4 * c))) fun l m => ⟪v l, v m⟫) ≤ ∑ x ∈ range L, z x * ⟪τ x i • (P i) (h i), v x⟫
  have a := hd i hi
  --> a : 0 < d i
  have := amgm (P i (h i)) (∑ l ∈ range L, (z l * τ l i) • v l) (mul_pos hc a)
  --> this : -(c * d i * ⟪(P i) (h i), (P i) (h i)⟫) - ⟪∑ l ∈ range L, (z l * τ l i) • v l, ∑ l ∈ range L, (z l * τ l i) • v l⟫ / (4 * (c * d i)) ≤ ⟪(P i) (h i), ∑ l ∈ range L, (z l * τ l i) • v l⟫
  grw [hP i hi] at this
  --> this : -(c * d i * ⟪h i, h i⟫) - … ≤ …
  rw [in_sum, bl, tr_comm, ← tr_div] at this
  --> this : (-(c * d i * ⟪h i, h i⟫) - tr (range L) (range L) (fun i_1 j => z i_1 * τ i_1 i * (z j * τ j i) / (4 * (c * d i))) fun i j => ⟪v i, v j⟫) ≤ …
  simp only [inner_sum, real_inner_smul_left, real_inner_smul_right, mul_assoc] at this ⊢
  --> this : (-(c * (d i * ⟪h i, h i⟫)) - tr (range L) (range L) (fun i_1 j => z i_1 * (τ i_1 i * (z j * τ j i)) / (4 * (c * d i))) fun i j => ⟪v i, v j⟫) ≤ ∑ x ∈ range L, z x * (τ x i * ⟪(P i) (h i), v x⟫)
  --> ⊢ … ≤ ∑ x ∈ range L, z x * (τ x i * ⟪(P i) (h i), v x⟫)
  refine le_trans (le_of_eq ?_) this
  --> ⊢ … = -(c * (d i * ⟪h i, h i⟫)) - tr (range L) (range L) (fun i_1 j => z i_1 * (τ i_1 i * (z j * τ j i)) / (4 * (c * d i))) fun i j => ⟪v i, v j⟫
  congr 1; /-> ⊢ (tr (range L) (range L) … fun l m => ⟪v l, v m⟫) = … -/ exact tr_congr fun _ _ _ _ => by ring
end

section
variable (χ : ℕ → O) (τ : ℕ → ℕ → ℕ → ℝ) (d : ℕ → ℕ → ℕ → ℝ)
def TT (k l i j : ℕ) := if k = 0 then (τ l i j - τ l j i) / 2 else τ l i j
def TH (l m : ℕ) := ∑ k ∈ range 2, ∑ i ∈ R2 9, TT τ k l i.1 i.2 * TT τ k m i.1 i.2 / d k i.1 i.2
def DD := ∑ k ∈ range 2, ∑ i ∈ R2 9, d k i.1 i.2
def Op (s t l : ℕ) (u : Fock) := ∑ i ∈ R2 9, τ l i.1 i.2 • an t (χ i.2) (an s (χ i.1) u)
theorem Op_eq {s k} (hs : s < 2) (l u) : ∑ i ∈ R2 9, TT τ k l i.1 i.2 • an ((s + k) % 2) (χ i.2) (an s (χ i.1) u) = Op χ τ s ((s + k) % 2) l u := by
  by_cases h : k = 0
  swap; simp only [TT, h, if_false]; /-> h : ¬k = 0  ⊢ ∑ x ∈ R2 9, τ l x.1 x.2 • ((an ((s + k) % 2)) (χ x.2)) (((an s) (χ x.1)) u) = Op χ τ s ((s + k) % 2) l u -/ rfl
  --> h : k = 0
  have e : ∑ i ∈ R2 9, τ l i.2 i.1 • an s (χ i.2) (an s (χ i.1) u) = -Op χ τ s s l u := by
    rw [← sum_R2_swap, Op, ← sum_neg_distrib]; /-> ⊢ ∑ a ∈ R2 9, τ l (a.2, a.1).2 (a.2, a.1).1 • ((an s) (χ (a.2, a.1).2)) (((an s) (χ (a.2, a.1).1)) u) = ∑ x ∈ R2 9, -(τ l x.1 x.2 • ((an s) (χ x.2)) (((an s) (χ x.1)) u)) -/ exact sum_congr rfl fun _ _ => by rw [aa, smul_neg]
  simp only [TT, h, if_true, add_zero, Nat.mod_eq_of_lt hs, div_eq_inv_mul, mul_smul, ← smul_sum, sub_smul, sum_sub_distrib, e]
  --> ⊢ 2⁻¹ • (∑ x ∈ R2 9, τ l x.1 x.2 • ((an s) (χ x.2)) (((an s) (χ x.1)) u) - -Op χ τ s s l u) = Op χ τ s s l u
  rw [← Op]; /-> ⊢ 2⁻¹ • (Op χ τ s s l u - -Op χ τ s s l u) = Op χ τ s s l u -/ module
theorem Op_Ga (l) (f g : O) : ∑ i ∈ R2 9, τ l i.1 i.2 * Ga Ψ (χ i.1) (χ i.2) f g = ∑ s ∈ range 2, ∑ t ∈ range 2, ⟪Op χ τ s t l Ψ, an t g (an s f Ψ)⟫ := by
  simp only [Ga_eq, Op, sum_inner, real_inner_smul_left, mul_sum]; /-> ⊢ ∑ x ∈ R2 9, ∑ x_1 ∈ range 2, ∑ i ∈ range 2, τ l x.1 x.2 * ⟪((an i) (χ x.2)) (((an x_1) (χ x.1)) Ψ), ((an i) g) (((an x_1) f) Ψ)⟫ = ∑ x ∈ range 2, ∑ t ∈ range 2, ∑ x_1 ∈ R2 9, τ l x_1.1 x_1.2 * ⟪((an t) (χ x_1.2)) (((an x) (χ x_1.1)) Ψ), ((an t) g) (((an x) f) Ψ)⟫ -/ exact sum_comm_cycle.symm
variable (hd : ∀ k < 2, ∀ i < 9, ∀ j < 9, 0 < d k i j) (hχ : ∀ i < 9, ip (χ i) (χ i) ≤ 1)
include hd hχ
theorem ext_aux (s) : (∀ i ∈ range 2 ×ˢ R2 9, 0 < d i.1 i.2.1 i.2.2) ∧ ∀ i ∈ range 2 ×ˢ R2 9, ∀ u,
    ⟪(an ((s + i.1) % 2) (χ i.2.2) ∘ₗ an s (χ i.2.1)) u, (an ((s + i.1) % 2) (χ i.2.2) ∘ₗ an s (χ i.2.1)) u⟫ ≤ ⟪u, u⟫ := by
  simp only [mem_product, mem_R2, mem_range]
  --> ⊢ (∀ (i : ℕ × ℕ × ℕ), i.1 < 2 ∧ i.2.1 < 9 ∧ i.2.2 < 9 → 0 < d i.1 i.2.1 i.2.2) ∧ ∀ (i : ℕ × ℕ × ℕ), i.1 < 2 ∧ i.2.1 < 9 ∧ i.2.2 < 9 → …
  exact ⟨fun i h => hd _ h.1 _ h.2.1 _ h.2.2, fun i h u => (an_le _ _ _ (hχ _ h.2.2)).trans (an_le _ _ _ (hχ _ h.2.1))⟩
theorem ext_main {L K} (hK : Pos (range L) K) (sy : ∀ i j, K i j = K j i) {M : ℕ → ℕ → ℝ}
    (hM : ∀ y c : ℕ → ℝ, 0 ≤ bl (range L) (range L) M y y + ∑ l ∈ range L, c l * y l + 1 / 4 * bl (range L) (range L) K c c) (r z : ℕ → O) :
    0 ≤ tr (range L) (range L) M (fun l m => ga Ψ (r l) (r m)) + ∑ l ∈ range L, ∑ i ∈ R2 9, τ l i.1 i.2 * Ga Ψ (χ i.1) (χ i.2) (r l) (z l) +
    1 / 4 * tr (range L) (range L) K fun l m => ip (z l) (z m) * tr (R2 9) (R2 9) (fun i j => τ l i.1 i.2 * τ m j.1 j.2) (fun i j => Ga Ψ (χ i.1) (χ i.2) (χ j.1) (χ j.2)) +
      DD d * TH τ d l m * ga Ψ (z l) (z m) := by
  have vec (y c : ℕ → Fock) : 0 ≤ tr (range L) (range L) M (fun l m => ⟪y l, y m⟫) + ∑ l ∈ range L, ⟪c l, y l⟫ + 1 / 4 * tr (range L) (range L) K (fun l m => ⟪c l, c m⟫) := by
    have R := Rep.tr (fun u : ℕ ⊕ ℕ → ℝ => u) (fun a b => ⟪Sum.elim y c a, Sum.elim y c b⟫) (range L) (range L)
    --> R : ∀ (A : ℕ → ℕ → ℝ) (a b : ℕ → ℕ ⊕ ℕ), Rep (fun u => u) (fun a b => ⟪Sum.elim y c a, Sum.elim y c b⟫) (fun u => bl (range L) (range L) A (fun i => u (a i)) fun j => u (b j)) (tr (range L) (range L) A fun i j => ⟪Sum.elim y c (a i), Sum.elim y c (b j)⟫)
    obtain ⟨s, A, a, b⟩ := (((R M .inl .inl).add (.sum (range L) fun l => .base (.inr l) (.inl l))).add ((R K .inr .inr).mul (1 / 4))).out
    --> s : Finset (ℕ ⊕ ℕ);  A : ℕ ⊕ ℕ → ℕ ⊕ ℕ → ℝ
    --> a : ∀ (u : ℕ ⊕ ℕ → ℝ), ((bl (range L) (range L) M (fun i => u (Sum.inl i)) fun j => u (Sum.inl j)) + ∑ i ∈ range L, u (Sum.inr i) * u (Sum.inl i) + 1 / 4 * bl (range L) (range L) K (fun i => u (Sum.inr i)) fun j => u (Sum.inr j)) = bl s s A u u
    --> b : ((tr (range L) (range L) M fun i j => ⟪Sum.elim y c (Sum.inl i), Sum.elim y c (Sum.inl j)⟫) + ∑ i ∈ range L, ⟪Sum.elim y c (Sum.inr i), Sum.elim y c (Sum.inl i)⟫ + 1 / 4 * tr (range L) (range L) K fun i j => ⟪Sum.elim y c (Sum.inr i), Sum.elim y c (Sum.inr j)⟫) = tr s s A fun a b => ⟪Sum.elim y c a, Sum.elim y c b⟫
    exact (Pos.gram (fun u => (hM _ _).trans_eq (a u)) _).trans_eq b.symm
  have one (s) (hs : s < 2) : 0 ≤ tr (range L) (range L) M (fun l m => ⟪an s (r l) Ψ, an s (r m) Ψ⟫) + ∑ l ∈ range L, ∑ k ∈ range 2, ⟪Op χ τ s ((s + k) % 2) l Ψ, an ((s + k) % 2) (z l) (an s (r l) Ψ)⟫ +
      1 / 4 * tr (range L) (range L) K fun l m => ip (z l) (z m) * (∑ k ∈ range 2, ⟪Op χ τ s ((s + k) % 2) l Ψ, Op χ τ s ((s + k) % 2) m Ψ⟫) +
      DD d * ∑ k ∈ range 2, (∑ i ∈ R2 9, TT τ k l i.1 i.2 * TT τ k m i.1 i.2 / d k i.1 i.2) * ⟪an ((s + k) % 2) (z l) Ψ, an ((s + k) % 2) (z m) Ψ⟫ := by
    obtain ⟨a, b⟩ := ext_aux χ d hd hχ s
    --> a : ∀ i ∈ range 2 ×ˢ R2 9, 0 < d i.1 i.2.1 i.2.2
    --> b : ∀ i ∈ range 2 ×ˢ R2 9, ∀ (u : Fock), ⟪((an ((s + i.1) % 2)) (χ i.2.2) ∘ₗ (an s) (χ i.2.1)) u, ((an ((s + i.1) % 2)) (χ i.2.2) ∘ₗ (an s) (χ i.2.1)) u⟫ ≤ ⟪u, u⟫
    have e := exch Ψ _ (fun i => (s + i.1) % 2) _ _ a b (fun i t f u => by simp only [LinearMap.comp_apply]; rw [aa t, aa t, map_neg, neg_neg]) hK sy (fun l i => TT τ i.1 l i.2.1 i.2.2) z
    refine ((vec (fun l => an s (r l) Ψ) _).trans (add_le_add le_rfl (mul_le_mul_of_nonneg_left e (by norm_num)))).trans_eq ?_
    simp only [sum_product, LinearMap.comp_apply]
    congr 2
    --> ⊢ ∑ x ∈ range L, ⟪∑ x_1 ∈ range 2, ∑ x_2 ∈ R2 9, TT τ x_1 x x_2.1 x_2.2 • ((cr ((s + x_1) % 2)) (z x)) (((an ((s + x_1) % 2)) (χ x_2.2)) (((an s) (χ x_2.1)) Ψ)), ((an s) (r x)) Ψ⟫ = …
    · simp only [← Op_eq χ τ hs, sum_inner, real_inner_smul_left, adj]
    refine tr_congr fun l _ m _ => ?_
    --> l : ℕ;  x✝¹ : l ∈ range L;  m : ℕ;  x✝ : m ∈ range L  ⊢ (long)
    congr 3
    swap; /-> ⊢ ∑ x ∈ range 2, ∑ x_1 ∈ R2 9, TT τ x l x_1.1 x_1.2 * TT τ x m x_1.1 x_1.2 / d x x_1.1 x_1.2 * ⟪((an ((s + x) % 2)) (z l)) Ψ, ((an ((s + x) % 2)) (z m)) Ψ⟫ = … -/ simp only [sum_mul]
    --> ⊢ ∑ x ∈ range 2, ∑ x_1 ∈ R2 9, ∑ x_2 ∈ range 2, ∑ x_3 ∈ R2 9, (if (s + x) % 2 = (s + x_2) % 2 then 1 else 0) * ⟪TT τ x l x_1.1 x_1.2 • ((an ((s + x) % 2)) (χ x_1.2)) (((an s) (χ x_1.1)) Ψ), TT τ x_2 m x_3.1 x_3.2 • ((an ((s + x_2) % 2)) (χ x_3.2)) (((an s) (χ x_3.1)) Ψ)⟫ = …
    refine sumc fun k hk => ?_
    --> k : ℕ;  hk : k < 2
    --> ⊢ ∑ x ∈ R2 9, ∑ x_1 ∈ range 2, ∑ x_2 ∈ R2 9, (if (s + k) % 2 = (s + x_1) % 2 then 1 else 0) * ⟪TT τ k l x.1 x.2 • ((an ((s + k) % 2)) (χ x.2)) (((an s) (χ x.1)) Ψ), TT τ x_1 m x_2.1 x_2.2 • ((an ((s + x_1) % 2)) (χ x_2.2)) (((an s) (χ x_2.1)) Ψ)⟫ = …
    simp only [← Op_eq χ τ hs]; rw [sum_inner]; refine sum_congr rfl fun i _ => ?_
    --> i : ℕ × ℕ;  x✝ : i ∈ R2 9
    --> ⊢ ∑ x ∈ range 2, ∑ x_1 ∈ R2 9, (if (s + k) % 2 = (s + x) % 2 then 1 else 0) * ⟪TT τ k l i.1 i.2 • ((an ((s + k) % 2)) (χ i.2)) (((an s) (χ i.1)) Ψ), TT τ x m x_1.1 x_1.2 • ((an ((s + x) % 2)) (χ x_1.2)) (((an s) (χ x_1.1)) Ψ)⟫ = ⟪TT τ k l i.1 i.2 • ((an ((s + k) % 2)) (χ i.2)) (((an s) (χ i.1)) Ψ), ∑ i ∈ R2 9, TT τ k m i.1 i.2 • ((an ((s + k) % 2)) (χ i.2)) (((an s) (χ i.1)) Ψ)⟫
    rw [sum_eq_single_of_mem k (mem_range.2 hk) fun j hj n => by rw [mem_range] at hj; /-> j : ℕ;  hj : j < 2;  n : j ≠ k  ⊢ ∑ x ∈ R2 9, (if (s + k) % 2 = (s + j) % 2 then 1 else 0) * ⟪…, TT τ j m x.1 x.2 • ((an ((s + j) % 2)) (χ x.2)) (((an s) (χ x.1)) Ψ)⟫ = 0 -/ exact sum_eq_zero fun _ _ => by rw [if_neg (by omega), zero_mul]]
    --> ⊢ ∑ x ∈ R2 9, (if (s + k) % 2 = (s + k) % 2 then 1 else 0) * ⟪…, TT τ k m x.1 x.2 • ((an ((s + k) % 2)) (χ x.2)) (((an s) (χ x.1)) Ψ)⟫ = …
    simp only [if_true, one_mul, inner_sum]
  refine (sum_nonneg fun s hs => one s (mem_range.1 hs)).trans_eq ?_
  rw [sum_add_distrib, sum_add_distrib, ← mul_sum, ← tr_sum', ← tr_sum', sum_comm]
  refine congrArg₂ _ (congrArg₂ _ ?_ ?_) (congrArg _ ?_)
  --> ⊢ (tr (range L) (range L) M fun i j => ∑ k ∈ range 2, ⟪((an k) (r i)) Ψ, ((an k) (r j)) Ψ⟫) = tr (range L) (range L) M fun l m => ((ga Ψ) (r l)) (r m)
  · simp only [ga_eq]
  --> ⊢ ∑ y ∈ range L, ∑ x ∈ range 2, ∑ k ∈ range 2, ⟪Op χ τ x ((x + k) % 2) y Ψ, ((an ((x + k) % 2)) (z y)) (((an x) (r y)) Ψ)⟫ = …
  · refine sumc fun l _ => ?_
    --> l : ℕ;  x✝ : l < L
    --> ⊢ ∑ x ∈ range 2, ∑ k ∈ range 2, ⟪Op χ τ x ((x + k) % 2) l Ψ, ((an ((x + k) % 2)) (z l)) (((an x) (r l)) Ψ)⟫ = …
    simp only [Op_Ga, sum2, Nat.reduceAdd, Nat.reduceMod]; ring
  --> ⊢ (tr (range L) (range L) K fun i j => ∑ k ∈ range 2, ((ip (z i)) (z j) * ∑ k_1 ∈ range 2, ⟪Op χ τ k ((k + k_1) % 2) i Ψ, Op χ τ k ((k + k_1) % 2) j Ψ⟫ + DD d * ∑ k_1 ∈ range 2, (∑ i_1 ∈ R2 9, TT τ k_1 i i_1.1 i_1.2 * TT τ k_1 j i_1.1 i_1.2 / d k_1 i_1.1 i_1.2) * ⟪((an ((k + k_1) % 2)) (z i)) Ψ, ((an ((k + k_1) % 2)) (z j)) Ψ⟫)) = …
  refine tr_congr fun l _ m _ => ?_
  --> l : ℕ;  x✝¹ : l ∈ range L;  m : ℕ;  x✝ : m ∈ range L
  --> ⊢ K l m * ∑ k ∈ range 2, ((ip (z l)) (z m) * ∑ k_1 ∈ range 2, ⟪Op χ τ k ((k + k_1) % 2) l Ψ, Op χ τ k ((k + k_1) % 2) m Ψ⟫ + DD d * ∑ k_1 ∈ range 2, (∑ i ∈ R2 9, TT τ k_1 l i.1 i.2 * TT τ k_1 m i.1 i.2 / d k_1 i.1 i.2) * ⟪((an ((k + k_1) % 2)) (z l)) Ψ, ((an ((k + k_1) % 2)) (z m)) Ψ⟫) = K l m * (… + …)
  have : tr (R2 9) (R2 9) (fun i j => τ l i.1 i.2 * τ m j.1 j.2) (fun i j => Ga Ψ (χ i.1) (χ i.2) (χ j.1) (χ j.2)) = ∑ s ∈ range 2, ∑ t ∈ range 2, ⟪Op χ τ s t l Ψ, Op χ τ s t m Ψ⟫ := by
    rw [tr_comm]; /-> ⊢ (tr (R2 9) (R2 9) (fun i j => …) fun i j => τ l i.1 i.2 * τ m j.1 j.2) = … -/ simp only [Ga_eq, tr_sum, Op, in_sum]
  simp only [this, TH, ga_eq, sum2, Nat.reduceAdd, Nat.reduceMod]; ring
theorem ext_hole (L) (z : ℕ → ℝ) (r : ℕ → O) (f : O) {c : ℝ} (hc : 0 < c) :
    ∑ l ∈ range L, z l * ∑ i ∈ R2 9, (2 * τ l i.1 i.2 - τ l i.2 i.1) * ip (χ i.2) f * ga Ψ (r l) (χ i.1) - c * DD d * (2 * ip f f * ⟪Ψ, Ψ⟫ - ga Ψ f f)
    - tr (range L) (range L) (fun l m => TH τ d l m * (z l * z m / (4 * c))) (fun l m => ga Ψ (r l) (r m)) ≤
    ∑ l ∈ range L, z l * ∑ i ∈ R2 9, τ l i.1 i.2 * Ga Ψ (χ i.1) (χ i.2) (r l) f := by
  have one (s) (hs : s < 2) : -(c * ∑ k ∈ range 2, (∑ i ∈ R2 9, d k i.1 i.2) * ⟪cr ((s + k) % 2) f Ψ, cr ((s + k) % 2) f Ψ⟫) - tr (range L) (range L) (fun l m => TH τ d l m * (z l * z m / (4 * c))) (fun l m => ⟪an s (r l) Ψ, an s (r m) Ψ⟫) ≤
      ∑ l ∈ range L, z l * ⟪∑ k ∈ range 2, Op χ τ s ((s + k) % 2) l (cr ((s + k) % 2) f Ψ), an s (r l) Ψ⟫ := by
    obtain ⟨a, b⟩ := ext_aux χ d hd hχ s
    --> a : ∀ i ∈ range 2 ×ˢ R2 9, 0 < d i.1 i.2.1 i.2.2
    --> b : ∀ i ∈ range 2 ×ˢ R2 9, ∀ (u : Fock), ⟪((an ((s + i.1) % 2)) (χ i.2.2) ∘ₗ (an s) (χ i.2.1)) u, ((an ((s + i.1) % 2)) (χ i.2.2) ∘ₗ (an s) (χ i.2.1)) u⟫ ≤ ⟪u, u⟫
    have e := hole _ _ _ a b L (fun l i => TT τ i.1 l i.2.1 i.2.2) z (fun l => an s (r l) Ψ) (fun i => cr ((s + i.1) % 2) f Ψ) hc
    simpa only [sum_product, LinearMap.comp_apply, Op_eq χ τ hs, ← sum_mul, TH] using e
  have h := sumle one
  --> h : ∑ i ∈ range 2, (-(c * ∑ k ∈ range 2, (∑ i ∈ R2 9, d k i.1 i.2) * ⟪((cr ((i + k) % 2)) f) Ψ, ((cr ((i + k) % 2)) f) Ψ⟫) - tr (range L) (range L) (fun l m => TH τ d l m * (z l * z m / (4 * c))) fun l m => ⟪((an i) (r l)) Ψ, ((an i) (r m)) Ψ⟫) ≤ ∑ i ∈ range 2, ∑ l ∈ range L, z l * ⟪∑ k ∈ range 2, Op χ τ i ((i + k) % 2) l (((cr ((i + k) % 2)) f) Ψ), ((an i) (r l)) Ψ⟫
  rw [sum_sub_distrib, ← tr_sum', sum_comm (t := range L)] at h
  --> h : (∑ x ∈ range 2, -(c * ∑ k ∈ range 2, (∑ i ∈ R2 9, d k i.1 i.2) * ⟪((cr ((x + k) % 2)) f) Ψ, ((cr ((x + k) % 2)) f) Ψ⟫) - tr (range L) (range L) … fun i j => ∑ k ∈ range 2, ⟪((an k) (r i)) Ψ, ((an k) (r j)) Ψ⟫) ≤ ∑ y ∈ range L, ∑ x ∈ range 2, z y * ⟪∑ k ∈ range 2, Op χ τ x ((x + k) % 2) y (((cr ((x + k) % 2)) f) Ψ), ((an x) (r y)) Ψ⟫
  simp only [← ga_eq] at h
  --> h : (… - tr (range L) (range L) … fun i j => ((ga Ψ) (r i)) (r j)) ≤ …
  have e (l) : ∑ s ∈ range 2, ⟪∑ k ∈ range 2, Op χ τ s ((s + k) % 2) l (cr ((s + k) % 2) f Ψ), an s (r l) Ψ⟫ =
      ∑ i ∈ R2 9, τ l i.1 i.2 * Ga Ψ (χ i.1) (χ i.2) (r l) f - ∑ i ∈ R2 9, (2 * τ l i.1 i.2 - τ l i.2 i.1) * ip (χ i.2) f * ga Ψ (r l) (χ i.1) := by
    simp only [sub_mul, sum_sub_distrib]
    --> ⊢ … = … - (∑ x ∈ R2 9, 2 * τ l x.1 x.2 * (ip (χ x.2)) f * ((ga Ψ) (r l)) (χ x.1) - ∑ x ∈ R2 9, τ l x.2 x.1 * (ip (χ x.2)) f * ((ga Ψ) (r l)) (χ x.1))
    rw [← sum_R2_swap _ fun i => τ l i.2 i.1 * _ * _]
    --> ⊢ … = … - (… - ∑ a ∈ R2 9, τ l (a.2, a.1).2 (a.2, a.1).1 * (ip (χ (a.2, a.1).2)) f * ((ga Ψ) (r l)) (χ (a.2, a.1).1))
    simp only [ga_symm Ψ (r l), sum2, inner_add_left, Op, sum_inner, ← sum_sub_distrib, ← sum_add_distrib]
    refine sum_congr rfl fun i _ => ?_
    --> i : ℕ × ℕ;  x✝ : i ∈ R2 9  ⊢ (long)
    simp only [Ga_eq, ga_eq, sum2, Nat.reduceAdd, Nat.reduceMod, ac, map_sub, map_smul, inner_sub_left, real_inner_smul_left, adj, if_true, zero_ne_one, one_ne_zero, if_false]; ring
  simp only [← mul_sum, e, mul_sub, sum_sub_distrib] at h
  --> h : … ≤ ∑ x ∈ range L, z x * ∑ i ∈ R2 9, τ x i.1 i.2 * ((Ga Ψ (χ i.1) (χ i.2)) (r x)) f - ∑ x ∈ range L, z x * ∑ i ∈ R2 9, (2 * τ x i.1 i.2 - τ x i.2 i.1) * (ip (χ i.2)) f * ((ga Ψ) (r x)) (χ i.1)
  simp only [sum2, Nat.reduceAdd, Nat.reduceMod, icc, if_true] at h
  --> h : (-(c * ((∑ i ∈ R2 9, d 0 i.1 i.2) * ((ip f) f * ⟪Ψ, Ψ⟫ - ⟪((an 0) f) Ψ, ((an 0) f) Ψ⟫) + (∑ i ∈ R2 9, d 1 i.1 i.2) * ((ip f) f * ⟪Ψ, Ψ⟫ - ⟪((an 1) f) Ψ, ((an 1) f) Ψ⟫))) + -(c * ((∑ i ∈ R2 9, d 0 i.1 i.2) * ((ip f) f * ⟪Ψ, Ψ⟫ - ⟪((an 1) f) Ψ, ((an 1) f) Ψ⟫) + (∑ i ∈ R2 9, d 1 i.1 i.2) * ((ip f) f * ⟪Ψ, Ψ⟫ - ⟪((an 0) f) Ψ, ((an 0) f) Ψ⟫))) - …) ≤ …
  rw [DD, ga_eq Ψ f f, sum2, sum2]; /-> ⊢ (… - c * (∑ i ∈ R2 9, d 0 i.1 i.2 + ∑ i ∈ R2 9, d 1 i.1 i.2) * (2 * (ip f) f * ⟪Ψ, Ψ⟫ - (⟪((an 0) f) Ψ, ((an 0) f) Ψ⟫ + ⟪((an 1) f) Ψ, ((an 1) f) Ψ⟫)) - …) ≤ … -/ linarith
end
end Y
end
end

-- Module Lift
section
noncomputable section
namespace Y
open QM Finset Numerics
open scoped RealInnerProductSpace
variable {ι : Type}
def l2 (u : Config 2 → ℝ) (p : O × O) := ∫ y, p.1.f (y 0) * p.2.f (y 1) * u y
theorem bazley2 {k : Space → ℝ} {q : Space → ℝ} (hk : Weight k) (hq : Weight q) (h : ∀ x ≠ 0, 0 < q x ∧ 1 ≤ q x * k x)
    {u : Config 2 → ℝ} (hu : Test u) (s : Finset ι) (p : ι → O × O) (c : ι → ℝ) :
    2 * ∑ i ∈ s, c i * l2 u (p i) ≤ bl s s (fun i j => inter hq (mul (p i).1 (p j).1) (mul (p i).2 (p j).2)) c c + ∫ y, k (y 0 - y 1) * u y ^ 2 := by
  have r (a b : O) : Rapid fun y : Config 2 => a.f (y 0) * b.f (y 1) := a.rapid.pair b.rapid
  have e (a b : O) : inter hq a b = ∫ y : Config 2, q (y 0 - y 1) * (a.f (y 0) * b.f (y 1)) := by
    rw [inter_eq, inter_aux hq]; /-> ⊢ ∫ (z : Space × Space), q (z.1 - z.2) * (a.f z.1 * b.f z.2) ∂volume.prod volume = … -/ exact ((volume_preserving_finTwoArrow Space).integral_comp' _).symm
  have i1 (i) := ((r (p i).1 (p i).2).mul_slow hu.slow).integrable.const_mul (c i)
  --> i1 : ∀ (i : ι), Integrable (fun x => c i * ((p i).1.f (x 0) * (p i).2.f (x 1) * u x)) volume
  have i2 (i j) := ((wt_pair hq (0 : Fin 2) 1).mul_rapid (r (mul (p i).1 (p j).1) (mul (p i).2 (p j).2))).integrable.mul_const (c i * c j)
  --> i2 : ∀ (i j : ι), Integrable (fun x => q (x 0 - x 1) * (((mul (p i).1) (p j).1).f (x 0) * ((mul (p i).2) (p j).2).f (x 1)) * (c i * c j)) volume
  have i3 : Integrable fun y => k (y 0 - y 1) * u y ^ 2 := by simpa only [sq] using ((wt_pair hk 0 1).mul_rapid (hu.rapid.mul_slow hu.slow)).integrable
  have i4 (i) := integrable_finsetSum s fun j _ => i2 i j
  --> i4 : ∀ (i : ι), Integrable (fun a => ∑ i_1 ∈ s, q (a 0 - a 1) * (((mul (p i).1) (p i_1).1).f (a 0) * ((mul (p i).2) (p i_1).2).f (a 1)) * (c i * c i_1)) volume
  simp only [tr, e, l2, ← integral_const_mul, ← integral_mul_const, ← integral_finsetSum _ fun j _ => i2 _ j]
  --> ⊢ 2 * ∑ i ∈ s, ∫ (a : Config 2), c i * ((p i).1.f (a 0) * (p i).2.f (a 1) * u a) ≤ (∑ x ∈ s, ∫ (a : Config 2), ∑ i ∈ s, q (a 0 - a 1) * (((mul (p x).1) (p i).1).f (a 0) * ((mul (p x).2) (p i).2).f (a 1)) * (c x * c i)) + …
  rw [← integral_finsetSum _ fun i _ => i1 i, ← integral_finsetSum _ fun i _ => i4 i, ← integral_const_mul, ← integral_add (integrable_finsetSum _ fun i _ => i4 i) i3]
  --> ⊢ ∫ (a : Config 2), 2 * ∑ i ∈ s, … ≤ ∫ (a : Config 2), ∑ i ∈ s, ∑ i_1 ∈ s, q (a 0 - a 1) * (((mul (p i).1) (p i_1).1).f (a 0) * ((mul (p i).2) (p i_1).2).f (a 1)) * (c i * c i_1) + k (a 0 - a 1) * u a ^ 2
  refine integral_mono_ae ((integrable_finsetSum _ fun i _ => i1 i).const_mul _) ((integrable_finsetSum _ fun i _ => i4 i).add i3) ?_
  --> ⊢ (fun a => …) ≤ᵐ[volume] fun a => …
  filter_upwards [ae_distinct] with y hy
  --> y : Config 2;  hy : ∀ (i j : Fin 2), i ≠ j → y i ≠ y j
  --> ⊢ 2 * ∑ i ∈ s, c i * ((p i).1.f (y 0) * (p i).2.f (y 1) * u y) ≤ ∑ i ∈ s, ∑ i_1 ∈ s, q (y 0 - y 1) * (((mul (p i).1) (p i_1).1).f (y 0) * ((mul (p i).2) (p i_1).2).f (y 1)) * (c i * c i_1) + k (y 0 - y 1) * u y ^ 2
  obtain ⟨a, b⟩ := h _ (sub_ne_zero.2 (hy 0 1 (by decide)))
  --> a : 0 < q (y 0 - y 1);  b : 1 ≤ q (y 0 - y 1) * k (y 0 - y 1)
  let t := ∑ i ∈ s, c i * ((p i).1.f (y 0) * (p i).2.f (y 1))
  calc _ = 2 * (t * u y) := by simp only [t, sum_mul, mul_assoc]
    _ ≤ q (y 0 - y 1) * (t * t) + k (y 0 - y 1) * u y ^ 2 := le_of_mul_le_mul_left (by nlinarith [sq_nonneg (q (y 0 - y 1) * t - u y), mul_le_mul_of_nonneg_right b (sq_nonneg (u y))]) a
    _ = _ := by
      congr 1; rw [sum_mul_sum]; simp only [mul_sum, mul_f]
      --> ⊢ ∑ x ∈ s, ∑ i ∈ s, q (y 0 - y 1) * (c x * ((p x).1.f (y 0) * (p x).2.f (y 1)) * (c i * ((p i).1.f (y 0) * (p i).2.f (y 1)))) = ∑ i ∈ s, ∑ i_1 ∈ s, q (y 0 - y 1) * ((p i).1.f (y 0) * (p i_1).1.f (y 0) * ((p i).2.f (y 1) * (p i_1).2.f (y 1))) * (c i * c i_1)
      exact sum_congr rfl fun _ _ => sum_congr rfl fun _ _ => by ring
variable {ψ : Config 17 → ℝ} (hψ : Test ψ) (hP : Pauli 9 ψ)
def E1 (ψ : Config 17 → ℝ) (v : Space → ℝ) := ∑ i, ((∫ x, gradSqOf i ψ x) / 2 + ∫ x, v (x i) * ψ x ^ 2)
def E2 (ψ : Config 17 → ℝ) (k : ℝ → ℝ) := ∑ i, ∑ j ∈ Iio i, ∫ x, k ‖x i - x j‖ * ψ x ^ 2
include hψ
theorem wint {V} (h : Weight V) : Integrable fun x => V x * ψ x ^ 2 := by fun_prop
theorem energy_split : SS.energy ψ = enn * (∫ x, ψ x ^ 2) + E1 ψ Vn + E2 ψ yuk := by
  have a (i) := wint hψ (wt_one Vn_wt i)
  --> a : ∀ (i : Fin 17), Integrable (fun x => Vn (x i) * ψ x ^ 2) volume
  have b (i j) := wint hψ (wt_pair yuk_wt i j)
  --> b : ∀ (i j : Fin 17), Integrable (fun x => yuk ‖x i - x j‖ * ψ x ^ 2) volume
  have c (i) := integrable_finsetSum (Iio i) fun j _ => b i j
  --> c : ∀ (i : Fin 17), Integrable (fun a => ∑ i_1 < i, yuk ‖a i - a i_1‖ * ψ a ^ 2) volume
  have d := wint hψ (Weight.const enn)
  --> d : Integrable (fun x => enn * ψ x ^ 2) volume
  rw [energy_eq SS_reg.weight hψ.trial]
  --> ⊢ ∑ i, (∫ (x : Config 17), gradSqOf i ψ x) / (2 * SS.mass i) + ∫ (x : Fin 17 → Space), SS.potential x * ψ x ^ 2 = …
  simp only [SS_pot, add_mul, sum_mul]
  --> ⊢ … + ∫ (x : Fin 17 → Space), enn * ψ x ^ 2 + ∑ i, Vn (x i) * ψ x ^ 2 + ∑ x_1, ∑ i < x_1, yuk ‖x x_1 - x i‖ * ψ x ^ 2 = …
  rw [integral_add (d.fun_add (integrable_finsetSum _ fun i _ => a i)) (integrable_finsetSum _ fun i _ => c i), integral_add d (integrable_finsetSum _ fun i _ => a i),
    integral_finsetSum _ fun i _ => a i, integral_finsetSum _ fun i _ => c i, integral_const_mul]
  --> ⊢ … + (((enn * ∫ (a : Config 17), ψ a ^ 2) + ∑ i, ∫ (a : Config 17), Vn (a i) * ψ a ^ 2) + ∑ i, ∫ (a : Config 17), ∑ i_1 < i, yuk ‖a i - a i_1‖ * ψ a ^ 2) = …
  simp only [integral_finsetSum _ fun j _ => b _ j, E1, E2, sum_add_distrib, show ∀ i, SS.mass i = 1 from fun _ => rfl, mul_one]; /-> ⊢ ∑ x, (∫ (x_1 : Config 17), gradSqOf x ψ x_1) / 2 + (… + ∑ x, ∑ i < x, ∫ (a : Config 17), yuk ‖a x - a i‖ * ψ a ^ 2) = (enn * ∫ (a : Config 17), ψ a ^ 2) + (∑ x, (∫ (x_1 : Config 17), gradSqOf x ψ x_1) / 2 + ∑ x, ∫ (x_1 : Config 17), Vn (x_1 x) * ψ x_1 ^ 2) + ∑ i, ∑ j < i, ∫ (x : Config 17), yuk ‖x i - x j‖ * ψ x ^ 2 -/ ring
theorem E1_add {v w} (hv : Weight v) (hw : Weight w) : E1 ψ (fun y => v y + w y) = E1 ψ v + ∫ x, (∑ i, w (x i)) * ψ x ^ 2 := by
  simp only [E1, add_mul, sum_mul, integral_add (wint hψ (wt_one hv _)) (wint hψ (wt_one hw _)), integral_finsetSum _ fun i _ => wint hψ (wt_one hw i), sum_add_distrib, add_assoc]
theorem E2_split {w : ℝ → ℝ} (hw : Weight fun x : Space => w ‖x‖) (c : ℝ) :
    E2 ψ (fun r => yuk r - w r + c) = E2 ψ yuk - (∫ x, (∑ i, ∑ j ∈ Iio i, w ‖x i - x j‖) * ψ x ^ 2) + 136 * c * ∫ x, ψ x ^ 2 := by
  have a (i j) := wint hψ (wt_pair yuk_wt i j)
  --> a : ∀ (i j : Fin 17), Integrable (fun x => yuk ‖x i - x j‖ * ψ x ^ 2) volume
  have b (i j) := wint hψ (wt_pair hw i j)
  --> b : ∀ (i j : Fin 17), Integrable (fun x => w ‖x i - x j‖ * ψ x ^ 2) volume
  simp only [E2, add_mul, sub_mul, sum_mul]
  --> ⊢ ∑ x, ∑ x_1 < x, ∫ (x_2 : Config 17), yuk ‖x_2 x - x_2 x_1‖ * ψ x_2 ^ 2 - w ‖x_2 x - x_2 x_1‖ * ψ x_2 ^ 2 + c * ψ x_2 ^ 2 = ((∑ i, ∑ j < i, ∫ (x : Config 17), yuk ‖x i - x j‖ * ψ x ^ 2) - ∫ (x : Config 17), ∑ x_1, ∑ i < x_1, w ‖x x_1 - x i‖ * ψ x ^ 2) + …
  rw [integral_finsetSum _ fun i _ => integrable_finsetSum (Iio i) fun j _ => b i j]
  --> ⊢ … = (… - ∑ i, ∫ (a : Config 17), ∑ i_1 < i, w ‖a i - a i_1‖ * ψ a ^ 2) + …
  have ab (i j) : Integrable fun x => yuk ‖x i - x j‖ * ψ x ^ 2 - w ‖x i - x j‖ * ψ x ^ 2 := (a i j).sub (b i j)
  simp only [integral_add (ab _ _) (wint hψ (Weight.const c)), integral_sub (a _ _) (b _ _), integral_finsetSum _ fun j _ => b _ j, sum_add_distrib, sum_sub_distrib, integral_const_mul]
  --> ⊢ ((∑ x, ∑ x_1 < x, ∫ (a : Config 17), yuk ‖a x - a x_1‖ * ψ a ^ 2) - ∑ x, ∑ x_1 < x, ∫ (a : Config 17), w ‖a x - a x_1‖ * ψ a ^ 2) + ∑ x, ∑ x < x, c * ∫ (a : Config 17), ψ a ^ 2 = (… - ∑ x, ∑ i < x, ∫ (a : Config 17), w ‖a x - a i‖ * ψ a ^ 2) + 136 * c * ∫ (a : Config 17), ψ a ^ 2
  congr 1; simp only [sum_const, Fin.card_Iio, ← sum_smul]; rw [show ∑ i : Fin 17, (i : ℕ) = 136 from rfl]; /-> ⊢ 136 • (c * ∫ (a : Config 17), ψ a ^ 2) = 136 * c * ∫ (a : Config 17), ψ a ^ 2 -/ simp [mul_assoc]
include hP
theorem lift1 {v} (hv : Weight v) {q Q} (R : Rep (fun u f : O => ip f u) (fun f g => ga (Fock.embed 9 ψ) f g) q Q) (e : ℝ)
    (h : ∀ u : O, Test u.f → e * ip u u ≤ form₁ v u.f u.f + q u) : 17 * e * (∫ x, ψ x ^ 2) ≤ E1 ψ v + Q := by
  obtain ⟨s, M, a, rfl⟩ := R.out
  --> s : Finset O;  M : O → O → ℝ;  a : ∀ (u : O), q u = bl s s M (fun f => (ip f) u) fun f => (ip f) u
  --> R : Rep (fun u f => (ip f) u) … q (tr s s M fun f g => ((ga (Fock.embed 9 ψ)) f) g)
  --> ⊢ 17 * e * ∫ (x : Config 17), ψ x ^ 2 ≤ E1 ψ v + tr s s M fun f g => ((ga (Fock.embed 9 ψ)) f) g
  have k (σ) := lift_spin (t := s) (M := M) (f := O.f) (up := 9) (e := e) σ (by omega) hψ hv (fun _ _ => O.rapid _) fun u hu => by
    --> σ : ℕ;  u : Space → ℝ;  hu : Test u
    --> ⊢ e * ∫ (y : Space), u y ^ 2 ≤ form₁ v u u + ∑ a ∈ s, ∑ b ∈ s, M a b * ((∫ (y : Space), a.f y * u y) * ∫ (y : Space), b.f y * u y)
    have := h (O.mk u hu.trial) hu
    --> this : e * (ip (O.mk u ⋯)) (O.mk u ⋯) ≤ form₁ v (O.mk u ⋯).f (O.mk u ⋯).f + q (O.mk u ⋯)
    rw [a] at this; simp only [sq]; /-> this : e * (ip (O.mk u ⋯)) (O.mk u ⋯) ≤ form₁ v (O.mk u ⋯).f (O.mk u ⋯).f + bl s s M (fun f => (ip f) (O.mk u ⋯)) fun f => (ip f) (O.mk u ⋯)  ⊢ e * ∫ (y : Space), u y * u y ≤ … -/ exact this
  --> k : ∀ (σ : ℕ), (↑(spinCount 17 9 σ) * e * ∫ (x : Config 17), ψ x ^ 2) - ∑ a ∈ s, ∑ b ∈ s, M a b * spinRdm₁ 9 ψ σ a.f b.f ≤ ∑ i with spin 9 i = σ, ((∫ (x : Config 17), gradSqOf i ψ x) / 2 + ∫ (x : Config 17), v (x i) * ψ x ^ 2)
  have := add_spins (k 0) (k 1)
  --> this : (↑(spinCount 17 9 0) * e * ∫ (x : Config 17), ψ x ^ 2) - ∑ a ∈ s, ∑ b ∈ s, M a b * spinRdm₁ 9 ψ 0 a.f b.f + ((↑(spinCount 17 9 1) * e * ∫ (x : Config 17), ψ x ^ 2) - ∑ a ∈ s, ∑ b ∈ s, M a b * spinRdm₁ 9 ψ 1 a.f b.f) ≤ ∑ i, ((∫ (x : Config 17), gradSqOf i ψ x) / 2 + ∫ (x : Config 17), v (x i) * ψ x ^ 2)
  have g (f g : O) : ga (Fock.embed 9 ψ) f g = spinRdm₁ 9 ψ 0 f.f g.f + spinRdm₁ 9 ψ 1 f.f g.f := by
    rw [ga_eq, sum2]; simp only [← Fock.inner_destroy₁ _ hP hψ.rapid f.rapid g.rapid]; /-> ⊢ ⟪((an 0) f) (Fock.embed 9 ψ), ((an 0) g) (Fock.embed 9 ψ)⟫ + ⟪((an 1) f) (Fock.embed 9 ψ), ((an 1) g) (Fock.embed 9 ψ)⟫ = ⟪(Fock.destroy 0 f.f) (Fock.embed 9 ψ), (Fock.destroy 0 g.f) (Fock.embed 9 ψ)⟫ + ⟪(Fock.destroy 1 f.f) (Fock.embed 9 ψ), (Fock.destroy 1 g.f) (Fock.embed 9 ψ)⟫ -/ rfl
  simp only [g, tr_add']; simp only [tr, E1]
  --> ⊢ 17 * e * ∫ (x : Config 17), ψ x ^ 2 ≤ ∑ i, ((∫ (x : Config 17), gradSqOf i ψ x) / 2 + ∫ (x : Config 17), v (x i) * ψ x ^ 2) + (∑ x ∈ s, ∑ x_1 ∈ s, M x x_1 * spinRdm₁ 9 ψ 0 x.f x_1.f + ∑ x ∈ s, ∑ x_1 ∈ s, M x x_1 * spinRdm₁ 9 ψ 1 x.f x_1.f)
  rw [show spinCount 17 9 0 = 9 from rfl, show spinCount 17 9 1 = 8 from rfl] at this; push_cast at this; /-> this : (9 * e * ∫ (x : Config 17), ψ x ^ 2) - … + ((8 * e * ∫ (x : Config 17), ψ x ^ 2) - …) ≤ … -/ linarith
theorem lift2 {k : ℝ → ℝ} (hk : Weight fun x : Space => k ‖x‖) {q Q} (R : Rep l2 (fun a b => Ga (Fock.embed 9 ψ) a.1 a.2 b.1 b.2) q Q)
    (h : ∀ u, Test u → q u ≤ ∫ y, k ‖y 0 - y 1‖ * u y ^ 2) : Q ≤ 2 * E2 ψ k := by
  obtain ⟨s, M, a, rfl⟩ := R.out
  --> s : Finset (O × O);  M : O × O → O × O → ℝ;  a : ∀ (u : Config 2 → ℝ), q u = bl s s M (l2 u) (l2 u)
  --> R : Rep l2 … q (tr s s M fun a b => ((Ga (Fock.embed 9 ψ) a.1 a.2) b.1) b.2)
  --> ⊢ (tr s s M fun a b => ((Ga (Fock.embed 9 ψ) a.1 a.2) b.1) b.2) ≤ 2 * E2 ψ k
  have l (σ τ) := lift_pairs (I := s) (M := M) (f := fun p => p.1.f) (g := fun p => p.2.f) σ τ hP hψ (wt_pair hk 0 1) (fun _ _ => ⟨O.rapid _, O.rapid _⟩) fun u hu _ => (a u).ge.trans (h u hu)
  --> l : ∀ (σ τ : ℕ), ∑ a ∈ s, ∑ b ∈ s, M a b * spinRdm₂ 9 ψ σ τ a.1.f a.2.f b.1.f b.2.f ≤ ∑ i with spin 9 i = σ, ∑ j with spin 9 j = τ ∧ j ≠ i, ∫ (x : Config 17), k ‖![x i, x j] 0 - ![x i, x j] 1‖ * ψ x ^ 2
  have g (a b c d : O) : Ga (Fock.embed 9 ψ) a b c d = ∑ σ ∈ range 2, ∑ τ ∈ range 2, spinRdm₂ 9 ψ σ τ a.f b.f c.f d.f := by
    rw [Ga_eq]; simp only [← Fock.inner_destroy₂ _ _ hP hψ.rapid a.rapid b.rapid c.rapid d.rapid]; /-> ⊢ ∑ s ∈ range 2, ∑ t ∈ range 2, ⟪((an t) b) (((an s) a) (Fock.embed 9 ψ)), ((an t) d) (((an s) c) (Fock.embed 9 ψ))⟫ = ∑ x ∈ range 2, ∑ x_1 ∈ range 2, ⟪(Fock.destroy x_1 b.f) ((Fock.destroy x a.f) (Fock.embed 9 ψ)), (Fock.destroy x_1 d.f) ((Fock.destroy x c.f) (Fock.embed 9 ψ))⟫ -/ rfl
  simp only [g, tr_sum']
  --> ⊢ (∑ x ∈ range 2, ∑ k ∈ range 2, tr s s M fun i j => spinRdm₂ 9 ψ x k i.1.f i.2.f j.1.f j.2.f) ≤ 2 * E2 ψ k
  refine (sumle fun σ _ => sumle fun τ _ => l σ τ).trans_eq ?_
  --> ⊢ ∑ i ∈ range 2, ∑ i_1 ∈ range 2, ∑ i with spin 9 i = i, ∑ j with spin 9 j = i_1 ∧ j ≠ i, ∫ (x : Config 17), k ‖![x i, x j] 0 - ![x i, x j] 1‖ * ψ x ^ 2 = 2 * E2 ψ k
  rw [← sum_pairs_by_spin]; simp only [E2, two_mul, ← sum_add_distrib]
  --> ⊢ ∑ i, ∑ j < i, ((∫ (x : Config 17), …) + ∫ (x : Config 17), k ‖![x j, x i] 0 - ![x j, x i] 1‖ * ψ x ^ 2) = ∑ x, ∑ x_1 < x, ((∫ (x_2 : Config 17), k ‖x_2 x - x_2 x_1‖ * ψ x_2 ^ 2) + ∫ (x_2 : Config 17), k ‖x_2 x - x_2 x_1‖ * ψ x_2 ^ 2)
  refine sum_congr rfl fun i _ => sum_congr rfl fun j _ => ?_
  --> i : Fin 17;  x✝¹ : i ∈ univ;  j : Fin 17;  x✝ : j ∈ Iio i
  --> ⊢ … + … = (∫ (x : Config 17), k ‖x i - x j‖ * ψ x ^ 2) + ∫ (x : Config 17), k ‖x i - x j‖ * ψ x ^ 2
  simp [norm_sub_rev]
theorem uncert (f : O) (c : ℝ) (n) (χ : ℕ → O) (α : ℕ → ℕ → ℝ) (hα : ∀ p q, α q p = -α p q) :
    0 ≤ (∫ x, (∑ i, f.f (x i) - c) ^ 2 * ψ x ^ 2) + 2 * ∑ a ∈ R2 n, α a.1 a.2 * ga (Fock.embed 9 ψ) (mul f (χ a.2)) (χ a.1) +
    bl (R2 n) (R2 n) (fun a b => ⟪Ex (Fock.embed 9 ψ) (χ a.1) (χ a.2), Ex (Fock.embed 9 ψ) (χ b.1) (χ b.2)⟫) (fun a => α a.1 a.2) fun a => α a.1 a.2 := by
  obtain ⟨C, hC⟩ := f.rapid.decay 0
  --> C : ℝ;  hC : ∀ (x : Space), (1 + ‖x‖) ^ 0 * |f.f x| ≤ C
  simp only [pow_zero, one_mul] at hC
  --> hC : ∀ (x : Space), |f.f x| ≤ C
  have hm := f.rapid.measurable
  --> hm : Measurable f.f
  set Ψ := Fock.embed 9 ψ
  --> ⊢ 0 ≤ … + 2 * ∑ a ∈ R2 n, α a.1 a.2 * ((ga Ψ) ((mul f) (χ a.2))) (χ a.1) + bl (R2 n) (R2 n) (fun a b => ⟪Ex Ψ (χ a.1) (χ a.2), Ex Ψ (χ b.1) (χ b.2)⟫) (fun a => α a.1 a.2) fun a => α a.1 a.2
  let N (u : Fock) := Fock.number 0 f.f u + Fock.number 1 f.f u - c • u
  have sy (u v) : ⟪N u, v⟫ = ⟪N v, u⟫ := by
    rw [real_inner_comm u]; /-> ⊢ ⟪N u, v⟫ = ⟪u, N v⟫ -/ simp only [N, inner_sub_left, inner_add_left, inner_sub_right, inner_add_right, real_inner_smul_left, real_inner_smul_right, Fock.inner_number _ _ _ hm hC]
  have cm (s) (hs : s < 2) (g u) : an s g (N u) = N (an s g u) + an s (mul f g) u := by
    have nd (t : ℕ) : Fock.number t f.f (an s g u) = an s g (Fock.number t f.f u) - if s = t then an s (mul f g) u else 0 := Fock.number_destroy _ _ _ g.rapid hm hC
    simp only [N, nd, map_sub, map_add, map_smul]
    --> ⊢ ((an s) g) ((Fock.number 0 f.f) u) + ((an s) g) ((Fock.number 1 f.f) u) - c • ((an s) g) u = (((an s) g) ((Fock.number 0 f.f) u) - if s = 0 then ((an s) ((mul f) g)) u else 0) + (((an s) g) ((Fock.number 1 f.f) u) - if s = 1 then ((an s) ((mul f) g)) u else 0) - c • ((an s) g) u + ((an s) ((mul f) g)) u
    interval_cases s <;> simp only [if_true, zero_ne_one, one_ne_zero, if_false] <;> abel
  have n2 : ⟪N Ψ, N Ψ⟫ = ∫ x, (∑ i, f.f (x i) - c) ^ 2 * ψ x ^ 2 := by
    let F (s : ℕ) (x : Config 17) := (if s < 2 then ∑ i with spin 9 i = s, f.f (x i) else -c) * ψ x
    have sl (i : Fin 17) : Slow fun x : Config 17 => f.f (x i) := Slow.of_bounded (by fun_prop) C fun _ => hC _
    have r (s) : Rapid (F s) := by
      simp only [F]; split_ifs
      --> h✝ : s < 2  ⊢ Rapid fun x => (∑ i with spin 9 i = s, f.f (x i)) * ψ x
      · simpa only [mul_comm] using hψ.rapid.mul_slow (Slow.sum _ fun i _ => sl i)
      --> h✝ : ¬s < 2  ⊢ Rapid fun x => -c * ψ x
      · fun_prop
    have e : N Ψ = ∑ s ∈ range 3, Fock.embed 9 (F s) := by
      simp only [N, Ψ, Fock.number_embed _ hψ.rapid hm hC, sub_eq_add_neg, ← neg_smul, ← Fock.embed_smul hψ.rapid]
      --> ⊢ (((Fock.embed 9 fun x => (∑ i with spin 9 i = 0, f.f (x i)) * ψ x) + Fock.embed 9 fun x => (∑ i with spin 9 i = 1, f.f (x i)) * ψ x) + Fock.embed 9 fun x => -c * ψ x) = ∑ s ∈ range 3, Fock.embed 9 (F s)
      rw [sum_range_succ, sum2]; /-> ⊢ … = Fock.embed 9 (F 0) + Fock.embed 9 (F 1) + Fock.embed 9 (F 2) -/ rfl
    have p (s) : Pauli 9 (F s) := fun i j a b x => by
      --> s : ℕ;  i j : Fin 17;  a : i ≠ j;  b : ↑i < 9 ↔ ↑j < 9;  x : Fin 17 → Space
      --> ⊢ F s (x ∘ ⇑(Equiv.swap i j)) = -F s x
      simp only [F, hP i j a b x, mul_neg]; congr 3
      --> ⊢ ∑ i_1 with spin 9 i_1 = s, f.f ((x ∘ ⇑(Equiv.swap i j)) i_1) = ∑ i with spin 9 i = s, f.f (x i)
      refine sum_equiv (Equiv.swap i j) (fun k => ?_) fun _ _ => rfl
      --> k : Fin 17  ⊢ k ∈ {i | spin 9 i = s} ↔ (Equiv.swap i j) k ∈ {i | spin 9 i = s}
      simp only [mem_filter_univ, spin, Equiv.swap_apply_def]; /-> ⊢ k ∈ {i | (if ↑i < 9 then 0 else 1) = s} ↔ (if k = i then j else if k = j then i else k) ∈ {i | (if ↑i < 9 then 0 else 1) = s} -/ grind
    have i (s t) := ((r s).mul_slow (r t).slow).integrable
    --> i : ∀ (s t : ℕ), Integrable (fun x => F s x * F t x) volume
    rw [e, sum_inner]; simp only [inner_sum, Fock.inner_embed (p _) (r _) (r _), ← integral_finsetSum _ fun t _ => i _ t]
    --> ⊢ ∑ x ∈ range 3, ∫ (a : Config 17), ∑ i ∈ range 3, F x a * F i a = …
    rw [← integral_finsetSum _ fun s _ => integrable_finsetSum _ fun t _ => i s t]
    --> ⊢ ∫ (a : Config 17), ∑ i ∈ range 3, ∑ i_1 ∈ range 3, F i a * F i_1 a = …
    refine congrArg _ (funext fun x => ?_)
    --> x : Config 17  ⊢ ∑ i ∈ range 3, ∑ i_1 ∈ range 3, F i x * F i_1 x = (∑ i, f.f (x i) - c) ^ 2 * ψ x ^ 2
    rw [← sum_mul_sum, sum_by_spin 9 fun i => f.f (x i), sum_range_succ, sum2, sum2]; simp [F]; /-> ⊢ ((∑ i with spin 9 i = 0, f.f (x i)) * ψ x + (∑ i with spin 9 i = 1, f.f (x i)) * ψ x + -(c * ψ x)) * ((∑ i with spin 9 i = 0, f.f (x i)) * ψ x + (∑ i with spin 9 i = 1, f.f (x i)) * ψ x + -(c * ψ x)) = (∑ i with spin 9 i = 0, f.f (x i) + ∑ i with spin 9 i = 1, f.f (x i) - c) ^ 2 * ψ x ^ 2 -/ ring
  have an0 (B : ℕ → ℕ → ℝ) (h : ∀ p q, B p q = B q p) : ∑ a ∈ R2 n, α a.1 a.2 * B a.1 a.2 = 0 := by
    have := sum_R2_swap n fun a => α a.1 a.2 * B a.1 a.2
    --> this : ∑ a ∈ R2 n, α (a.2, a.1).1 (a.2, a.1).2 * B (a.2, a.1).1 (a.2, a.1).2 = ∑ a ∈ R2 n, α a.1 a.2 * B a.1 a.2
    rw [sum_congr rfl fun a _ => show α a.2 a.1 * B a.2 a.1 = -(α a.1 a.2 * B a.1 a.2) by rw [hα, h, neg_mul], sum_neg_distrib] at this; /-> this : -∑ x ∈ R2 n, α x.1 x.2 * B x.1 x.2 = ∑ a ∈ R2 n, α a.1 a.2 * B a.1 a.2 -/ linarith
  have x (p q) : ⟪N Ψ, Ex Ψ p q⟫ = ∑ s ∈ range 2, ⟪N (an s q Ψ), an s p Ψ⟫ + ga Ψ (mul f q) p := by
    rw [Ex, inner_sum, ga_eq, ← sum_add_distrib]; /-> ⊢ ∑ i ∈ range 2, ⟪N Ψ, ((cr i) q) (((an i) p) Ψ)⟫ = ∑ x ∈ range 2, (⟪N (((an x) q) Ψ), ((an x) p) Ψ⟫ + ⟪((an x) ((mul f) q)) Ψ, ((an x) p) Ψ⟫) -/ exact sumc fun s hs => by rw [adj', cm s hs, inner_add_left]
  have := nn (N Ψ + ∑ a ∈ R2 n, α a.1 a.2 • Ex Ψ (χ a.1) (χ a.2))
  --> this : 0 ≤ ⟪N Ψ + ∑ a ∈ R2 n, α a.1 a.2 • Ex Ψ (χ a.1) (χ a.2), N Ψ + ∑ a ∈ R2 n, α a.1 a.2 • Ex Ψ (χ a.1) (χ a.2)⟫
  rw [real_inner_add_add_self, in_sum, n2, inner_sum] at this
  --> this : 0 ≤ (∫ (x : Config 17), (∑ i, f.f (x i) - c) ^ 2 * ψ x ^ 2) + 2 * ∑ i ∈ R2 n, ⟪N Ψ, α i.1 i.2 • Ex Ψ (χ i.1) (χ i.2)⟫ + bl (R2 n) (R2 n) (fun i j => ⟪Ex Ψ (χ i.1) (χ i.2), Ex Ψ (χ j.1) (χ j.2)⟫) (fun a => α a.1 a.2) fun a => α a.1 a.2
  simp only [real_inner_smul_right, x, mul_add (α _ _), sum_add_distrib] at this
  --> this : 0 ≤ … + 2 * (∑ x ∈ R2 n, α x.1 x.2 * ∑ s ∈ range 2, ⟪N (((an s) (χ x.2)) Ψ), ((an s) (χ x.1)) Ψ⟫ + ∑ x ∈ R2 n, α x.1 x.2 * ((ga Ψ) ((mul f) (χ x.2))) (χ x.1)) + …
  rwa [an0 (fun p q => ∑ s ∈ range 2, ⟪N (an s (χ q) Ψ), an s (χ p) Ψ⟫) fun _ _ => sumc fun _ _ => sy _ _, zero_add] at this
omit hψ hP in
theorem ons (k : Ker) (ok : k.ok) (hc : ∀ j < k.n, 0 ≤ k.c j) (z0 : k.b = 0 ∧ k.g = 0 ∧ k.z = 0) (n) (J : ℕ → ℕ) (hJ : ∀ a < n, J a < k.n) (P : ℕ → Space) (z : ℕ → ℝ) (x : Config 17) :
    ∑ a ∈ range n, z a * ∑ i, k.c (J a) * den (k.s (J a)) (‖x i - P a‖ ^ 2) - 17 / 2 * ∑ j ∈ range k.n, k.c j * den (k.s j) 0 -
    bl (range n) (range n) (fun a b => if J a = J b then k.c (J a) * den (k.s (J a)) (‖P a - P b‖ ^ 2) else 0) z z / 2 ≤ ∑ i, ∑ j ∈ Iio i, k.f ‖x i - x j‖ := by
  have p (j) (hj : j < k.n) : PosKernel fun x y : Space => k.c j * den (k.s j) (‖x - y‖ ^ 2) := by
    have a := ok j hj; have b := hc j hj
    --> a : 0 < k.s j;  b : 0 ≤ k.c j
    exact ((posKernel_gaussian (inv_pos.2 a).le).const_mul (a := k.c j / √(k.s j) ^ 3) (by positivity)).congr fun _ _ => by rw [den_eq a]; /-> x✝¹ x✝ : Space  ⊢ k.c j / √(k.s j) ^ 3 * Real.exp (-(k.s j)⁻¹ * ‖x✝¹ - x✝‖ ^ 2) = k.c j * (Real.exp (-(k.s j)⁻¹ * ‖x✝¹ - x✝‖ ^ 2) / √(k.s j) ^ 3) -/ ring
  simp only [Ker.f, z0, zero_mul, zero_add]
  --> ⊢ … ≤ ∑ x_1, ∑ j < x_1, ∑ j_1 ∈ range k.n, k.c j_1 * den (k.s j_1) (‖x x_1 - x j‖ ^ 2)
  rw [sum_congr (s₁ := univ) rfl fun i _ => sum_comm, sum_comm]
  --> ⊢ … ≤ ∑ y ∈ range k.n, ∑ x_1, ∑ x_2 < x_1, k.c y * den (k.s y) (‖x x_1 - x x_2‖ ^ 2)
  refine le_trans (le_of_eq ?_) (sumle fun j hj => (p j hj).onsager x (range n) (fun a => if J a = j then z a else 0) P)
  --> ⊢ … = ∑ i ∈ range k.n, (∑ i_1, (∑ a ∈ range n, (if J a = i then z a else 0) * (k.c i * den (k.s i) (‖x i_1 - P a‖ ^ 2)) - k.c i * den (k.s i) (‖x i_1 - x i_1‖ ^ 2) / 2) - (∑ a ∈ range n, ∑ b ∈ range n, (if J a = i then z a else 0) * (k.c i * den (k.s i) (‖P a - P b‖ ^ 2)) * if J b = i then z b else 0) / 2)
  simp only [sum_sub_distrib, ← sum_div]
  --> ⊢ … = ∑ x_1 ∈ range k.n, ∑ x_2, ∑ a ∈ range n, (if J a = x_1 then z a else 0) * (k.c x_1 * den (k.s x_1) (‖x x_2 - P a‖ ^ 2)) - (∑ i ∈ range k.n, ∑ i_1, …) / 2 - (∑ i ∈ range k.n, ∑ a ∈ range n, …) / 2
  congr 2
  --> ⊢ ∑ a ∈ range n, z a * ∑ i, k.c (J a) * den (k.s (J a)) (‖x i - P a‖ ^ 2) = ∑ x_1 ∈ range k.n, ∑ x_2, ∑ a ∈ range n, (if J a = x_1 then z a else 0) * (k.c x_1 * den (k.s x_1) (‖x x_2 - P a‖ ^ 2))
  · rw [sum_comm_cycle]; refine sumc fun a ha => ?_
    --> a : ℕ;  ha : a < n
    --> ⊢ … = ∑ x_1 ∈ range k.n, ∑ y, (if J a = x_1 then z a else 0) * (k.c x_1 * den (k.s x_1) (‖x y - P a‖ ^ 2))
    simp [hJ a ha, mul_sum]
  --> ⊢ 17 / 2 * ∑ j ∈ range k.n, k.c j * den (k.s j) 0 = (∑ i ∈ range k.n, ∑ i_1, k.c i * den (k.s i) (‖x i_1 - x i_1‖ ^ 2)) / 2
  · simp [← mul_sum]; /-> ⊢ 17 / 2 * ∑ j ∈ range k.n, k.c j * den (k.s j) 0 = (17 * ∑ i ∈ range k.n, k.c i * den (k.s i) 0) / 2 -/ ring
  --> ⊢ … = ∑ i ∈ range k.n, …
  rw [← sum_comm_cycle]; refine sumc fun a ha => sumc fun b hb => ?_
  --> a : ℕ;  ha : a < n;  b : ℕ;  hb : b < n
  --> ⊢ … a b * (fun i j => z i * z j) a b = ∑ z_1 ∈ range k.n, (if J a = z_1 then z a else 0) * (k.c z_1 * den (k.s z_1) (‖P a - P b‖ ^ 2)) * if J b = z_1 then z b else 0
  by_cases e : J a = J b <;> simp [e, hJ b hb]; /-> e : J a = J b  ⊢ k.c (J b) * den (k.s (J b)) (‖P a - P b‖ ^ 2) * (z a * z b) = z a * (k.c (J b) * den (k.s (J b)) (‖P a - P b‖ ^ 2)) * z b -/ ring
end Y
end
end

-- Module Ext
def Ext.Facts : Prop :=
  (((9 : ℕ) ≤ Numerics.«nO») ∧ ((Numerics.«nP» ≤ (Numerics.«nB»)) ∧ ((∀ «m» : ℕ, «m» < Numerics.«nP» → (∀ «k» : ℕ, «k» < (5 : ℕ) → ((Numerics.«bg» «m» «k») = (Numerics.«egL» «m» «k»)))) ∧ (∀ «m» : ℕ, «m» < (Numerics.«nB») → ((0 : ℝ) < (Numerics.«bg» «m» (0 : ℕ))))))) ∧
  (∀ … (the rest restates the numerics in Lean)
section
noncomputable section
namespace Y
open QM Finset Numerics
open scoped RealInnerProductSpace
def ee (l : ℕ) := G (lg l)
def pp (l : ℕ) := comb nO (pro l) chL
def rr (l : ℕ) := ee l - pp l
def zz (l : ℕ) := ee l + comb nO (bz l) chL
def kk (r : ℝ) := yuk r - (KK 1).f r + uzero
def GG (Ψ : Fock) (a b : ℕ × ℕ) := Ga Ψ (chL a.1) (chL a.2) (chL b.1) (chL b.2)
theorem flat (n) (f : ℕ → ℝ) : ∑ c ∈ range (n * n), f c = ∑ a ∈ R2 n, f (a.1 * n + a.2) := by
  rw [sum_R2, ← sum_range_div_mod]; /-> ⊢ ∑ c ∈ range (n * n), f c = ∑ p ∈ range (n * n), f ((p / n, p % n).1 * n + (p / n, p % n).2) -/ simp only [Nat.div_add_mod']
theorem unflat {n} {a : ℕ × ℕ} (h : a ∈ R2 n) : (a.1 * n + a.2) / n = a.1 ∧ (a.1 * n + a.2) % n = a.2 := by
  have := (mem_R2.1 h).2
  --> this : a.2 < n
  exact (Nat.div_mod_unique (by omega)).2 ⟨by ring, this⟩
theorem mask9 {n} (h : 9 ≤ n) (f : ℕ × ℕ → ℝ) : ∑ a ∈ R2 n, (if a.1 < 9 ∧ a.2 < 9 then f a else 0) = ∑ a ∈ R2 9, f a := by
  rw [← sum_filter]; congr 1; ext a; simp only [mem_filter, mem_R2]; /-> a : ℕ × ℕ  ⊢ (a.1 < n ∧ a.2 < n) ∧ a.1 < 9 ∧ a.2 < 9 ↔ a.1 < 9 ∧ a.2 < 9 -/ omega
theorem tri {n} {T F : ℕ → ℕ → ℝ} (sy : ∀ i j, F i j = F j i) (h : ∀ i < n, ∀ j < n, j ≤ i → T i j = F i j) {i j} (hi : i < n) (hj : j < n) :
    T (max i j) (min i j) = F i j := by rw [h _ (by omega) _ (by omega) min_le_max, symm_mm sy]
theorem theta_eq (l m) : theta (max l m) (min l m) = TH tau dw l m := by
  rw [← symm_mm (F := TH tau dw) fun _ _ => by simp only [TH, mul_comm], theta, if_pos min_le_max]
  --> ⊢ ∑ k ∈ range 2, ∑ i ∈ range 9, ∑ j ∈ range 9, tsp (max l m) k i j * tsd (min l m) k i j = TH tau dw (max l m) (min l m)
  simp only [TH, sum_R2, mul_div_assoc]; /-> ⊢ … = ∑ x ∈ range 2, ∑ x_1 ∈ range 9, ∑ x_2 ∈ range 9, TT tau x (max l m) x_1 x_2 * (TT tau x (min l m) x_1 x_2 / dw x x_1 x_2) -/ rfl
theorem kmat_symm (l m) : kmat l m = kmat m l := by rw [kmat, kmat, max_comm, min_comm, mul_comm (kscale l)]
structure F1 : Prop where
  R : Rad.Facts
  L : EriL.Facts
  Q : BlkQ.Facts
  E : Ext.Facts
namespace F1
variable (H : F1) {l m p q : ℕ}
include H
theorem ep (h : m < nP) : 0 < egL m 0 := (H.L.1 m h).1
theorem lp (h : l < nL) : 0 < lg l 0 := (H.E.2.1 l h).1
theorem ml (h : l < nL) : mate l < nL := (H.E.2.1 l h).2.1
theorem mm (h : l < nL) : mate (mate l) = l := (H.E.2.1 l h).2.2.1
theorem ts (h : l < nL) (a : p < 9) (b : q < 9) : tau (mate l) q p = tau l p q := (H.E.2.1 l h).2.2.2 p a q b
theorem inv (f : ℕ → ℝ) : ∑ l ∈ range nL, f (mate l) = ∑ l ∈ range nL, f l := sum_invol (fun _ h => ⟨H.ml h, H.mm h⟩) f
theorem S (p q) : ip (chL p) (chL q) = ovS p q :=
  (bf_comb2 ..).trans (sumc fun a ha => congrArg _ (sumc fun b hb => congrArg (· * _) (ip_G (H.ep ha) (H.ep hb))))
theorem SE (h : l < nL) (p) : ip (ee l) (chL p) = ovE l p :=
  (lin_comb ..).trans (sumc fun b hb => congrArg (· * _) (ip_G (H.lp h) (H.ep hb)))
theorem ZZ (a : l < nL) (b : m < nL) : ovZZ (max l m) (min l m) = ip (zz l) (zz m) := by
  refine tri (F := fun l m => ip (zz l) (zz m)) (fun _ _ => ip_symm _ _) (fun l a m b c => ?_) a b
  --> a✝ : l✝ < nL;  b✝ : m✝ < nL;  c : m ≤ l  ⊢ ovZZ l m = (ip (zz l)) (zz m)
  have z (p) : ip (chL p) (zz m) = ovZ m p := by rw [zz, map_add, lin_comb, ip_symm, H.SE b]; simp only [H.S]; /-> ⊢ ovE m p + ∑ x ∈ range nO, ovS p x * bz m x = ovZ m p -/ rfl
  rw [ovZZ, if_pos c, zz, map_add, LinearMap.add_apply, bf_comb]; simp only [z]
  --> ⊢ gov (lg l 0) (lg l 1) (lg l 2) (lg l 3) (lg l 4) (lg m 0) (lg m 1) (lg m 2) (lg m 3) (lg m 4) + ∑ p ∈ range nO, ovE l p * bz m p + ∑ p ∈ range nO, bz l p * ovZ m p = (ip (ee l)) (zz m) + ∑ p ∈ range nO, bz l p * ovZ m p
  rw [zz, map_add, lin_comb]; simp only [H.SE a]; rw [ee, ee, ip_G (H.lp a) (H.lp b)]; /-> ⊢ … = OV (lg l) (lg m) + ∑ p ∈ range nO, ovE l p * bz m p + ∑ p ∈ range nO, bz l p * ovZ m p -/ rfl
theorem baz {u} (hu : Test u) :
    bl (R2 nO) (R2 nO) (fun a b => binvQ (a.1 * nO + a.2) (b.1 * nO + b.2)) (fun a => l2 u (chL a.1, chL a.2)) (fun a => l2 u (chL a.1, chL a.2))
    - 2 * bl (R2 9) (R2 nO) (fun i a => ∑ k ∈ range bnbQ, bwQ k (a.1 * nO + a.2) * gback k i.1 i.2 (bixQ k (a.1 * nO + a.2))) (fun a => l2 u (chL a.1, chL a.2)) (fun a => l2 u (chL a.1, chL a.2))
    + bl (R2 9) (R2 9) (fun i j => ∑ k ∈ range bnbQ, ∑ t ∈ range (bszQ k), ghat k i.1 i.2 t * ghat k j.1 j.2 t - ∑ l ∈ range nL, tauT i.1 i.2 l * qEI l j.1 j.2) (fun a => l2 u (chL a.1, chL a.2)) (fun a => l2 u (chL a.1, chL a.2))
    + 2 * bl (R2 9) (range nL) (fun i l => tau l i.1 i.2) (fun a => l2 u (chL a.1, chL a.2)) (fun l => l2 u (ee l, ee (mate l))) ≤ ∫ y, kk ‖y 0 - y 1‖ * u y ^ 2 := by
  have ok := KK_ok H.R 0
  --> ok : (KK 0).ok
  set x := fun a : ℕ × ℕ => l2 u (chL a.1, chL a.2)
  --> ⊢ (bl (R2 nO) (R2 nO) … x x - 2 * bl (R2 9) (R2 nO) … x x + bl (R2 9) (R2 9) … x x + 2 * bl (R2 9) (range nL) (fun i l => tau l i.1 i.2) x fun l => l2 u (ee l, ee (mate l))) ≤ …
  set y := fun l => l2 u (ee l, ee (mate l))
  --> ⊢ … + 2 * bl (R2 9) (range nL) (fun i l => tau l i.1 i.2) x y ≤ …
  let J (a b c d : O) := inter (Ker.wt ok) (mul a b) (mul c d)
  have J1 (a b c d) : J a b c d = J b a d c := by simp only [J]; /-> ⊢ ((inter ⋯) ((mul a) b)) ((mul c) d) = ((inter ⋯) ((mul b) a)) ((mul d) c) -/ rw [mul_symm a, mul_symm c]
  have J2 (a b c d) : J a b c d = J c d a b := inter_symm (k := (KK 0).f) _ _ _
  have JG {a b c d : Gs} (h1 : 0 < a 0) (h2 : 0 < b 0) (h3 : 0 < c 0) (h4 : 0 < d 0) : J (G a) (G b) (G c) (G d) = ap2 qint (MU a b) (MU c d) := by
    simp only [J]; rw [G_mul h1 h2, G_mul h3 h4, Ker.inter ok (MU_pos h1 h2) (MU_pos h3 h4)]; /-> ⊢ MU a b 4 * MU c d 4 * (KK 0).v (MU a b 0 + MU c d 0) (DS (MU a b) (MU c d)) = ap2 qint (MU a b) (MU c d) -/ rfl
  let ρ (i) (a : ℕ × ℕ) := rhoQ i (a.1 * nO + a.2)
  let g (i : Σ _ : ℕ, ℕ) (a : ℕ × ℕ) := ghat i.1 a.1 a.2 i.2
  let A (i) := ∑ a ∈ R2 nO, ρ i a * x a
  let B (i) := ∑ a ∈ R2 9, g i a * x a
  let ξ (a) := ∑ i ∈ BIQ, (A i - B i) * ρ i a
  let η (l) := ∑ a ∈ R2 9, tau l a.1 a.2 * x a
  have main : 2 * (∑ a ∈ R2 nO, ξ a * x a + ∑ l ∈ range nL, η l * y l) ≤ bl (R2 nO) (R2 nO) (fun a b => J (chL a.1) (chL b.1) (chL a.2) (chL b.2)) ξ ξ +
      bl (R2 nO) (range nL) (fun a l => J (chL a.1) (ee l) (chL a.2) (ee (mate l))) ξ η + bl (range nL) (R2 nO) (fun l a => J (ee l) (chL a.1) (ee (mate l)) (chL a.2)) η ξ +
      bl (range nL) (range nL) (fun l m => J (ee l) (ee m) (ee (mate l)) (ee (mate m))) η η + ∫ y, kk ‖y 0 - y 1‖ * u y ^ 2 := by
    have := bazley2 (k := fun x => kk ‖x‖) ((yuk_wt.sub (Ker.wt (KK_ok H.R 1))).add (Weight.const _)) (Ker.wt ok) (fun x hx => (rad_all H.R (norm_pos_iff.2 hx)).1) hu
      ((R2 nO).disjSum (range nL)) (Sum.elim (fun a => (chL a.1, chL a.2)) fun l => (ee l, ee (mate l))) (Sum.elim ξ η)
    simp only [tr, sum_disjSum, Sum.elim_inl, Sum.elim_inr, sum_add_distrib, J, x, y] at this ⊢; linarith
  have h1 : bl (R2 nO) (R2 nO) (fun a b => J (chL a.1) (chL b.1) (chL a.2) (chL b.2)) ξ ξ ≤ ∑ i ∈ BIQ, (A i - B i) ^ 2 := by
    refine le_trans (le_of_eq ?_) (blk'Q H.Q (fun a b => by simp only [bGQ, eriL, max_comm, min_comm]) _)
    --> ⊢ … = bl (range bNQ) (range bNQ) bGQ (fun a => ∑ i ∈ BIQ, (A i - B i) * rhoQ i a) fun a => ∑ i ∈ BIQ, (A i - B i) * rhoQ i a
    simp only [tr, show bNQ = nO * nO from rfl, flat]
    --> ⊢ ∑ i ∈ R2 nO, ∑ j ∈ R2 nO, J (chL i.1) (chL j.1) (chL i.2) (chL j.2) * (ξ i * ξ j) = ∑ a ∈ R2 nO, ∑ a_1 ∈ R2 nO, bGQ (a.1 * nO + a.2) (a_1.1 * nO + a_1.2) * ((∑ i ∈ BIQ, (A i - B i) * rhoQ i (a.1 * nO + a.2)) * ∑ i ∈ BIQ, (A i - B i) * rhoQ i (a_1.1 * nO + a_1.2))
    refine sum_congr rfl fun a ha => sum_congr rfl fun b hb => congrArg (· * _) ?_
    --> a : ℕ × ℕ;  ha : a ∈ R2 nO;  b : ℕ × ℕ;  hb : b ∈ R2 nO
    --> ⊢ J (chL a.1) (chL b.1) (chL a.2) (chL b.2) = bGQ (a.1 * nO + a.2) (b.1 * nO + b.2)
    simp only [bGQ, show enL = nO from rfl, unflat ha, unflat hb]
    --> ⊢ J (chL a.1) (chL b.1) (chL a.2) (chL b.2) = eriL a.1 b.1 a.2 b.2
    rw [mem_R2] at ha hb; /-> ha : a.1 < nO ∧ a.2 < nO;  hb : b.1 < nO ∧ b.2 < nO -/ exact (eri_eqL H.R H.L H.L.2.2.1 ok ha.1 hb.1 ha.2 hb.2).symm
  have h2 : bl (R2 nO) (range nL) (fun a l => J (chL a.1) (ee l) (chL a.2) (ee (mate l))) ξ η = bl (range nL) (R2 nO) (fun l a => J (ee l) (chL a.1) (ee (mate l)) (chL a.2)) η ξ :=
    tr_T.trans (tr_congr fun _ _ _ _ => by rw [J1]; /-> x✝³ : ℕ;  x✝² : x✝³ ∈ range nL;  x✝¹ : ℕ × ℕ;  x✝ : x✝¹ ∈ R2 nO  ⊢ J (ee x✝³) (chL x✝¹.1) (ee (mate x✝³)) (chL x✝¹.2) * (ξ x✝¹ * η x✝³) = J (ee x✝³) (chL x✝¹.1) (ee (mate x✝³)) (chL x✝¹.2) * (η x✝³ * ξ x✝¹) -/ ring)
  have qc (i) (hi : i ∈ R2 9) (a) (ha : a ∈ R2 nO) : qIC i.1 i.2 (a.1 * nO + a.2) = ∑ l ∈ range nL, tau l i.1 i.2 * J (ee l) (chL a.1) (ee (mate l)) (chL a.2) := by
    have k (i j) {a b} (ha : a < nP) (h : b ≤ a) : qIA a b i j = ∑ l ∈ range nL, tau l i j * J (ee l) (ggL a) (ee (mate l)) (ggL b) := by
      rw [qIA, if_pos h]; refine sumc fun l hl => ?_
      --> l : ℕ;  hl : l < nL  ⊢ tauT i j l * qEA a b l = tau l i j * J (ee l) (ggL a) (ee (mate l)) (ggL b)
      rw [qEA, if_pos h]; /-> ⊢ tauT i j l * qint (prE l a 0) (prE l a 1) (prE l a 2) (prE l a 3) (prE l a 4) (prE (mate l) b 0) (prE (mate l) b 1) (prE (mate l) b 2) (prE (mate l) b 3) (prE (mate l) b 4) = … -/ exact congrArg _ (JG (H.lp hl) (H.ep ha) (H.lp (H.ml hl)) (H.ep (by omega))).symm
    have e := bf_comb2 (∑ l ∈ range nL, tau l i.1 i.2 • (inter (Ker.wt ok)).compl₁₂ (mul (ee l)) (mul (ee (mate l)))) nP (eCL a.1) ggL nP (eCL a.2) ggL
    --> e : ((∑ l ∈ range nL, tau l i.1 i.2 • LinearMap.compl₁₂ (inter ⋯) (mul (ee l)) (mul (ee (mate l)))) (comb nP (eCL a.1) ggL)) (comb nP (eCL a.2) ggL) = ∑ i_1 ∈ range nP, eCL a.1 i_1 * ∑ j ∈ range nP, ((∑ l ∈ range nL, tau l i.1 i.2 • LinearMap.compl₁₂ (inter ⋯) (mul (ee l)) (mul (ee (mate l)))) (ggL i_1)) (ggL j) * eCL a.2 j
    simp only [LinearMap.sum_apply, LinearMap.smul_apply, LinearMap.compl₁₂_apply, smul_eq_mul] at e
    --> e : ∑ d ∈ range nL, tau d i.1 i.2 * ((inter ⋯) ((mul (ee d)) (comb nP (eCL a.1) ggL))) ((mul (ee (mate d))) (comb nP (eCL a.2) ggL)) = ∑ x ∈ range nP, eCL a.1 x * ∑ x_1 ∈ range nP, (∑ d ∈ range nL, tau d i.1 i.2 * ((inter ⋯) ((mul (ee d)) (ggL x))) ((mul (ee (mate d))) (ggL x_1))) * eCL a.2 x_1
    refine .trans ?_ e.symm
    --> ⊢ qIC i.1 i.2 (a.1 * nO + a.2) = ∑ x ∈ range nP, eCL a.1 x * ∑ x_1 ∈ range nP, (∑ d ∈ range nL, tau d i.1 i.2 * ((inter ⋯) ((mul (ee d)) (ggL x))) ((mul (ee (mate d))) (ggL x_1))) * eCL a.2 x_1
    simp only [qIC, unflat ha, qIB]
    --> ⊢ ∑ x ∈ range nP, eCL a.1 x * ∑ x_1 ∈ range nP, (if x_1 ≤ x then qIA x x_1 i.1 i.2 else qIA x_1 x i.2 i.1) * eCL a.2 x_1 = …
    refine sumc fun a ha => congrArg _ (sumc fun b hb => congrArg (· * _) ?_)
    --> ha✝ : a✝ ∈ R2 nO
    --> e : ∑ d ∈ range nL, tau d i.1 i.2 * ((inter ⋯) ((mul (ee d)) (comb nP (eCL a✝.1) ggL))) ((mul (ee (mate d))) (comb nP (eCL a✝.2) ggL)) = ∑ x ∈ range nP, eCL a✝.1 x * ∑ x_1 ∈ range nP, … * eCL a✝.2 x_1
    --> a : ℕ;  ha : a < nP;  b : ℕ;  hb : b < nP
    --> ⊢ (if b ≤ a then qIA a b i.1 i.2 else qIA b a i.2 i.1) = ∑ d ∈ range nL, tau d i.1 i.2 * ((inter ⋯) ((mul (ee d)) (ggL a))) ((mul (ee (mate d))) (ggL b))
    split_ifs with z
    --> z : b ≤ a  ⊢ qIA a b i.1 i.2 = …
    · exact k _ _ ha z
    --> z : ¬b ≤ a  ⊢ qIA b a i.2 i.1 = …
    rw [k _ _ hb (by omega), ← H.inv]; rw [mem_R2] at hi
    --> hi : i.1 < 9 ∧ i.2 < 9
    --> ⊢ ∑ l ∈ range nL, tau (mate l) i.2 i.1 * J (ee (mate l)) (ggL b) (ee (mate (mate l))) (ggL a) = …
    exact sumc fun l hl => by rw [H.mm hl, H.ts hl hi.1 hi.2, J2]
  have h3 : bl (range nL) (R2 nO) (fun l a => J (ee l) (chL a.1) (ee (mate l)) (chL a.2)) η ξ = ∑ i ∈ BIQ, (A i - B i) * B i := by
    simp only [ξ, η, mul_comm _ (ρ _ _)]
    --> ⊢ (bl (range nL) (R2 nO) … (fun l => ∑ a ∈ R2 9, tau l a.1 a.2 * x a) fun a => ∑ x ∈ BIQ, ρ x a * (A x - B x)) = ∑ i ∈ BIQ, (A i - B i) * B i
    rw [bl_conj, bl, tr_T]; refine .trans (tr_congr fun k hk i hi => ?_) (bl_row (A := g) (y := x))
    --> k : (_ : ℕ) × ℕ;  hk : k ∈ BIQ;  i : ℕ × ℕ;  hi : i ∈ R2 9
    --> ⊢ (∑ i_1 ∈ range nL, tau i_1 i.1 i.2 * ∑ j ∈ R2 nO, J (ee i_1) (chL j.1) (ee (mate i_1)) (chL j.2) * ρ k j) * (x i * (A k - B k)) = g k i * ((A k - B k) * x i)
    rw [mul_comm (x i)]; congr 1
    --> ⊢ ∑ i_1 ∈ range nL, … = g k i
    obtain ⟨k, t⟩ := k
    --> k t : ℕ;  hk : ⟨k, t⟩ ∈ BIQ
    --> ⊢ ∑ i_1 ∈ range nL, tau i_1 i.1 i.2 * ∑ j ∈ R2 nO, … * ρ ⟨k, t⟩ j = g ⟨k, t⟩ i
    simp only [BIQ, mem_sigma, mem_range] at hk
    --> hk : k < bnbQ ∧ t < bszQ k
    have := rho_sumQ H.Q (qIC i.1 i.2) hk.1 hk.2
    --> this : ∑ a ∈ range (bszQ k), bRQ k t a • (qIC i.1 i.2 (boneQ k a) + bsgQ k a • qIC i.1 i.2 (btwoQ k a)) = ∑ a ∈ range bNQ, rhoQ ⟨k, t⟩ a • qIC i.1 i.2 a
    rw [← sum_cut hk.2 fun a _ h => by rw [bR_zQ k t a h, zero_smul], show bNQ = nO * nO from rfl, flat] at this
    --> this : ∑ i_1 ∈ range t.succ, bRQ k t i_1 • (qIC i.1 i.2 (boneQ k i_1) + bsgQ k i_1 • qIC i.1 i.2 (btwoQ k i_1)) = ∑ a ∈ R2 nO, rhoQ ⟨k, t⟩ (a.1 * nO + a.2) • qIC i.1 i.2 (a.1 * nO + a.2)
    rw [← sum_assoc']; refine .trans ?_ this.symm
    --> ⊢ ∑ i_1 ∈ R2 nO, (∑ k ∈ range nL, tau k i.1 i.2 * J (ee k) (chL i_1.1) (ee (mate k)) (chL i_1.2)) * ρ ⟨k, t⟩ i_1 = ∑ a ∈ R2 nO, rhoQ ⟨k, t⟩ (a.1 * nO + a.2) • qIC i.1 i.2 (a.1 * nO + a.2)
    exact sum_congr rfl fun a ha => by rw [qc i hi a ha]; /-> a : ℕ × ℕ;  ha : a ∈ R2 nO  ⊢ (∑ k ∈ range nL, tau k i.1 i.2 * J (ee k) (chL a.1) (ee (mate k)) (chL a.2)) * ρ ⟨k, t⟩ a = rhoQ ⟨k, t⟩ (a.1 * nO + a.2) • ∑ l ∈ range nL, tau l i.1 i.2 * J (ee l) (chL a.1) (ee (mate l)) (chL a.2) -/ exact mul_comm _ _
  have h4 : bl (range nL) (range nL) (fun l m => J (ee l) (ee m) (ee (mate l)) (ee (mate m))) η η = bl (R2 9) (R2 9) (fun i j => ∑ l ∈ range nL, tauT i.1 i.2 l * qEI l j.1 j.2) x x := by
    refine .trans (tr_congr fun l hl m hm => congrArg (· * _) (.symm ?_)) (bl_conj (A := qEF) (fun l (a : ℕ × ℕ) => tau l a.1 a.2) (fun l (a : ℕ × ℕ) => tau l a.1 a.2) x x)
    --> l : ℕ;  hl : l ∈ range nL;  m : ℕ;  hm : m ∈ range nL
    --> ⊢ qEF l m = J (ee l) (ee m) (ee (mate l)) (ee (mate m))
    refine tri (T := qEE) (F := fun l m => J (ee l) (ee m) (ee (mate l)) (ee (mate m))) (fun _ _ => J1 ..) (fun l a m b c => ?_) (mem_range.1 hl) (mem_range.1 hm)
    --> hl : l✝ ∈ range nL;  hm : m✝ ∈ range nL;  a : l < nL;  b : m < nL;  c : m ≤ l
    --> ⊢ qEE l m = J (ee l) (ee m) (ee (mate l)) (ee (mate m))
    rw [qEE, if_pos c]; exact (JG (H.lp a) (H.lp b) (H.lp (H.ml a)) (H.lp (H.ml b))).symm
  have h5 : ∑ a ∈ R2 nO, ξ a * x a = ∑ i ∈ BIQ, (A i - B i) * A i := sum_assoc' ..
  have h6 : ∑ l ∈ range nL, η l * y l = bl (R2 9) (range nL) (fun i l => tau l i.1 i.2) x y := by simp only [η, sum_mul, mul_assoc]; /-> ⊢ ∑ x_1 ∈ range nL, ∑ x_2 ∈ R2 9, tau x_1 x_2.1 x_2.2 * (x x_2 * y x_1) = … -/ exact sum_comm
  have e (i a : ℕ × ℕ) : ∑ k ∈ range bnbQ, bwQ k (a.1 * nO + a.2) * gback k i.1 i.2 (bixQ k (a.1 * nO + a.2)) = ∑ k ∈ BIQ, g k i * ρ k a := by
    simp only [BIQ, sum_sigma, gback, mul_sum, g, ρ, rhoQ, mul_left_comm]
  have e' (i j : ℕ × ℕ) : ∑ k ∈ range bnbQ, ∑ t ∈ range (bszQ k), ghat k i.1 i.2 t * ghat k j.1 j.2 t = ∑ k ∈ BIQ, g k i * g k j := by rw [BIQ, sum_sigma]
  have h7 : ∑ i ∈ BIQ, A i * A i - 2 * ∑ i ∈ BIQ, B i * A i + ∑ i ∈ BIQ, B i * B i = 2 * ∑ i ∈ BIQ, (A i - B i) * A i - 2 * ∑ i ∈ BIQ, (A i - B i) * B i - ∑ i ∈ BIQ, (A i - B i) ^ 2 := by
    simp only [mul_sum, ← sum_add_distrib, ← sum_sub_distrib]; /-> ⊢ ∑ x ∈ BIQ, (A x * A x - 2 * (B x * A x) + B x * B x) = ∑ x ∈ BIQ, (2 * ((A x - B x) * A x) - 2 * ((A x - B x) * B x) - (A x - B x) ^ 2) -/ exact sum_congr rfl fun _ _ => by ring
  have g1 : bl (R2 nO) (R2 nO) (fun a b => binvQ (a.1 * nO + a.2) (b.1 * nO + b.2)) x x = ∑ i ∈ BIQ, A i * A i := by simp only [binv_eqQ]; /-> ⊢ bl (R2 nO) (R2 nO) (fun a b => ∑ i ∈ BIQ, rhoQ i (a.1 * nO + a.2) * rhoQ i (b.1 * nO + b.2)) x x = ∑ i ∈ BIQ, A i * A i -/ exact bl_gram BIQ ρ ρ
  have g2 : bl (R2 9) (R2 nO) _ x x = ∑ i ∈ BIQ, B i * A i := bl_gram BIQ g ρ
  --> g2 : bl (R2 9) (R2 nO) (fun i j => ∑ k ∈ BIQ, g k i * ρ k j) x x = ∑ i ∈ BIQ, B i * A i
  have g3 : bl (R2 9) (R2 9) _ x x = ∑ i ∈ BIQ, B i * B i := bl_gram BIQ g g
  --> g3 : bl (R2 9) (R2 9) (fun i j => ∑ k ∈ BIQ, g k i * g k j) x x = ∑ i ∈ BIQ, B i * B i
  rw [h2, h3, h4, h5, h6] at main
  --> main : 2 * (∑ i ∈ BIQ, (A i - B i) * A i + bl (R2 9) (range nL) (fun i l => tau l i.1 i.2) x y) ≤ … + ∑ i ∈ BIQ, (A i - B i) * B i + ∑ i ∈ BIQ, (A i - B i) * B i + bl (R2 9) (R2 9) (fun i j => ∑ l ∈ range nL, tauT i.1 i.2 l * qEI l j.1 j.2) x x + …
  simp only [e, e']; rw [g1, g2, bl, tr_sub]; simp only [bl] at main g3 h1 ⊢; linarith
theorem split (Ψ : Fock) : tr (R2 9) (range nL) (fun i l => tau l i.1 i.2) (fun i l => Ga Ψ (chL i.1) (chL i.2) (ee l) (ee (mate l))) =
    tr (R2 9) (R2 nO) (fun i a => ∑ l ∈ range nL, tauT i.1 i.2 l * propro a.1 a.2 l) (GG Ψ) +
    ∑ l ∈ range nL, ∑ i ∈ R2 9, tau l i.1 i.2 * Ga Ψ (chL i.1) (chL i.2) (rr l) (zz (mate l)) +
    ∑ k ∈ range 8, ∑ l ∈ range nL, zm (mate l) k * ∑ i ∈ R2 9, tau l i.1 i.2 * Ga Ψ (chL i.1) (chL i.2) (rr l) (chL k) := by
  obtain ⟨T, e⟩ : ∃ T : ℕ → BF, ∀ l f g, ∑ i ∈ R2 9, tau l i.1 i.2 * Ga Ψ (chL i.1) (chL i.2) f g = T l f g :=
    ⟨fun l => ∑ i ∈ R2 9, tau l i.1 i.2 • Ga Ψ (chL i.1) (chL i.2), by simp⟩
  have s : ∑ l ∈ range nL, T l (ee l) (pp (mate l)) = ∑ l ∈ range nL, T l (pp l) (ee (mate l)) := by
    rw [← H.inv]; refine sumc fun l hl => ?_
    --> l : ℕ;  hl : l < nL
    --> ⊢ ((T (mate l)) (ee (mate l))) (pp (mate (mate l))) = ((T l) (pp l)) (ee (mate l))
    rw [← e, ← e, ← sum_R2_swap, H.mm hl]
    --> ⊢ ∑ a ∈ R2 9, tau (mate l) (a.2, a.1).1 (a.2, a.1).2 * ((Ga Ψ (chL (a.2, a.1).1) (chL (a.2, a.1).2)) (ee (mate l))) (pp l) = ∑ i ∈ R2 9, tau l i.1 i.2 * ((Ga Ψ (chL i.1) (chL i.2)) (pp l)) (ee (mate l))
    exact sum_congr rfl fun i hi => by rw [Ga_swap, H.ts hl (mem_R2.1 hi).1 (mem_R2.1 hi).2]
  have p : tr (R2 9) (R2 nO) (fun i a => ∑ l ∈ range nL, tauT i.1 i.2 l * propro a.1 a.2 l) (GG Ψ) = ∑ l ∈ range nL, T l (pp l) (pp (mate l)) := by
    rw [tr_sum]; simp only [← e]; refine sumc fun l _ => sum_congr rfl fun i _ => ?_
    --> l : ℕ;  x✝¹ : l < nL;  i : ℕ × ℕ;  x✝ : i ∈ R2 9
    --> ⊢ ∑ j ∈ R2 nO, (fun i a => tauT i.1 i.2 l * propro a.1 a.2 l) i j * GG Ψ i j = tau l i.1 i.2 * ((Ga Ψ (chL i.1) (chL i.2)) (pp l)) (pp (mate l))
    simp only [pp, bf_comb2, sum_R2, mul_sum, tauT, propro, GG]; /-> ⊢ ∑ x ∈ range nO, ∑ x_1 ∈ range nO, tau l i.1 i.2 * (pro l x * pro (mate l) x_1) * ((Ga Ψ (chL i.1) (chL i.2)) (chL x)) (chL x_1) = ∑ x ∈ range nO, ∑ i_1 ∈ range nO, tau l i.1 i.2 * (pro l x * (((Ga Ψ (chL i.1) (chL i.2)) (chL x)) (chL i_1) * pro (mate l) i_1)) -/ exact sumc fun _ _ => sumc fun _ _ => by ring
  have z (L : O →ₗ[ℝ] ℝ) (l) : L (zz l) = L (ee l) + L (pp l) - ∑ k ∈ range 8, zm l k * L (chL k) := by
    have := H.E.1.1
    --> this : 9 ≤ nO
    simp only [zz, pp, map_add, lin_comb, bz, mul_sub, sum_sub_distrib, add_sub_assoc]; congr 2
    --> ⊢ (∑ x ∈ range nO, L (chL x) * if x < 8 then zm l x else 0) = ∑ k ∈ range 8, zm l k * L (chL k)
    rw [← sum_cut (m := 8) (by omega) fun i _ _ => by rw [if_neg (by omega), mul_zero]]
    --> ⊢ (∑ i ∈ range 8, L (chL i) * if i < 8 then zm l i else 0) = ∑ k ∈ range 8, zm l k * L (chL k)
    exact sumc fun i hi => by rw [if_pos hi, mul_comm]
  rw [p, tr_T, tr]; simp only [e]; rw [sumc (n := nL) fun l _ => z (T l (rr l)) (mate l), sum_comm (s := range 8)]
  --> ⊢ ∑ x ∈ range nL, ((T x) (ee x)) (ee (mate x)) = ∑ l ∈ range nL, ((T l) (pp l)) (pp (mate l)) + ∑ i ∈ range nL, (((T i) (rr i)) (ee (mate i)) + ((T i) (rr i)) (pp (mate i)) - ∑ k ∈ range 8, zm (mate i) k * ((T i) (rr i)) (chL k)) + ∑ y ∈ range nL, ∑ x ∈ range 8, zm (mate y) x * ((T y) (rr y)) (chL x)
  simp only [sum_sub_distrib, sum_add_distrib]
  --> ⊢ … = … + (∑ x ∈ range nL, ((T x) (rr x)) (ee (mate x)) + ∑ x ∈ range nL, ((T x) (rr x)) (pp (mate x)) - ∑ x ∈ range nL, ∑ k ∈ range 8, zm (mate x) k * ((T x) (rr x)) (chL k)) + ∑ x ∈ range nL, ∑ k ∈ range 8, zm (mate x) k * ((T x) (rr x)) (chL k)
  simp only [rr, map_sub, LinearMap.sub_apply, sum_sub_distrib]; /-> ⊢ … = … + (∑ x ∈ range nL, ((T x) (ee x)) (ee (mate x)) - ∑ x ∈ range nL, ((T x) (pp x)) (ee (mate x)) + (∑ x ∈ range nL, ((T x) (ee x)) (pp (mate x)) - ∑ x ∈ range nL, ((T x) (pp x)) (pp (mate x))) - ∑ x ∈ range nL, ∑ x_1 ∈ range 8, zm (mate x) x_1 * (((T x) (ee x)) (chL x_1) - ((T x) (pp x)) (chL x_1))) + ∑ x ∈ range nL, ∑ x_1 ∈ range 8, zm (mate x) x_1 * (((T x) (ee x)) (chL x_1) - ((T x) (pp x)) (chL x_1)) -/ linarith
theorem two {ψ : Config 17 → ℝ} (hψ : Test ψ) (hP : Pauli 9 ψ) {Ψ} (hΨ : Fock.embed 9 ψ = Ψ) (n1 : ⟪Ψ, Ψ⟫ = 1) {M : ℕ → ℕ → ℝ}
    (hM : ∀ y c : ℕ → ℝ, 0 ≤ bl (range nL) (range nL) M y y + ∑ l ∈ range nL, c l * y l + 1 / 4 * bl (range nL) (range nL) kmat c c) :
    tr (R2 nO) (R2 nO) (fun a b => mtwo a.1 a.2 b.1 b.2) (GG Ψ) / 2 + tr (range nL) (range 9) mf (fun l i => ga Ψ (rr l) (chL i))
    - tr (range nL) (range nL) wr (fun l m => ga Ψ (rr l) (rr m)) - tr (range nL) (range nL) wz (fun l m => ga Ψ (zz l) (zz m))
    - tr (range nL) (range nL) M (fun l m => ga Ψ (rr l) (rr m)) - ∑ k ∈ range 8, lam k * dsum * (2 * ovS k k - ga Ψ (chL k) (chL k)) ≤ E2 ψ kk := by
  have R := @fun ι κ => Rep.tr (ι := ι) (κ := κ) l2 (fun a b => Ga (Fock.embed 9 ψ) a.1 a.2 b.1 b.2)
  --> R : ∀ (ι κ : Type) (s : Finset ι) (t : Finset κ) (A : ι → κ → ℝ) (a : ι → O × O) (b : κ → O × O), Rep l2 (fun a b => ((Ga (Fock.embed 9 ψ) a.1 a.2) b.1) b.2) (fun u => bl s t A (fun i => l2 u (a i)) fun j => l2 u (b j)) (tr s t A fun i j => ((Ga (Fock.embed 9 ψ) (a i).1 (a i).2) (b j).1) (b j).2)
  have b := lift2 hψ hP (k := kk) ((yuk_wt.sub (Ker.wt (KK_ok H.R 1))).add (Weight.const _))
    ((((R _ _ _ _ _ _ _).sub ((R _ _ _ _ _ _ _).mul 2)).add (R _ _ _ _ _ _ _)).add ((R _ _ _ _ _ _ _).mul 2)) fun u hu => H.baz hu
  rw [hΨ] at b; dsimp only at b; rw [H.split] at b
  obtain ⟨⟨n9, _⟩, _, ⟨hd, hl⟩, hs, hk, _⟩ := H.E
  --> n9 : 9 ≤ nO;  right✝¹ : nP ≤ nB ∧ (∀ m < nP, ∀ k < 5, bg m k = egL m k) ∧ ∀ m < nB, 0 < bg m 0
  --> left✝ : ∀ l < nL, 0 < lg l 0 ∧ mate l < nL ∧ mate (mate l) = l ∧ ∀ i < 9, ∀ j < 9, tau (mate l) j i = tau l i j
  --> hd : ∀ k < 2, ∀ i < 9, ∀ j < 9, 0 < dw k i j;  hl : ∀ k < 8, 0 < lam k;  hs : ∀ i < 9, ovS i i ≤ 1
  --> hk : psd nL fun l m => kmat l m - if l = m then 1e-13 else 0;  right✝ : True
  simp only [← H.S] at hs
  --> hs : ∀ i < 9, (ip (chL i)) (chL i) ≤ 1
  have ds : DD dw = dsum := by simp only [DD, sum_R2]; /-> ⊢ ∑ x ∈ range 2, ∑ x_1 ∈ range 9, ∑ x_2 ∈ range 9, dw x x_1 x_2 = dsum -/ rfl
  have m := ext_main Ψ chL tau dw hd hs (exists_inv (by norm_num) hk).1 kmat_symm hM rr fun l => zz (mate l)
  have h := sumle fun k hk => ext_hole Ψ chL tau dw hd hs nL (fun l => zm (mate l) k) rr (chL k) (hl k hk)
  simp only [sum_sub_distrib, ← tr_sum, ← mul_sum, ← theta_eq, ds, n1, H.S, mul_one, tr_add'] at h m
  have e1 : ∑ k ∈ range 8, ∑ l ∈ range nL, zm (mate l) k * ∑ i ∈ R2 9, (2 * tau l i.1 i.2 - tau l i.2 i.1) * ovS i.2 k * ga Ψ (rr l) (chL i.1) = tr (range nL) (range 9) mf (fun l i => ga Ψ (rr l) (chL i)) := by
    unfold mf; rw [tr_sum]; /-> ⊢ … = ∑ k ∈ range 8, tr (range nL) (range 9) (fun l i => zm (mate l) k * ∑ j ∈ range 9, (2 * tau l i j - tau l j i) * ovS j k) fun l i => ((ga Ψ) (rr l)) (chL i) -/ simp only [tr, sum_R2, mul_sum, sum_mul, mul_assoc]
  have e2 : tr (range nL) (range nL) kmat (fun l m => dsum * theta (max l m) (min l m) * ga Ψ (zz (mate l)) (zz (mate m))) = 4 * tr (range nL) (range nL) wz (fun l m => ga Ψ (zz l) (zz m)) := by
    rw [← tr_mul, tr, ← H.inv]; refine sumc fun l a => ?_
    --> l : ℕ;  a : l < nL
    --> ⊢ ∑ j ∈ range nL, kmat (mate l) j * (dsum * theta (max (mate l) j) (min (mate l) j) * ((ga Ψ) (zz (mate (mate l)))) (zz (mate j))) = ∑ j ∈ range nL, (fun i j => 4 * wz i j) l j * (fun l m => ((ga Ψ) (zz l)) (zz m)) l j
    rw [← H.inv]; /-> ⊢ ∑ l_1 ∈ range nL, kmat (mate l) (mate l_1) * (dsum * theta (max (mate l) (mate l_1)) (min (mate l) (mate l_1)) * ((ga Ψ) (zz (mate (mate l)))) (zz (mate (mate l_1)))) = … -/ exact sumc fun m b => by simp only [H.mm a, H.mm b, wz]; /-> m : ℕ;  b : m < nL  ⊢ kmat (mate l) (mate m) * (dsum * theta (max (mate l) (mate m)) (min (mate l) (mate m)) * ((ga Ψ) (zz l)) (zz m)) = 4 * (kmat (mate l) (mate m) * (dsum * theta (max (mate l) (mate m)) (min (mate l) (mate m))) / 4) * ((ga Ψ) (zz l)) (zz m) -/ ring
  have e3 : tr (range nL) (range nL) kmat (fun l m => ip (zz (mate l)) (zz (mate m)) * tr (R2 9) (R2 9) (fun i j => tau l i.1 i.2 * tau m j.1 j.2) (GG Ψ)) = tr (R2 9) (R2 9) (fun i j => ∑ l ∈ range nL, tauT i.1 i.2 l * kovI l j.1 j.2) (GG Ψ) := by
    refine .trans (tr_congr fun l hl m hm => ?_) (tr_conj (A := kov) (fun l (a : ℕ × ℕ) => tau l a.1 a.2) (fun l (a : ℕ × ℕ) => tau l a.1 a.2) _)
    --> l : ℕ;  hl : l ∈ range nL;  m : ℕ;  hm : m ∈ range nL
    --> ⊢ kmat l m * ((ip (zz (mate l))) (zz (mate m)) * …) = kov l m * tr (R2 9) (R2 9) (fun a b => tau l a.1 a.2 * tau m b.1 b.2) (GG Ψ)
    rw [kov, H.ZZ (H.ml (mem_range.1 hl)) (H.ml (mem_range.1 hm)), mul_assoc]
  have e4 : tr (R2 nO) (R2 nO) (fun a b => mtwo a.1 a.2 b.1 b.2) (GG Ψ) = tr (R2 nO) (R2 nO) (fun a b => binvQ (a.1 * nO + a.2) (b.1 * nO + b.2)) (GG Ψ) +
      (tr (R2 9) (R2 nO) (fun a b => 2 * mcross a.1 a.2 b.1 b.2) (GG Ψ) + tr (R2 9) (R2 9) (fun a b => mocc a.1 a.2 b.1 b.2) (GG Ψ)) := by
    simp only [mtwo, tr, add_mul, ite_mul, zero_mul, sum_add_distrib, sum_ite_irrel, sum_const_zero, mask9 n9]
  rw [e4]; simp only [mcross, mocc, tr_mul, tr_sub, tr_div] at b ⊢
  unfold wr; unfold GG at *; linarith
end F1
end Y
end
end

-- Module Pot
def Pot.Facts : Prop :=
  ((Numerics.«nV» ≤ (Numerics.«cnum»)) ∧ (((0 : ℝ) ≤ (Numerics.«heta»)) ∧ ((∀ «a» : ℕ, «a» < (Numerics.«nH») → ((Numerics.«sterm» «a») < (Numerics.«kn» (1 : ℕ)))) ∧ (∀ «j» : ℕ, «j» < (Numerics.«kn» (1 : ℕ)) → ((0 : ℝ) ≤ (Numerics.«kc» (1 : ℕ) «j»)))))) ∧
  True
section
noncomputable section
namespace Y
open QM Finset Numerics
open scoped RealInnerProductSpace
end Y
end
end

-- Module Cube
def Cube.Facts : Prop :=
  (∀ «j» : ℕ, «j» < (Numerics.«cnum») → (((0 : ℝ) < (Numerics.«cg» «j» (0 : ℕ))) ∧ (∀ «k» : ℕ, «k» < (3 : ℕ) → ((|(Numerics.«cg» «j» («k» + (1 : ℕ)))|) ≤ (30 : ℝ))))) ∧
  (∀ «f» : ℕ, «f» < (2 : ℕ) → ((«f» < (Numerics.«tnum»)) ∧ (((Numerics.«tfun» «f») = «f») ∧ ((∀ «k» : ℕ, … (the rest restates the numerics in Lean)
section
noncomputable section
namespace Y
open Finset Real Numerics
section
variable {s h l : ℝ}
theorem nodeup_ge (hs : 0 < s) (l0 : 0 ≤ l) (l1 : l ≤ 1) (x : ℝ) :
    exp (-(x + l * h) ^ 2 / s) ≤ (1 - l) * nodeup s h x + l * nodeup s h (x + h) := by
  refine le_trans (exp_le_exp.2 ?_) (convexOn_exp.2 trivial trivial (sub_nonneg.2 l1) l0 (by ring))
  --> ⊢ -(x + l * h) ^ 2 / s ≤ (1 - l) • ((h ^ 2 / 4 - x ^ 2) / s) + l • ((h ^ 2 / 4 - (x + h) ^ 2) / s)
  have : 0 ≤ (h * (l - 1 / 2)) ^ 2 / s := by positivity
  simp only [smul_eq_mul]; /-> ⊢ -(x + l * h) ^ 2 / s ≤ (1 - l) * ((h ^ 2 / 4 - x ^ 2) / s) + l * ((h ^ 2 / 4 - (x + h) ^ 2) / s) -/ linear_combination this
theorem nodelow_nonneg (x : ℝ) : 0 ≤ nodelow s h x := by simp only [nodelow]; /-> ⊢ 0 ≤ if h * (2 * |x| + h) / s < 0.9998761 then rexp (-x ^ 2 / s) / (1 + (h * (2 * |x| + h) / s) ^ 2 / 4) else 0 -/ positivity
theorem nodelow_le (hs : 0 < s) (hh : 0 ≤ h) (l0 : 0 ≤ l) (l1 : l ≤ 1) (x : ℝ) :
    (1 - l) * nodelow s h x + l * nodelow s h (x + h) ≤ exp (-(x + l * h) ^ 2 / s) := by
  have l2 := sub_nonneg.2 l1
  --> l2 : 0 ≤ 1 - l
  obtain ⟨D, hD⟩ : ∃ D, D = h * (2 * x + h) / s := ⟨_, rfl⟩
  have b (y) (hy : |2 * x + h| ≤ 2 * |y| + h) : nodelow s h y ≤ if |D| ≤ 1 then exp (-y ^ 2 / s) / (1 + D ^ 2 / 4) else 0 := by
    have : |D| ≤ h * (2 * |y| + h) / s := by rw [hD, abs_div, abs_mul, abs_of_nonneg hh, abs_of_pos hs]; /-> ⊢ h * |2 * x + h| / s ≤ h * (2 * |y| + h) / s -/ gcongr
    simp only [nodelow]; split_ifs
    --> h✝¹ : h * (2 * |y| + h) / s < 0.9998761;  h✝ : |D| ≤ 1
    --> ⊢ rexp (-y ^ 2 / s) / (1 + (h * (2 * |y| + h) / s) ^ 2 / 4) ≤ rexp (-y ^ 2 / s) / (1 + D ^ 2 / 4)
    · rw [← sq_abs D]; /-> ⊢ rexp (-y ^ 2 / s) / (1 + (h * (2 * |y| + h) / s) ^ 2 / 4) ≤ rexp (-y ^ 2 / s) / (1 + |D| ^ 2 / 4) -/ gcongr
    --> h✝¹ : h * (2 * |y| + h) / s < 0.9998761;  h✝ : ¬|D| ≤ 1
    --> ⊢ rexp (-y ^ 2 / s) / (1 + (h * (2 * |y| + h) / s) ^ 2 / 4) ≤ 0
    · linarith
    --> h✝¹ : ¬h * (2 * |y| + h) / s < 0.9998761;  h✝ : |D| ≤ 1  ⊢ 0 ≤ rexp (-y ^ 2 / s) / (1 + D ^ 2 / 4)
    · positivity
    --> h✝¹ : ¬h * (2 * |y| + h) / s < 0.9998761;  h✝ : ¬|D| ≤ 1  ⊢ 0 ≤ 0
    · rfl
  grw [b x (by grind), b (x + h) (by grind)]
  --> ⊢ (((1 - l) * if |D| ≤ 1 then rexp (-x ^ 2 / s) / (1 + D ^ 2 / 4) else 0) + l * if |D| ≤ 1 then rexp (-(x + h) ^ 2 / s) / (1 + D ^ 2 / 4) else 0) ≤ rexp (-(x + l * h) ^ 2 / s)
  split_ifs with d
  swap; /-> d : ¬|D| ≤ 1  ⊢ (1 - l) * 0 + l * 0 ≤ rexp (-(x + l * h) ^ 2 / s) -/ simp [exp_nonneg]
  --> d : |D| ≤ 1
  --> ⊢ (1 - l) * (rexp (-x ^ 2 / s) / (1 + D ^ 2 / 4)) + l * (rexp (-(x + h) ^ 2 / s) / (1 + D ^ 2 / 4)) ≤ rexp (-(x + l * h) ^ 2 / s)
  have e (c y : ℝ) (hc : |c| ≤ 1) (hy : -y ^ 2 / s + l * (1 - l) * h ^ 2 / s = -(x + l * h) ^ 2 / s + c * D) :
      exp (-y ^ 2 / s) ≤ exp (-(x + l * h) ^ 2 / s) * (1 + c * D + (c * D) ^ 2) := by
    have : 0 ≤ l * (1 - l) * h ^ 2 / s := by positivity
    have u := (abs_le.1 (abs_exp_sub_one_sub_id_le (x := c * D) (by rw [abs_mul]; exact mul_le_one₀ hc (abs_nonneg _) d))).2
    --> u : rexp (c * D) - 1 - c * D ≤ (c * D) ^ 2
    refine (exp_le_exp.2 ((le_add_of_nonneg_right this).trans_eq hy)).trans ?_
    --> ⊢ rexp (-(x + l * h) ^ 2 / s + c * D) ≤ rexp (-(x + l * h) ^ 2 / s) * (1 + c * D + (c * D) ^ 2)
    rw [exp_add]; gcongr; /-> ⊢ rexp (c * D) ≤ 1 + c * D + (c * D) ^ 2 -/ linarith
  grw [e l x (by grind) (by rw [hD]; ring), e (l - 1) (x + h) (by grind) (by rw [hD]; /-> ⊢ -(x + h) ^ 2 / s + l * (1 - l) * h ^ 2 / s = -(x + l * h) ^ 2 / s + (l - 1) * (h * (2 * x + h) / s) -/ ring)]
  --> ⊢ (1 - l) * (rexp (-(x + l * h) ^ 2 / s) * (1 + l * D + (l * D) ^ 2) / (1 + D ^ 2 / 4)) + l * (rexp (-(x + l * h) ^ 2 / s) * (1 + (l - 1) * D + ((l - 1) * D) ^ 2) / (1 + D ^ 2 / 4)) ≤ rexp (-(x + l * h) ^ 2 / s)
  have E := exp_pos (-(x + l * h) ^ 2 / s)
  --> E : 0 < rexp (-(x + l * h) ^ 2 / s)
  rw [← mul_div_assoc, ← mul_div_assoc, ← add_div, div_le_iff₀ (by positivity)]
  --> ⊢ (1 - l) * (rexp (-(x + l * h) ^ 2 / s) * (1 + l * D + (l * D) ^ 2)) + l * (rexp (-(x + l * h) ^ 2 / s) * …) ≤ rexp (-(x + l * h) ^ 2 / s) * (1 + D ^ 2 / 4)
  linear_combination mul_nonneg E.le (sq_nonneg (D * (l - 1 / 2)))
end
def cfun (f : ℕ) (x : ℕ → ℝ) := czero f + ∑ j ∈ range cnum, ccoef f j * exp (-(∑ k ∈ range 3, (x k - cg j (k + 1)) ^ 2) / cg j 0)
theorem leaf_ok (H : Cube.Facts) (n) (x : ℕ → ℝ) (hx : ∀ k < 3, tlo n k ≤ x k ∧ x k ≤ thi n k)
    (A : ∀ k < 3, 0 < tcells n k ∧ tlo n k < thi n k) (B : ∀ i < tcount n, tj n i < cnum) (C : tbad n = 0) : 0 ≤ cfun (tfun n) x := by
  let E (j) := exp (-(∑ k ∈ range 3, (x k - cg j (k + 1)) ^ 2) / cg j 0)
  have one (k) (hk : k < 3) : ∃ a < tcells n k, ∃ l : ℝ, 0 ≤ l ∧ 0 ≤ 1 - l ∧ ∀ j < cnum,
      (ccoef (tfun n) j < 0 → exp (-(x k - cg j (k + 1)) ^ 2 / cg j 0) ≤ (1 - l) * tfac n k a j + l * tfac n k (a + 1) j) ∧
      (¬ccoef (tfun n) j < 0 → 0 ≤ (1 - l) * tfac n k a j + l * tfac n k (a + 1) j ∧ (1 - l) * tfac n k a j + l * tfac n k (a + 1) j ≤ exp (-(x k - cg j (k + 1)) ^ 2 / cg j 0)) := by
    obtain ⟨p, q⟩ := A k hk
    --> p : 0 < tcells n k;  q : tlo n k < thi n k
    have hp : 0 < tstep n k := div_pos (sub_pos.2 q) (by positivity)
    obtain ⟨a, ha, u, v⟩ := QM.exists_mesh_cell (x := x k) (fun a => tlo n k + a * tstep n k) p
      ⟨by simpa using (hx k hk).1, by rw [tstep, mul_div_cancel₀ _ (by positivity)]; /-> ⊢ x k ≤ tlo n k + (thi n k - tlo n k) -/ linarith [hx k hk]⟩
    --> a : ℕ;  ha : a < tcells n k;  u : tlo n k + ↑a * tstep n k ≤ x k
    --> v : x k ≤ tlo n k + ↑(a + 1) * tstep n k
    obtain ⟨l, hl⟩ : ∃ l, x k = tlo n k + a * tstep n k + l * tstep n k := ⟨(x k - (tlo n k + a * tstep n k)) / tstep n k, by field_simp; /-> ⊢ x k = tlo n k + ↑a * tstep n k + (x k - (tlo n k + ↑a * tstep n k)) -/ ring⟩
    push_cast at u v
    --> v : x k ≤ tlo n k + (↑a + 1) * tstep n k
    have l0 : 0 ≤ l := by nlinarith
    have l1 : l ≤ 1 := by nlinarith
    refine ⟨a, ha, l, l0, sub_nonneg.2 l1, fun j hj => ?_⟩
    --> j : ℕ;  hj : j < cnum
    have e1 : x k - cg j (k + 1) = tlo n k + a * tstep n k - cg j (k + 1) + l * tstep n k := by linarith
    have e2 : tlo n k + (a + 1 : ℕ) * tstep n k - cg j (k + 1) = tlo n k + a * tstep n k - cg j (k + 1) + tstep n k := by push_cast; /-> ⊢ tlo n k + (↑a + 1) * tstep n k - cg j (k + 1) = tlo n k + ↑a * tstep n k - cg j (k + 1) + tstep n k -/ ring
    constructor <;> intro c <;> simp only [tfac, c, if_true, if_false, e1, e2]
    --> c : ccoef (tfun n) j < 0
    --> ⊢ rexp (-(tlo n k + ↑a * tstep n k - cg j (k + 1) + l * tstep n k) ^ 2 / cg j 0) ≤ (1 - l) * nodeup (cg j 0) (tstep n k) (tlo n k + ↑a * tstep n k - cg j (k + 1)) + l * nodeup (cg j 0) (tstep n k) (tlo n k + ↑a * tstep n k - cg j (k + 1) + tstep n k)
    · exact nodeup_ge (H.1 j hj).1 l0 l1 _
    --> c : ¬ccoef (tfun n) j < 0  ⊢ (long)
    exact ⟨add_nonneg (mul_nonneg (sub_nonneg.2 l1) (nodelow_nonneg _)) (mul_nonneg l0 (nodelow_nonneg _)), nodelow_le (H.1 j hj).1 hp.le l0 l1 _⟩
  obtain ⟨a, ha, u, u0, u1, U⟩ := one 0 (by omega)
  --> a : ℕ;  ha : a < tcells n 0;  u : ℝ;  u0 : 0 ≤ u;  u1 : 0 ≤ 1 - u
  --> U : ∀ j < cnum, (ccoef (tfun n) j < 0 → rexp (-(x 0 - cg j (0 + 1)) ^ 2 / cg j 0) ≤ (1 - u) * tfac n 0 a j + u * tfac n 0 (a + 1) j) ∧ (¬ccoef (tfun n) j < 0 → 0 ≤ (1 - u) * tfac n 0 a j + u * tfac n 0 (a + 1) j ∧ (1 - u) * tfac n 0 a j + u * tfac n 0 (a + 1) j ≤ rexp (-(x 0 - cg j (0 + 1)) ^ 2 / cg j 0))
  obtain ⟨b, hb, v, v0, v1, V⟩ := one 1 (by omega)
  --> b : ℕ;  hb : b < tcells n 1;  v : ℝ;  v0 : 0 ≤ v;  v1 : 0 ≤ 1 - v
  --> V : ∀ j < cnum, (ccoef (tfun n) j < 0 → rexp (-(x 1 - cg j (1 + 1)) ^ 2 / cg j 0) ≤ (1 - v) * tfac n 1 b j + v * tfac n 1 (b + 1) j) ∧ (¬ccoef (tfun n) j < 0 → 0 ≤ (1 - v) * tfac n 1 b j + v * tfac n 1 (b + 1) j ∧ (1 - v) * tfac n 1 b j + v * tfac n 1 (b + 1) j ≤ rexp (-(x 1 - cg j (1 + 1)) ^ 2 / cg j 0))
  obtain ⟨c, hc, w, w0, w1, W⟩ := one 2 (by omega)
  --> c : ℕ;  hc : c < tcells n 2;  w : ℝ;  w0 : 0 ≤ w;  w1 : 0 ≤ 1 - w
  --> W : ∀ j < cnum, (ccoef (tfun n) j < 0 → rexp (-(x 2 - cg j (2 + 1)) ^ 2 / cg j 0) ≤ (1 - w) * tfac n 2 c j + w * tfac n 2 (c + 1) j) ∧ (¬ccoef (tfun n) j < 0 → 0 ≤ (1 - w) * tfac n 2 c j + w * tfac n 2 (c + 1) j ∧ (1 - w) * tfac n 2 c j + w * tfac n 2 (c + 1) j ≤ rexp (-(x 2 - cg j (2 + 1)) ^ 2 / cg j 0))
  have m3 {a b c d e f : ℝ} (h1 : 0 ≤ a ∧ a ≤ d) (h2 : 0 ≤ b ∧ b ≤ e) (h3 : 0 ≤ c ∧ c ≤ f) : a * b * c ≤ d * e * f :=
    mul_le_mul (mul_le_mul h1.2 h2.2 h2.1 (h1.1.trans h1.2)) h3.2 h3.1 (mul_nonneg (h1.1.trans h1.2) (h2.1.trans h2.2))
  let S (a b c) := ∑ i ∈ range (tcount n), ccoef (tfun n) (tj n i) * tfac n 0 a (tj n i) * tfac n 1 b (tj n i) * tfac n 2 c (tj n i)
  let I (l : ℝ) (a : ℕ) (F : ℕ → ℝ) := (1 - l) * F a + l * F (a + 1)
  have near : (I u a fun a => I v b fun b => I w c fun c => S a b c) ≤ ∑ i ∈ range (tcount n), ccoef (tfun n) (tj n i) * E (tj n i) := by
    simp only [I, S, mul_sum, ← sum_add_distrib]
    refine sumle fun i hi => ?_
    --> i : ℕ;  hi : i < tcount n  ⊢ (long)
    have hj := B i hi
    --> hj : tj n i < cnum  ⊢ (long)
    generalize tj n i = j at *
    --> j : ℕ;  hj : j < cnum  ⊢ (long)
    have e : E j = exp (-(x 0 - cg j (0 + 1)) ^ 2 / cg j 0) * exp (-(x 1 - cg j (1 + 1)) ^ 2 / cg j 0) * exp (-(x 2 - cg j (2 + 1)) ^ 2 / cg j 0) := by
      simp only [E, ← exp_add, sum_range_succ, sum_range_zero]; congr 1; /-> ⊢ -(0 + (x 0 - cg j (0 + 1)) ^ 2 + (x 1 - cg j (1 + 1)) ^ 2 + (x 2 - cg j (2 + 1)) ^ 2) / cg j 0 = -(x 0 - cg j (0 + 1)) ^ 2 / cg j 0 + -(x 1 - cg j (1 + 1)) ^ 2 / cg j 0 + -(x 2 - cg j (2 + 1)) ^ 2 / cg j 0 -/ ring
    rw [e]
    by_cases s : ccoef (tfun n) j < 0
    --> s : ccoef (tfun n) j < 0  ⊢ (long)
    · linear_combination mul_le_mul_of_nonpos_left (m3 ⟨exp_nonneg _, (U j hj).1 s⟩ ⟨exp_nonneg _, (V j hj).1 s⟩ ⟨exp_nonneg _, (W j hj).1 s⟩) s.le
    --> s : ¬ccoef (tfun n) j < 0  ⊢ (long)
    · linear_combination mul_le_mul_of_nonneg_left (m3 ((U j hj).2 s) ((V j hj).2 s) ((W j hj).2 s)) (not_lt.1 s)
  have far : ∑ j ∈ range cnum, tfar n j ≤ ∑ j ∈ range cnum, ccoef (tfun n) j * (1 - ((∑ i ∈ range (tcount n), if tj n i = j then 1 else 0 : ℕ) : ℝ)) * E j := by
    refine sumle fun j hj => ?_
    --> j : ℕ;  hj : j < cnum
    --> ⊢ tfar n j ≤ ccoef (tfun n) j * (1 - ↑(∑ i ∈ range (tcount n), if tj n i = j then 1 else 0)) * E j
    simp only [tfar]; split_ifs with s
    --> s : ccoef (tfun n) j * (1 - ↑(∑ i ∈ range (tcount n), if tj n i = j then 1 else 0)) < 0
    --> ⊢ … * rexp ((-∑ k ∈ range 3, max 0 (max (tlo n k - cg j (k + 1)) (cg j (k + 1) - thi n k)) ^ 2) / cg j 0) ≤ ccoef (tfun n) j * (1 - ↑(∑ i ∈ range (tcount n), if tj n i = j then 1 else 0)) * E j
    · refine mul_le_mul_of_nonpos_left (exp_le_exp.2 (div_le_div_of_nonneg_right (neg_le_neg (sumle fun k hk => ?_)) (H.1 j hj).1.le)) s.le
      --> k : ℕ;  hk : k < 3
      --> ⊢ max 0 (max (tlo n k - cg j (k + 1)) (cg j (k + 1) - thi n k)) ^ 2 ≤ (x k - cg j (k + 1)) ^ 2
      rw [← sq_abs (x k - _)]; gcongr
      --> ⊢ max 0 (max (tlo n k - cg j (k + 1)) (cg j (k + 1) - thi n k)) ≤ |x k - cg j (k + 1)|
      exact max_le (abs_nonneg _) (max_le (by linarith [hx k hk, le_abs_self (x k - cg j (k + 1))]) (by linarith [hx k hk, neg_le_abs (x k - cg j (k + 1))]))
    --> s : ¬ccoef (tfun n) j * (1 - ↑(∑ i ∈ range (tcount n), if tj n i = j then 1 else 0)) < 0
    --> ⊢ 0 ≤ ccoef (tfun n) j * (1 - ↑(∑ i ∈ range (tcount n), if tj n i = j then 1 else 0)) * E j
    · exact mul_nonneg (not_lt.1 s) (exp_nonneg _)
  push_cast at far
  --> far : ∑ j ∈ range cnum, tfar n j ≤ ∑ x ∈ range cnum, ccoef (tfun n) x * (1 - ∑ x_1 ∈ range (tcount n), if tj n x_1 = x then 1 else 0) * E x
  simp only [mul_sub, sub_mul, sum_sub_distrib, mul_sum, sum_mul, mul_ite, ite_mul, mul_one, mul_zero, zero_mul] at far
  --> far : ∑ j ∈ range cnum, tfar n j ≤ ∑ x ∈ range cnum, ccoef (tfun n) x * E x - ∑ x ∈ range cnum, ∑ x_1 ∈ range (tcount n), if tj n x_1 = x then ccoef (tfun n) x * E x else 0
  rw [sum_comm, sumc (n := tcount n) fun i hi => by rw [sum_ite_eq, if_pos (mem_range.2 (B i hi))]] at far
  --> far : ∑ j ∈ range cnum, tfar n j ≤ … - ∑ i ∈ range (tcount n), ccoef (tfun n) (tj n i) * E (tj n i)
  have N : ∀ a < tcells n 0 + 1, ∀ b < tcells n 1 + 1, ∀ c < tcells n 2 + 1, 0 ≤ czero (tfun n) + ∑ j ∈ range cnum, tfar n j + S a b c := by
    simpa only [tbad, sum_eq_zero_iff, mem_range, ite_eq_left_iff, one_ne_zero, imp_false, not_not] using C
  have J {l z : ℝ} {a m : ℕ} {F : ℕ → ℝ} (l0 : 0 ≤ l) (l1 : 0 ≤ 1 - l) (ha : a < m) (h : ∀ a < m + 1, 0 ≤ z + F a) : 0 ≤ z + I l a F := by
    simp only [I]; /-> ⊢ 0 ≤ z + ((1 - l) * F a + l * F (a + 1)) -/ linear_combination mul_nonneg l1 (h a (by omega)) + mul_nonneg l0 (h (a + 1) (by omega))
  have := J u0 u1 ha fun a ha => J v0 v1 hb fun b hb => J w0 w1 hc (N a ha b hb)
  --> this : 0 ≤ czero (tfun n) + ∑ j ∈ range cnum, tfar n j + I u a fun a => I v b fun b => I w c (S a b)
  unfold cfun; /-> ⊢ 0 ≤ czero (tfun n) + ∑ j ∈ range cnum, ccoef (tfun n) j * rexp ((-∑ k ∈ range 3, (x k - cg j (k + 1)) ^ 2) / cg j 0) -/ linarith
theorem cube_ok (H : Cube.Facts) {f} (hf : f < 2) (x : ℕ → ℝ) : 0 ≤ cfun f x := by
  have T (m) : ∀ n < tnum, tnum ≤ n + m → (∀ k < 3, tlo n k ≤ x k ∧ x k ≤ thi n k) → 0 ≤ cfun (tfun n) x := by
    induction m with
    --> ⊢ ∀ n < tnum, tnum ≤ n + 0 → (∀ k < 3, tlo n k ≤ x k ∧ x k ≤ thi n k) → 0 ≤ cfun (tfun n) x
    | zero => omega
    | succ m ih =>
      --> ih : ∀ n < tnum, tnum ≤ n + m → (∀ k < 3, tlo n k ≤ x k ∧ x k ≤ thi n k) → 0 ≤ cfun (tfun n) x
      --> ⊢ ∀ n < tnum, tnum ≤ n + (m + 1) → (∀ k < 3, tlo n k ≤ x k ∧ x k ≤ thi n k) → 0 ≤ cfun (tfun n) x
      intro n hn hm hx
      --> n : ℕ;  hn : n < tnum;  hm : tnum ≤ n + (m + 1);  hx : ∀ k < 3, tlo n k ≤ x k ∧ x k ≤ thi n k
      rcases H.2.2.1 n hn with ⟨a, b, c, d, e, g⟩ | ⟨A, B, C⟩
      swap; /-> A : ∀ k < 3, 0 < tcells n k ∧ tlo n k < thi n k;  B : ∀ i < tcount n, tj n i < cnum;  C : tbad n = 0 -/ exact leaf_ok H n x hx A B C
      --> a : n < tkid n;  b : tkid n + 1 < tnum;  c : tfun (tkid n) = tfun n;  d : tfun (tkid n + 1) = tfun n
      --> e : tlo (tkid n + 1) (taxis n) = thi (tkid n) (taxis n)
      --> g : ∀ k < 3, tlo (tkid n) k = tlo n k ∧ thi (tkid n + 1) k = thi n k ∧ (k = taxis n ∨ thi (tkid n) k = thi n k ∧ tlo (tkid n + 1) k = tlo n k)
      rcases le_total (x (taxis n)) (thi (tkid n) (taxis n)) with l | l
      --> l : x (taxis n) ≤ thi (tkid n) (taxis n)
      · rw [← c]; refine ih _ (by omega) (by omega) fun k hk => ?_
        --> k : ℕ;  hk : k < 3  ⊢ tlo (tkid n) k ≤ x k ∧ x k ≤ thi (tkid n) k
        obtain ⟨p, q, rfl | r⟩ := g k hk <;> constructor <;> linarith [hx _ hk]
      --> l : thi (tkid n) (taxis n) ≤ x (taxis n)
      · rw [← d]; refine ih _ (by omega) (by omega) fun k hk => ?_
        --> k : ℕ;  hk : k < 3  ⊢ tlo (tkid n + 1) k ≤ x k ∧ x k ≤ thi (tkid n + 1) k
        obtain ⟨p, q, rfl | r⟩ := g k hk <;> constructor <;> linarith [hx _ hk]
  obtain ⟨a, b, c, d⟩ := H.2.1 f hf
  --> a : f < tnum;  b : tfun f = f;  c : ∀ k < 3, tlo f k ≤ -80 ∧ 80 ≤ thi f k
  --> d : ∑ j ∈ range cnum, |ccoef f j| * rexp (-2500 / cg j 0) ≤ czero f
  by_cases i : ∀ k < 3, |x k| ≤ 80
  --> i : ∀ k < 3, |x k| ≤ 80
  · rw [← b]; /-> ⊢ 0 ≤ cfun (tfun f) x -/ exact T tnum f a (by omega) fun k hk => by constructor <;> linarith [c k hk, abs_le.1 (i k hk)]
  --> i : ¬∀ k < 3, |x k| ≤ 80
  push Not at i
  --> i : ∃ k < 3, 80 < |x k|
  obtain ⟨k, hk, l⟩ := i
  --> k : ℕ;  hk : k < 3;  l : 80 < |x k|
  have := sumle (n := cnum) fun j hj => neg_le_mul (ccoef f j) (exp_nonneg (-(∑ k ∈ range 3, (x k - cg j (k + 1)) ^ 2) / cg j 0)) (y := exp (-2500 / cg j 0)) (by
    --> j : ℕ;  hj : j < cnum
    --> ⊢ rexp ((-∑ k ∈ range 3, (x k - cg j (k + 1)) ^ 2) / cg j 0) ≤ rexp (-2500 / cg j 0)
    obtain ⟨s, p⟩ := H.1 j hj
    --> s : 0 < cg j 0;  p : ∀ k < 3, |cg j (k + 1)| ≤ 30
    gcongr
    --> ⊢ 2500 ≤ ∑ k ∈ range 3, (x k - cg j (k + 1)) ^ 2
    refine le_trans ?_ (single_le_sum (f := fun k => (x k - cg j (k + 1)) ^ 2) (fun _ _ => sq_nonneg _) (mem_range.2 hk))
    --> ⊢ 2500 ≤ (x k - cg j (k + 1)) ^ 2
    rw [← sq_abs]; /-> ⊢ 2500 ≤ |x k - cg j (k + 1)| ^ 2 -/ nlinarith [p k hk, abs_sub_abs_le_abs_sub (x k) (cg j (k + 1))])
  --> this : ∑ i ∈ range cnum, -(|ccoef f i| * rexp (-2500 / cg i 0)) ≤ ∑ i ∈ range cnum, ccoef f i * rexp ((-∑ k ∈ range 3, (x k - cg i (k + 1)) ^ 2) / cg i 0)
  rw [sum_neg_distrib] at this; unfold cfun; /-> this : -∑ x ∈ range cnum, |ccoef f x| * rexp (-2500 / cg x 0) ≤ …  ⊢ 0 ≤ czero f + ∑ j ∈ range cnum, ccoef f j * rexp ((-∑ k ∈ range 3, (x k - cg j (k + 1)) ^ 2) / cg j 0) -/ linarith
end Y
end
end

-- Module Coul
section
noncomputable section
namespace Y
open QM Finset Real
open Numerics (den cou psd boys)
variable {a b : Gs}
def cc : BF := (1 / (2 * π)) • inter HermiteGaussian.weight_coulomb
theorem cc_symm (f g : O) : cc f g = cc g f := by
  simp only [cc, LinearMap.smul_apply]; /-> ⊢ (1 / (2 * π)) • ((inter HermiteGaussian.weight_coulomb) f) g = (1 / (2 * π)) • ((inter HermiteGaussian.weight_coulomb) g) f -/ rw [inter_symm (k := fun r => 1 / r)]
theorem cc_G (ha : 0 < a 0) (hb : 0 < b 0) : cc (G a) (G b) = CO a b / (2 * π) := by
  simp only [cc, LinearMap.smul_apply, inter_G _ ha hb, G_coul (a := conv a b) (add_pos ha hb), ← DS_eq, smul_eq_mul]
  --> ⊢ 1 / (2 * π) * (conv a b 4 * cou (conv a b 0) (DS (conv a b) b)) = CO a b / (2 * π)
  rw [one_div_mul_eq_div]; /-> ⊢ conv a b 4 * cou (conv a b 0) (DS (conv a b) b) / (2 * π) = CO a b / (2 * π) -/ rfl
@[fun_prop] theorem boys_cd (n : ℕ) : ContDiff ℝ 1 (boys n) := by
  rw [contDiff_one_iff_deriv]
  --> ⊢ Differentiable ℝ (boys n) ∧ Continuous (deriv (boys n))
  refine ⟨fun x => (Mesh.hasDerivAt_boys n x).differentiableAt, ?_⟩
  --> ⊢ Continuous (deriv (boys n))
  rw [funext fun x => (Mesh.hasDerivAt_boys n x).deriv]
  --> ⊢ Continuous fun x => -boys (n + 1) x
  exact (continuous_iff_continuousAt.2 fun x => (Mesh.hasDerivAt_boys (n + 1) x).continuousAt).neg
theorem boys_lap (s : ℝ) (P : Space) {u : Space → ℝ} (hu : Test u) :
    ∫ x, boys 0 (‖x - P‖ ^ 2 / s) * lap u x = -2 / s * ∫ x, exp (-s⁻¹ * ‖x - P‖ ^ 2) * u x := by
  let B (n : ℕ) (x : Space) := boys n (‖x - P‖ ^ 2 / s)
  have c (n) : ContDiff ℝ 1 (B n) := (boys_cd n).comp (by fun_prop)
  have c0 (n) : Continuous (B n) := (c n).continuous
  have d (n k x) : pd (unit k) (B n) x = -2 / s * ((x k - P k) * B (n + 1) x) := by
    rw [pd_comp (f := fun x => ‖x - P‖ ^ 2 / s) (Mesh.hasDerivAt_boys n _) (by fun_prop), pd_div_const, pd_norm_sq]; /-> ⊢ -boys (n + 1) (‖x - P‖ ^ 2 / s) * (2 * (x.ofLp k - P.ofLp k) / s) = … -/ ring
  have e (k) : ∫ x, B 0 x * pd (unit k) (pd (unit k) u) x =
      ∫ x, -2 / s * (B 1 x - 2 / s * (x k - P k) ^ 2 * B 2 x) * u x := by
    have := c 1
    --> this : ContDiff ℝ 1 (B 1)
    rw [(hu.pd _).by_parts (c 0)]; simp only [d]
    --> ⊢ -∫ (x : Space), -2 / s * ((x.ofLp k - P.ofLp k) * B (0 + 1) x) * pd (unit k) u x = …
    rw [hu.by_parts (by fun_prop), neg_neg]
    --> ⊢ ∫ (x : Space), pd (unit k) (fun x => …) x * u x = …
    congr! 3 with x
    --> x : Space
    --> ⊢ pd (unit k) (fun x => -2 / s * ((x.ofLp k - P.ofLp k) * B (0 + 1) x)) x = -2 / s * (B 1 x - 2 / s * (x.ofLp k - P.ofLp k) ^ 2 * B 2 x)
    rw [pd_const_mul, pd_mul (by fun_prop) ((c _).differentiable one_ne_zero x), pd_sub (by fun_prop) (by fun_prop), pd_coord, pd_const, d]
    --> ⊢ -2 / s * (((if k = k then 1 else 0) - 0) * B (0 + 1) x + (x.ofLp k - P.ofLp k) * (-2 / s * ((x.ofLp k - P.ofLp k) * B (0 + 1 + 1) x))) = …
    simp only [if_true]; /-> ⊢ -2 / s * ((1 - 0) * B (0 + 1) x + …) = … -/ ring
  simp only [lap, mul_sum]
  --> ⊢ ∫ (x : Space), ∑ i, boys 0 (‖x - P‖ ^ 2 / s) * pd (unit i) (pd (unit i) u) x = …
  rw [integral_finsetSum _ fun k _ => ((hu.pd _).pd _).integrable_mul (c0 0)]
  --> ⊢ ∑ i, ∫ (a : Space), B 0 a * pd (unit i) (pd (unit i) u) a = …
  simp only [e]
  --> ⊢ ∑ x, ∫ (x_1 : Space), -2 / s * (B 1 x_1 - 2 / s * (x_1.ofLp x - P.ofLp x) ^ 2 * B 2 x_1) * u x_1 = …
  rw [← integral_finsetSum _ fun k _ => hu.integrable_mul (by fun_prop), ← integral_const_mul]
  --> ⊢ ∫ (a : Space), ∑ i, -2 / s * (B 1 a - 2 / s * (a.ofLp i - P.ofLp i) ^ 2 * B 2 a) * u a = ∫ (a : Space), -2 / s * (rexp (-s⁻¹ * ‖a - P‖ ^ 2) * u a)
  refine congrArg _ (funext fun x => ?_)
  --> x : Space
  --> ⊢ ∑ i, -2 / s * (B 1 x - 2 / s * (x.ofLp i - P.ofLp i) ^ 2 * B 2 x) * u x = -2 / s * (rexp (-s⁻¹ * ‖x - P‖ ^ 2) * u x)
  have := boys_succ 1 (‖x - P‖ ^ 2 / s)
  --> this : (2 * ↑1 + 1) * boys 1 (‖x - P‖ ^ 2 / s) = 2 * (‖x - P‖ ^ 2 / s) * boys (1 + 1) (‖x - P‖ ^ 2 / s) + rexp (-(‖x - P‖ ^ 2 / s))
  rw [neg_mul s⁻¹, inv_mul_eq_div, Fin.sum_univ_three]
  --> ⊢ -2 / s * (B 1 x - 2 / s * (x.ofLp 0 - P.ofLp 0) ^ 2 * B 2 x) * u x + -2 / s * (B 1 x - 2 / s * (x.ofLp 1 - P.ofLp 1) ^ 2 * B 2 x) * u x + -2 / s * (B 1 x - 2 / s * (x.ofLp 2 - P.ofLp 2) ^ 2 * B 2 x) * u x = -2 / s * (rexp (-(‖x - P‖ ^ 2 / s)) * u x)
  simp only [B]; rw [nsq] at *
  --> this : (2 * ↑1 + 1) * boys 1 (((x.ofLp 0 - P.ofLp 0) ^ 2 + (x.ofLp 1 - P.ofLp 1) ^ 2 + (x.ofLp 2 - P.ofLp 2) ^ 2) / s) = 2 * (((x.ofLp 0 - P.ofLp 0) ^ 2 + (x.ofLp 1 - P.ofLp 1) ^ 2 + (x.ofLp 2 - P.ofLp 2) ^ 2) / s) * boys (1 + 1) (((x.ofLp 0 - P.ofLp 0) ^ 2 + (x.ofLp 1 - P.ofLp 1) ^ 2 + (x.ofLp 2 - P.ofLp 2) ^ 2) / s) + rexp (-(((x.ofLp 0 - P.ofLp 0) ^ 2 + (x.ofLp 1 - P.ofLp 1) ^ 2 + (x.ofLp 2 - P.ofLp 2) ^ 2) / s))
  --> ⊢ (long)
  linear_combination (-2 / s * u x) * this
def Lap (u : O) (hu : Test u.f) : O := O.mk (fun x => -(1 / 2) * lap u.f x) (hu.lap.const_mul _).trial
theorem ip_Lap (f u : O) (hu : Test u.f) : ip f (Lap u hu) = kin f u := by
  rw [kin_eq, form₁_eq (Weight.const 0) f.trial u.trial, ip_eq]
  --> ⊢ ∫ (x : Space), f.f x * (Lap u hu).f x = ∑ k, (∫ (x : Space), pd (unit k) f.f x * pd (unit k) u.f x) / 2 + ∫ (x : Space), 0 * (f.f x * u.f x)
  simp only [Lap, O.mk_f, mul_left_comm (f.f _), integral_const_mul]
  --> ⊢ -(1 / 2) * ∫ (a : Space), f.f a * lap u.f a = … + 0 * ∫ (a : Space), f.f a * u.f a
  simp only [lap, mul_sum]
  --> ⊢ -(1 / 2) * ∫ (a : Space), ∑ i, f.f a * pd (unit i) (pd (unit i) u.f) a = …
  rw [integral_finsetSum _ fun k _ => ((hu.pd _).pd _).integrable_mul f.trial.continuous]
  --> ⊢ -(1 / 2) * ∑ i, ∫ (a : Space), … = …
  simp only [by_parts f.temp (hu.pd _).trial, Fin.sum_univ_three]; /-> ⊢ -(1 / 2) * (((-∫ (x : Space), pd (unit 0) f.f x * pd (unit 0) u.f x) + -∫ (x : Space), pd (unit 1) f.f x * pd (unit 1) u.f x) + -∫ (x : Space), pd (unit 2) f.f x * pd (unit 2) u.f x) = (∫ (x : Space), pd (unit 0) f.f x * pd (unit 0) u.f x) / 2 + (∫ (x : Space), pd (unit 1) f.f x * pd (unit 1) u.f x) / 2 + (∫ (x : Space), pd (unit 2) f.f x * pd (unit 2) u.f x) / 2 + 0 * ∫ (a : Space), f.f a * u.f a -/ ring
theorem fundamental {u : Space → ℝ} (hu : Test u) (P : Space) : ∫ x, 1 / ‖x - P‖ * lap u x = -4 * π * u P := by
  obtain ⟨K, hK⟩ := hu.trial.lipschitz
  --> K : NNReal;  hK : LipschitzWith K u
  have hl := hu.lap
  --> hl : Test (lap u)
  have A : Filter.Tendsto (fun μ => ∫ x, softCoulomb μ ‖x - P‖ * lap u x) .atTop (nhds (∫ x, 1 / ‖x - P‖ * lap u x)) := by
    refine tendsto_integral_filter_of_dominated_convergence (fun x => 1 / ‖x - P‖ * |lap u x|) (.of_forall fun μ => ?_) ?_ (Weight.mul_rapid (by fun_prop) hl.rapid.abs).integrable ?_
    --> μ : ℝ  ⊢ AEStronglyMeasurable (fun x => softCoulomb μ ‖x - P‖ * lap u x) volume
    · exact ((continuous_softCoulomb continuous_const (by fun_prop)).mul hl.continuous).aestronglyMeasurable
    --> ⊢ ∀ᶠ (n : ℝ) in Filter.atTop, ∀ᵐ (a : Space), ‖softCoulomb n ‖a - P‖ * lap u a‖ ≤ 1 / ‖a - P‖ * |lap u a|
    · filter_upwards [Filter.eventually_ge_atTop 0] with μ hμ
      --> μ : ℝ;  hμ : 0 ≤ μ  ⊢ ∀ᵐ (a : Space), ‖softCoulomb μ ‖a - P‖ * lap u a‖ ≤ 1 / ‖a - P‖ * |lap u a|
      filter_upwards [volume.ae_ne P] with x hx
      --> x : Space;  hx : x ≠ P  ⊢ ‖softCoulomb μ ‖x - P‖ * lap u x‖ ≤ 1 / ‖x - P‖ * |lap u x|
      rw [norm_mul, norm_of_nonneg (softCoulomb_nonneg hμ _)]
      --> ⊢ softCoulomb μ ‖x - P‖ * ‖lap u x‖ ≤ 1 / ‖x - P‖ * |lap u x|
      exact mul_le_mul_of_nonneg_right (softCoulomb_le _ (norm_sub_pos_iff.2 hx)) (abs_nonneg _)
    --> ⊢ ∀ᵐ (a : Space), Filter.Tendsto (fun n => softCoulomb n ‖a - P‖ * lap u a) Filter.atTop (nhds (1 / ‖a - P‖ * lap u a))
    · filter_upwards [volume.ae_ne P] with x hx
      --> x : Space;  hx : x ≠ P
      --> ⊢ Filter.Tendsto (fun n => softCoulomb n ‖x - P‖ * lap u x) Filter.atTop (nhds (1 / ‖x - P‖ * lap u x))
      exact (tendsto_softCoulomb (norm_sub_pos_iff.2 hx)).mul_const _
  let g (μ : ℝ) : Gs := fun k => if k = 0 then (μ⁻¹) ^ 2 else if k = 1 then P 0 else if k = 2 then P 1 else if k = 3 then P 2 else 1
  have gc (μ) : ctr (g μ) = P := by ext k; /-> k : Fin 3  ⊢ (ctr (g μ)).ofLp k = P.ofLp k -/ fin_cases k <;> rfl
  have g0 (μ) : g μ 0 = μ⁻¹ ^ 2 := rfl
  have g4 (μ) : g μ 4 = 1 := rfl
  have B : Filter.Tendsto (fun μ => ∫ x, (G (g μ)).f x * u x) .atTop (nhds (u P)) := by
    rw [← tendsto_sub_nhds_zero_iff]
    --> ⊢ Filter.Tendsto (fun x => (∫ (x_1 : Space), (G (g x)).f x_1 * u x_1) - u P) Filter.atTop (nhds 0)
    refine squeeze_zero_norm' ?_ (by simpa using tendsto_inv_atTop_zero.const_mul (K * (2 / √π)))
    --> ⊢ ∀ᶠ (n : ℝ) in Filter.atTop, ‖(∫ (x : Space), (G (g n)).f x * u x) - u P‖ ≤ ↑K * (2 / √π) * n⁻¹
    filter_upwards [Filter.eventually_gt_atTop 0] with μ hμ
    --> μ : ℝ;  hμ : 0 < μ  ⊢ ‖(∫ (x : Space), (G (g μ)).f x * u x) - u P‖ ≤ ↑K * (2 / √π) * μ⁻¹
    have p : 0 < g μ 0 := by rw [g0]; /-> ⊢ 0 < μ⁻¹ ^ 2 -/ positivity
    have t := (G (g μ)).trial
    --> t : Trial (G (g μ)).f
    have e : (∫ x, (G (g μ)).f x * u x) - u P = ∫ x, (G (g μ)).f x * (u x - u P) := by
      simp only [mul_sub]; /-> ⊢ (∫ (x : Space), (G (g μ)).f x * u x) - u P = ∫ (x : Space), (G (g μ)).f x * u x - (G (g μ)).f x * u P -/ rw [integral_sub (by fun_prop) (t.integrable.mul_const _), integral_mul_const, G_int p, g4, one_mul]
    rw [e]
    --> ⊢ ‖∫ (x : Space), (G (g μ)).f x * (u x - u P)‖ ≤ ↑K * (2 / √π) * μ⁻¹
    refine (norm_integral_le_of_norm_le (g := fun x => K * (‖x - P‖ * (G (g μ)).f x)) (by fun_prop) (.of_forall fun x => ?_)).trans_eq ?_
    --> x : Space  ⊢ ‖(G (g μ)).f x * (u x - u P)‖ ≤ ↑K * (‖x - P‖ * (G (g μ)).f x)
    · have n : 0 ≤ (G (g μ)).f x := by rw [G_f p, gfun, g4]; /-> ⊢ 0 ≤ 1 / (√π ^ 3 * √(g μ 0) ^ 3) * rexp (-(g μ 0)⁻¹ * ‖x - ctr (g μ)‖ ^ 2) -/ positivity
      rw [norm_mul, norm_of_nonneg n, mul_comm, ← mul_assoc]
      --> ⊢ ‖u x - u P‖ * (G (g μ)).f x ≤ ↑K * ‖x - P‖ * (G (g μ)).f x
      exact mul_le_mul_of_nonneg_right (hK.norm_sub_le _ _) n
    --> ⊢ ∫ (x : Space), ↑K * (‖x - P‖ * (G (g μ)).f x) = ↑K * (2 / √π) * μ⁻¹
    rw [integral_const_mul, G_norm p, cou_boys p (by positivity), gc, g4, g0, sqrt_sq (by positivity)]
    --> ⊢ ↑K * (1 * ((‖P - P‖ ^ 2 + μ⁻¹ ^ 2 / 2) * (2 / (μ⁻¹ * √π) * boys 0 (‖P - P‖ ^ 2 / μ⁻¹ ^ 2)) + μ⁻¹ / √π * rexp (-(‖P - P‖ ^ 2 / μ⁻¹ ^ 2)))) = ↑K * (2 / √π) * μ⁻¹
    simp only [sub_self, norm_zero, ne_eq, OfNat.ofNat_ne_zero, not_false_eq_true, zero_pow, zero_div, boys_at_zero, neg_zero, exp_zero, Nat.cast_zero]
    --> ⊢ ↑K * (1 * ((0 + μ⁻¹ ^ 2 / 2) * (2 / (μ⁻¹ * √π) * (1 / (2 * 0 + 1))) + μ⁻¹ / √π * 1)) = ↑K * (2 / √π) * μ⁻¹
    field_simp; /-> ⊢ ↑K * (0 * μ ^ 2 * 2 + 1 + (0 * 2 + 1)) = ↑K * 2 * (0 * 2 + 1) -/ ring
  refine tendsto_nhds_unique A ((B.const_mul (-4 * π)).congr' ?_)
  --> ⊢ (fun x => -4 * π * ∫ (x_1 : Space), (G (g x)).f x_1 * u x_1) =ᶠ[Filter.atTop] fun μ => ∫ (x : Space), softCoulomb μ ‖x - P‖ * lap u x
  filter_upwards [Filter.eventually_gt_atTop 0] with μ hμ
  --> μ : ℝ;  hμ : 0 < μ
  --> ⊢ -4 * π * ∫ (x : Space), (G (g μ)).f x * u x = ∫ (x : Space), softCoulomb μ ‖x - P‖ * lap u x
  have p : 0 < g μ 0 := by rw [g0]; positivity
  have e (r : ℝ) : μ ^ 2 * r ^ 2 = r ^ 2 / μ⁻¹ ^ 2 := by field_simp
  simp only [softCoulomb_eq_boys, e, G_f p, gfun, mul_assoc, integral_const_mul, boys_lap _ _ hu, gc, g0, g4]
  --> ⊢ -4 * (π * (1 / (√π ^ 3 * √(μ⁻¹ ^ 2) ^ 3) * ∫ (a : Space), rexp (-(μ⁻¹ ^ 2)⁻¹ * ‖a - P‖ ^ 2) * u a)) = 2 * μ / √π * (-2 / μ⁻¹ ^ 2 * ∫ (x : Space), rexp (-(μ⁻¹ ^ 2)⁻¹ * ‖x - P‖ ^ 2) * u x)
  rw [sqrt_sq (by positivity), ← cube pi_pos.le]
  --> ⊢ -4 * (π * (1 / (π * √π * μ⁻¹ ^ 3) * …)) = …
  generalize integral (G := ℝ) (α := Space) _ _ = I
  --> I : ℝ  ⊢ -4 * (π * (1 / (π * √π * μ⁻¹ ^ 3) * I)) = 2 * μ / √π * (-2 / μ⁻¹ ^ 2 * I)
  field_simp; /-> ⊢ -(4 * I) = -(I * 2 ^ 2) -/ ring
theorem cc_Lap (f u : O) (hu : Test u.f) : cc f (Lap u hu) = ip f u := by
  have e (x : Space) : ∫ y, f.f x * (Lap u hu).f y * (1 / ‖x - y‖) = 2 * π * (f.f x * u.f x) := by
    trans -(1/2) * f.f x * ∫ y, 1 / ‖y - x‖ * lap u.f y
    --> ⊢ … = -(1 / 2) * f.f x * ∫ (y : Space), 1 / ‖y - x‖ * lap u.f y
    · rw [← integral_const_mul]; refine congrArg _ (funext fun y => ?_); rw [norm_sub_rev]; simp only [Lap, O.mk_f]; /-> y : Space  ⊢ f.f x * (-(1 / 2) * lap u.f y) * (1 / ‖y - x‖) = -(1 / 2) * f.f x * (1 / ‖y - x‖ * lap u.f y) -/ ring
    --> ⊢ -(1 / 2) * f.f x * ∫ (y : Space), 1 / ‖y - x‖ * lap u.f y = 2 * π * (f.f x * u.f x)
    rw [fundamental hu]; /-> ⊢ -(1 / 2) * f.f x * (-4 * π * u.f x) = 2 * π * (f.f x * u.f x) -/ ring
  simp only [cc, LinearMap.smul_apply, inter_eq, e]
  --> ⊢ (1 / (2 * π)) • ∫ (x : Space), 2 * π * (f.f x * u.f x) = (ip f) u
  rw [integral_const_mul, ip_eq, smul_eq_mul]; /-> ⊢ 1 / (2 * π) * (2 * π * ∫ (a : Space), f.f a * u.f a) = ∫ (x : Space), f.f x * u.f x -/ field_simp
theorem coul_ineq (f u : O) : 2 * ip f u ≤ kin u u + cc f f := by
  have t (w : O) (hv : Test w.f) : 2 * ip f w ≤ kin w w + cc f f := by
    have p (g : O) : 0 ≤ cc g g := by
      refine mul_nonneg (by positivity : 0 ≤ 1 / (2 * π)) ?_
      --> ⊢ 0 ≤ ((inter HermiteGaussian.weight_coulomb) g) g
      simpa [inter_eq, div_eq_mul_inv] using coulomb_tangent_le g.rapid Rapid.zero
    have := p (Lap w hv - f)
    --> this : 0 ≤ (cc (Lap w hv - f)) (Lap w hv - f)
    simp only [map_sub, LinearMap.sub_apply] at this
    --> this : 0 ≤ (cc (Lap w hv)) (Lap w hv) - (cc f) (Lap w hv) - ((cc (Lap w hv)) f - (cc f) f)
    rw [cc_symm _ f, cc_Lap, cc_Lap, ip_symm, ip_Lap] at this; /-> this : 0 ≤ (kin w) w - (ip f) w - ((ip f) w - (cc f) f) -/ linarith
  obtain ⟨F, hF⟩ := u.trial.exists_approximates
  --> F : ℕ → Space → ℝ;  hF : Approximates F u.f
  exact le_of_tendsto_of_tendsto' ((hF.value.integral_mul f.trial.weight).const_mul 2)
    ((hF.tendsto_form₁ hF (Weight.const 0)).add_const _) fun n => t (O.mk _ (hF.test n).trial) (hF.test n)
theorem kin_nonneg (u : O) : 0 ≤ kin u u := by simpa using coul_ineq 0 u
theorem poincare (h : 0 < a 0) (u : O) : a 4 * ip (G a) (mul u u) ≤
    ip (G a) u ^ 2 + a 4 * a 0 / 2 * ∫ x, (G a).f x * gradSq u.f x := by
  have p := gaussian_poincare (inv_pos.2 h) (ctr a) 1 u.trial
  --> p : (2 * (a 0)⁻¹ * ↑1 * ∫ (x : Space), rexp (-(a 0)⁻¹ * ‖x - ctr a‖ ^ 2) * u.f x ^ 2) - ∑ m ∈ shellsBelow 1, 2 * (a 0)⁻¹ * (↑1 - ↑(m 0) - ↑(m 1) - ↑(m 2)) * (∫ (x : Space), oscillatorState (fun x => (a 0)⁻¹) (ctr a) m x * rexp (-((a 0)⁻¹ / 2) * ‖x - ctr a‖ ^ 2) * u.f x) ^ 2 ≤ ∫ (x : Space), rexp (-(a 0)⁻¹ * ‖x - ctr a‖ ^ 2) * gradSq u.f x
  have e (x) : oscillatorState (fun _ => (a 0)⁻¹) (ctr a) ![0,0,0] x * exp (-((a 0)⁻¹ / 2) * ‖x - ctr a‖ ^ 2) =
      √(√((a 0)⁻¹ / π)) ^ 3 * exp (-(a 0)⁻¹ * ‖x - ctr a‖ ^ 2) := by
    rw [show -(a 0)⁻¹ * ‖x - ctr a‖ ^ 2 = -((a 0)⁻¹ / 2) * ‖x - ctr a‖ ^ 2 + -((a 0)⁻¹ / 2) * ‖x - ctr a‖ ^ 2 by ring, exp_add, ← mul_assoc]
    --> ⊢ … = √√((a 0)⁻¹ / π) ^ 3 * rexp (-((a 0)⁻¹ / 2) * ‖x - ctr a‖ ^ 2) * rexp (-((a 0)⁻¹ / 2) * ‖x - ctr a‖ ^ 2)
    congr 1
    --> ⊢ oscillatorState (fun x => (a 0)⁻¹) (ctr a) ![0, 0, 0] x = √√((a 0)⁻¹ / π) ^ 3 * rexp (-((a 0)⁻¹ / 2) * ‖x - ctr a‖ ^ 2)
    rw [HermiteGaussian.exp_norm_sq]
    --> ⊢ … = √√((a 0)⁻¹ / π) ^ 3 * ∏ k, rexp (-((a 0)⁻¹ / 2) * (x - ctr a).ofLp k ^ 2)
    simp [oscillatorState, oscillatorMode, Fin.prod_univ_three]; ring
  --> e : ∀ (x : Space), oscillatorState (fun x => (a 0)⁻¹) (ctr a) ![0, 0, 0] x * rexp (-((a 0)⁻¹ / 2) * ‖x - ctr a‖ ^ 2) = √√((a 0)⁻¹ / π) ^ 3 * rexp (-(a 0)⁻¹ * ‖x - ctr a‖ ^ 2)
  simp only [sum_shellsBelow, sum_range_one, Nat.sub_zero, e] at p
  --> p : … - 2 * (a 0)⁻¹ * (↑1 - ↑(![0, 0, 0] 0) - ↑(![0, 0, 0] 1) - ↑(![0, 0, 0] 2)) * (∫ (x : Space), √√((a 0)⁻¹ / π) ^ 3 * rexp (-(a 0)⁻¹ * ‖x - ctr a‖ ^ 2) * u.f x) ^ 2 ≤ …
  simp only [mul_assoc, integral_const_mul] at p
  --> p : 2 * ((a 0)⁻¹ * (↑1 * …)) - 2 * ((a 0)⁻¹ * (… * (√√((a 0)⁻¹ / π) ^ 3 * ∫ (a_1 : Space), rexp (-(a 0)⁻¹ * ‖a_1 - ctr a‖ ^ 2) * u.f a_1) ^ 2)) ≤ …
  rw [mul_pow, ← pow_mul, mul_comm 3 2, pow_mul, sq_sqrt (by positivity), sqrt_div (by positivity), sqrt_inv] at p
  --> p : … - 2 * ((a 0)⁻¹ * (… * (((√(a 0))⁻¹ / √π) ^ 3 * (∫ (a_1 : Space), …) ^ 2))) ≤ …
  simp only [ip_eq, G_f h, gfun, mul_f, mul_assoc, integral_const_mul, ← sq]
  --> ⊢ a 4 * (a 4 / (√π ^ 3 * √(a 0) ^ 3) * ∫ (a_1 : Space), rexp (-(a 0)⁻¹ * ‖a_1 - ctr a‖ ^ 2) * u.f a_1 ^ 2) ≤ (a 4 / (√π ^ 3 * √(a 0) ^ 3) * ∫ (a_1 : Space), rexp (-(a 0)⁻¹ * ‖a_1 - ctr a‖ ^ 2) * u.f a_1) ^ 2 + a 4 * a 0 / 2 * (a 4 / (√π ^ 3 * √(a 0) ^ 3) * ∫ (a_1 : Space), rexp (-(a 0)⁻¹ * ‖a_1 - ctr a‖ ^ 2) * gradSq u.f a_1)
  generalize (∫ x : Space, exp (-(a 0)⁻¹ * ‖x - ctr a‖ ^ 2) * u.f x ^ 2 : ℝ) = I at *
  --> I : ℝ;  p : 2 * ((a 0)⁻¹ * (↑1 * I)) - … ≤ …  ⊢ a 4 * (a 4 / (√π ^ 3 * √(a 0) ^ 3) * I) ≤ …
  generalize (∫ x : Space, exp (-(a 0)⁻¹ * ‖x - ctr a‖ ^ 2) * u.f x : ℝ) = J at *
  --> J : ℝ;  p : 2 * ((a 0)⁻¹ * (↑1 * I)) - 2 * ((a 0)⁻¹ * (… * (((√(a 0))⁻¹ / √π) ^ 3 * J ^ 2))) ≤ …
  --> ⊢ … ≤ (a 4 / (√π ^ 3 * √(a 0) ^ 3) * J) ^ 2 + …
  generalize (∫ x : Space, exp (-(a 0)⁻¹ * ‖x - ctr a‖ ^ 2) * gradSq u.f x : ℝ) = K at *
  --> K : ℝ
  --> p : 2 * ((a 0)⁻¹ * (↑1 * I)) - 2 * ((a 0)⁻¹ * ((↑1 - ↑(![0, 0, 0] 0) - ↑(![0, 0, 0] 1) - ↑(![0, 0, 0] 2)) * (((√(a 0))⁻¹ / √π) ^ 3 * J ^ 2))) ≤ K
  --> ⊢ … ≤ … + a 4 * a 0 / 2 * (a 4 / (√π ^ 3 * √(a 0) ^ 3) * K)
  rw [← sub_nonneg] at p ⊢
  --> p : 0 ≤ K - (2 * ((a 0)⁻¹ * (↑1 * I)) - …)  ⊢ 0 ≤ … - a 4 * (a 4 / (√π ^ 3 * √(a 0) ^ 3) * I)
  refine (mul_nonneg (by positivity : 0 ≤ a 4 ^ 2 * a 0 / 2 / (√π ^ 3 * √(a 0) ^ 3)) p).trans_eq ?_
  --> ⊢ a 4 ^ 2 * a 0 / 2 / (√π ^ 3 * √(a 0) ^ 3) * (K - (2 * ((a 0)⁻¹ * (↑1 * I)) - 2 * ((a 0)⁻¹ * ((↑1 - ↑(![0, 0, 0] 0) - ↑(![0, 0, 0] 1) - ↑(![0, 0, 0] 2)) * (((√(a 0))⁻¹ / √π) ^ 3 * J ^ 2))))) = …
  simp; field_simp; /-> ⊢ a 4 ^ 2 * (a 0 * √π ^ 3 * √(a 0) ^ 3 * K - 2 * (√π ^ 3 * √(a 0) ^ 3 * I - J ^ 2)) = a 4 ^ 2 * (2 * J ^ 2 + a 0 * √π ^ 3 * √(a 0) ^ 3 * K - 2 * √π ^ 3 * √(a 0) ^ 3 * I) -/ ring
end Y
end
end

-- Module Poi
section
noncomputable section
namespace Y
open QM Finset Numerics
open scoped RealInnerProductSpace
def src (a : ℕ) := G (sg a)
def VH := comb nH scharge src
def Vo := ∑ j ∈ range nV, G (vg j)
theorem G_scale {a b : Gs} {w : ℝ} (h0 : a 0 = b 0) (h : ctr a = ctr b) (h4 : a 4 = w * b 4) : G a = w • G b := by
  by_cases p : 0 < b 0
  --> p : 0 < b 0
  · exact O.ext fun x => by simp only [O.smul_f, G_den p, G_den (h0 ▸ p : 0 < a 0), h0, h, h4, mul_assoc]
  --> p : ¬0 < b 0
  · simp [G, h0, p]
theorem pi32_ne : pi32 ≠ 0 := by rw [pi32_eq]; /-> ⊢ √Real.pi ^ 3 ≠ 0 -/ positivity
section
variable (R : Rad.Facts) (P : Pot.Facts) (C : Cube.Facts)
include R P in
theorem sg_pos {a} (h : a < nH) : 0 < sg a 0 := KK_ok R 1 (by omega) _ (P.1.2.2.1 a h)
include R P in
theorem src_f {a} (h : a < nH) (x) : (src a).f x = kc 1 (sterm a) * den (ks 1 (sterm a)) (‖x - ctr (sg a)‖ ^ 2) := by
  rw [src, G_den (sg_pos R P h), show sg a 4 = kc 1 (sterm a) * pi32 from rfl, mul_assoc, mul_div_cancel₀ _ pi32_ne]; /-> ⊢ kc 1 (sterm a) * den (sg a 0) (‖x - ctr (sg a)‖ ^ 2) = … -/ rfl
include R P in
theorem form_lower (u : O) (hu : Test u.f) : kap * kin u u + ip Vo (mul u u) - 17 * kz 2 * ip u u ≤ form₁ (fun y => Vn y + VH.f y) u.f u.f := by
  have e : Vo = ∑ c ∈ range 4, ∑ t ∈ range (kn 2), G (vnuc c t) + VH := by
    rw [Vo, nV, sum_range_add, ← sum_range_div_mod]; congr 1
    --> ⊢ ∑ x ∈ range (4 * kn 2), G (vg x) = ∑ p ∈ range (4 * kn 2), G (vnuc (p / kn 2) (p % kn 2))
    · exact sumc fun j hj => congrArg G (funext fun k => if_pos hj)
    --> ⊢ ∑ x ∈ range nH, G (vg (4 * kn 2 + x)) = VH
    refine sumc fun a _ => .trans (congrArg G (funext fun k => ?_)) (G_scale (a := vsrc a) (b := sg a) rfl rfl rfl)
    --> a : ℕ;  x✝ : a < nH;  k : ℕ  ⊢ vg (4 * kn 2 + a) k = vsrc a k
    simp [vg]
  have g (c x) : ∑ t ∈ range (kn 2), (G (vnuc c t)).f x = -nuc c 4 * ((KK 2).f ‖x - ctr (nuc c)‖ - kz 2) := by
    have z := R.2.2.1
    --> z : kb 0 = 0 ∧ kb 1 = 0 ∧ kb 2 = 0 ∧ kb 3 = 1 ∧ kb 4 = 1 ∧ 0 ≤ kg 0 ∧ kg 1 = 0 ∧ kg 2 = 0 ∧ kg 3 = 0 ∧ kg 4 = 0 ∧ kz 1 = 0 ∧ mesh 1 0 ≤ heta
    simp only [Ker.f, KK, z, zero_mul, zero_add, add_sub_cancel_left, mul_sum]; refine sumc fun t ht => ?_
    --> t : ℕ;  ht : t < kn 2
    --> ⊢ (G (vnuc c t)).f x = -nuc c 4 * (kc 2 t * den (ks 2 t) (‖x - ctr (nuc c)‖ ^ 2))
    rw [G_den (a := vnuc c t) (KK_ok R 2 (by omega) t ht), show vnuc c t 4 = -nuc c 4 * kc 2 t * pi32 from rfl, mul_assoc, mul_div_cancel₀ _ pi32_ne, mul_assoc]; /-> ⊢ -nuc c 4 * (kc 2 t * den (vnuc c t 0) (‖x - ctr (vnuc c t)‖ ^ 2)) = … -/ rfl
  let h (c) (x : Space) := 1 / ‖x - ctr (nuc c)‖ ^ 2 * u.f x ^ 2
  have hi (c) : Integrable fun x => heta * nuc c 4 * h c x := Integrable.const_mul (by simp only [h]; fun_prop) _
  have W : Weight fun y => Vn y + VH.f y := Vn_wt.add VH.trial.weight
  have i : Integrable fun x => (Vn x + VH.f x) * u.f x ^ 2 := by simpa only [sq] using int3 W u u
  have z : nuc 0 4 = 7 ∧ nuc 1 4 = 4 ∧ nuc 2 4 = 3 ∧ nuc 3 4 = 3 := ⟨rfl, rfl, rfl, rfl⟩
  have l : ip Vo (mul u u) - 17 * kz 2 * ip u u ≤ ∫ x, (Vn x + VH.f x) * u.f x ^ 2 + ∑ c ∈ range 4, heta * nuc c 4 * h c x := by
    rw [ip_eq, ip_eq, ← integral_const_mul, ← integral_sub (int2 _ _) ((int2 _ _).const_mul _)]
    --> ⊢ ∫ (a : Space), Vo.f a * ((mul u) u).f a - 17 * kz 2 * (u.f a * u.f a) ≤ …
    refine integral_mono_ae ((int2 _ _).sub ((int2 _ _).const_mul _)) (i.add (integrable_finsetSum _ fun c _ => hi c)) ?_
    --> ⊢ (fun a => …) ≤ᵐ[volume] fun x => …
    filter_upwards [ae_all_iff.2 fun c => volume.ae_ne (ctr (nuc c))] with x hx
    --> x : Space;  hx : ∀ (i : ℕ), x ≠ ctr (nuc i)
    --> ⊢ Vo.f x * ((mul u) u).f x - 17 * kz 2 * (u.f x * u.f x) ≤ …
    have k (c) := mul_le_mul_of_nonneg_right (rad_all R (norm_sub_pos_iff.2 (hx c))).2.1 (sq_nonneg (u.f x))
    --> k : ∀ (c : ℕ), yuk ‖x - ctr (nuc c)‖ * u.f x ^ 2 ≤ ((KK 2).f ‖x - ctr (nuc c)‖ + heta * (1 / ‖x - ctr (nuc c)‖ ^ 2)) * u.f x ^ 2
    simp only [e, O.add_f, O.sum_f, g, mul_f]; simp only [Vn, sum_range_succ, sum_range_zero, z, h]
    linear_combination 7 * k 0 + 4 * k 1 + 3 * k 2 + 3 * k 3
  rw [integral_add i (integrable_finsetSum _ fun c _ => hi c), integral_finsetSum _ fun c _ => hi c] at l
  --> l : … ≤ (∫ (a : Space), (Vn a + VH.f a) * u.f a ^ 2) + ∑ i ∈ range 4, ∫ (a : Space), heta * nuc i 4 * h i a
  simp only [integral_const_mul, sum_range_succ, sum_range_zero, z] at l
  --> l : … ≤ … + ((((0 + heta * 7 * ∫ (a : Space), h 0 a) + heta * 4 * ∫ (a : Space), h 1 a) + heta * 3 * ∫ (a : Space), h 2 a) + heta * 3 * ∫ (a : Space), h 3 a)
  have k (c) : heta * ∫ x, h c x ≤ _ := mul_le_mul_of_nonneg_left (hardy hu (ctr (nuc c))) P.1.2.1
  --> k : ∀ (c : ℕ), heta * ∫ (x : Space), h c x ≤ heta * (4 * ∫ (x : Space), gradSq u.f x)
  rw [form₁_self W u.trial, kin_self, kap]; /-> ⊢ (1 - 136 * heta) * ((∫ (x : Space), gradSq u.f x) / 2) + (ip Vo) ((mul u) u) - 17 * kz 2 * (ip u) u ≤ (∫ (x : Space), gradSq u.f x) / 2 + ∫ (x : Space), (Vn x + VH.f x) * u.f x ^ 2 -/ linear_combination l + 7 * k 0 + 4 * k 1 + 3 * k 2 + 3 * k 3
include P C in
theorem vg_pos {j} (h : j < nV) : 0 < vg j 0 := by simpa [cg, h] using (C.1 j (h.trans_le P.1.1)).1
include P C in
theorem poi (r : O) : 0 ≤ ip Vo (mul r r) - eps2 * ip r r + thP * kin r r + ∑ j ∈ range cnum, ip (G (pg j)) r ^ 2 := by
  have k (f) (hf : f < 2) {h : Space → ℝ} (hh : Rapid h) (p : ∀ x, 0 ≤ h x) : 0 ≤ czero f * (∫ x, h x) + ∑ j ∈ range cnum, cweight f j * ∫ x, (G (cg j)).f x * h x := by
    have i (j) := ((G (cg j)).rapid.mul_slow hh.slow).integrable.const_mul (cweight f j)
    --> i : ∀ (j : ℕ), Integrable (fun x => cweight f j * ((G (cg j)).f x * h x)) volume
    simp only [← integral_const_mul]
    --> ⊢ 0 ≤ (∫ (a : Space), czero f * h a) + ∑ x ∈ range cnum, ∫ (a : Space), cweight f x * ((G (cg x)).f a * h a)
    rw [← integral_finsetSum _ fun j _ => i j, ← integral_add (hh.integrable.const_mul _) (integrable_finsetSum _ fun j _ => i j)]
    --> ⊢ 0 ≤ ∫ (a : Space), czero f * h a + ∑ i ∈ range cnum, cweight f i * ((G (cg i)).f a * h a)
    refine integral_nonneg fun x => (mul_nonneg (cube_ok C hf fun k => if k = 0 then x 0 else if k = 1 then x 1 else x 2) (p x)).trans_eq ?_
    --> x : Space
    --> ⊢ (cfun f fun k => if k = 0 then x.ofLp 0 else if k = 1 then x.ofLp 1 else x.ofLp 2) * h x = czero f * h x + ∑ i ∈ range cnum, cweight f i * ((G (cg i)).f x * h x)
    rw [cfun, add_mul, sum_mul]; congr 1; refine sumc fun j hj => ?_
    --> j : ℕ;  hj : j < cnum
    --> ⊢ ccoef f j * Real.exp ((-∑ k ∈ range 3, ((if k = 0 then x.ofLp 0 else …) - cg j (k + 1)) ^ 2) / cg j 0) * h x = cweight f j * ((G (cg j)).f x * h x)
    rw [G_den (C.1 j hj).1, nsq, ccoef, den, show cg j 4 = 1 from rfl]; simp [sum_range_succ, ctr]; /-> ⊢ cweight f j / (cg j 0 * √(cg j 0)) / pi32 * Real.exp ((-(x.ofLp 2 - cg j 3) ^ 2 + (-(x.ofLp 1 - cg j 2) ^ 2 + -(x.ofLp 0 - cg j 1) ^ 2)) / cg j 0) * h x = cweight f j * (Real.exp ((-(x.ofLp 2 - cg j 3) ^ 2 + (-(x.ofLp 1 - cg j 2) ^ 2 + -(x.ofLp 0 - cg j 1) ^ 2)) / cg j 0) / (cg j 0 * √(cg j 0)) / pi32 * h x) -/ ring
  have a := k 0 (by omega) (mul r r).rapid fun x => mul_self_nonneg _
  --> a : 0 ≤ (czero 0 * ∫ (x : Space), ((mul r) r).f x) + ∑ j ∈ range cnum, cweight 0 j * ∫ (x : Space), (G (cg j)).f x * ((mul r) r).f x
  have b := k 1 (by omega) (h := gradSq r.f) (Rapid.gradSq r.trial) fun x => sum_nonneg fun _ _ => sq_nonneg _
  --> b : 0 ≤ (czero 1 * ∫ (x : Space), gradSq r.f x) + ∑ j ∈ range cnum, cweight 1 j * ∫ (x : Space), (G (cg j)).f x * gradSq r.f x
  have v : ip Vo (mul r r) = ∑ j ∈ range cnum, (if j < nV then vg j 4 else 0) * ip (G (cg j)) (mul r r) := by
    rw [← sum_cut P.1.1 fun j _ h => by rw [if_neg (by omega), zero_mul], Vo, map_sum, LinearMap.sum_apply]; refine sumc fun j hj => ?_
    --> j : ℕ;  hj : j < nV
    --> ⊢ (ip (G (vg j))) ((mul r) r) = (if j < nV then vg j 4 else 0) * (ip (G (cg j))) ((mul r) r)
    rw [G_scale (a := vg j) (b := cg j) (w := vg j 4) (by simp [cg, hj]) (by simp [ctr, cg, hj]) (by simp [cg])]; /-> ⊢ (ip (vg j 4 • G (cg j))) ((mul r) r) = (if j < nV then vg j 4 else 0) * (ip (G (cg j))) ((mul r) r) -/ simp [hj]
  have s : ∑ j ∈ range cnum, cweight 0 j * ip (G (cg j)) (mul r r) + (∑ j ∈ range cnum, cweight 1 j * ∫ x, (G (cg j)).f x * gradSq r.f x) / 2 ≤ ip Vo (mul r r) + ∑ j ∈ range cnum, ip (G (pg j)) r ^ 2 := by
    rw [v, sum_div, ← sum_add_distrib, ← sum_add_distrib]; refine sumle fun j hj => ?_
    --> j : ℕ;  hj : j < cnum
    --> ⊢ … + (cweight 1 j * …) / 2 ≤ (if j < nV then vg j 4 else 0) * (ip (G (cg j))) ((mul r) r) + (ip (G (pg j))) r ^ 2
    have p := poincare (a := pg j) (C.1 j hj).1 r
    --> p : pg j 4 * (ip (G (pg j))) ((mul r) r) ≤ (ip (G (pg j))) r ^ 2 + pg j 4 * pg j 0 / 2 * ∫ (x : Space), (G (pg j)).f x * gradSq r.f x
    generalize ip (G (pg j)) r = y at p ⊢
    --> y : ℝ
    --> p : pg j 4 * (ip (G (pg j))) ((mul r) r) ≤ y ^ 2 + pg j 4 * pg j 0 / 2 * ∫ (x : Space), (G (pg j)).f x * gradSq r.f x
    --> ⊢ cweight 0 j * (ip (G (cg j))) ((mul r) r) + (cweight 1 j * ∫ (x : Space), (G (cg j)).f x * gradSq r.f x) / 2 ≤ (if j < nV then vg j 4 else 0) * (ip (G (cg j))) ((mul r) r) + y ^ 2
    rw [G_scale (a := pg j) (b := cg j) (w := pw j) rfl rfl (mul_one _).symm, show pg j 4 = pw j from rfl, show pg j 0 = cg j 0 from rfl] at p
    --> p : pw j * (ip (pw j • G (cg j))) ((mul r) r) ≤ y ^ 2 + pw j * cg j 0 / 2 * ∫ (x : Space), (pw j • G (cg j)).f x * gradSq r.f x
    simp only [map_smul, LinearMap.smul_apply, O.smul_f, mul_assoc, integral_const_mul, smul_eq_mul] at p
    --> p : pw j * (pw j * (ip (G (cg j))) ((mul r) r)) ≤ y ^ 2 + pw j * cg j 0 / 2 * (pw j * ∫ (a : Space), (G (cg j)).f a * gradSq r.f a)
    simp only [cweight, if_true, one_ne_zero, if_false]; /-> ⊢ ((if j < nV then vg j 4 else 0) + pw j ^ 2) * (ip (G (cg j))) ((mul r) r) + (-pw j ^ 2 * cg j 0 * …) / 2 ≤ … -/ linarith
  change 0 ≤ -eps2 * ip r r + ∑ j ∈ range cnum, cweight 0 j * ip (G (cg j)) (mul r r) at a
  rw [show czero 1 = thP from rfl] at b; rw [kin_self]; /-> b : 0 ≤ (thP * ∫ (x : Space), gradSq r.f x) + …  ⊢ 0 ≤ … + thP * ((∫ (x : Space), gradSq r.f x) / 2) + … -/ linarith
end
end Y
end
end

-- Module Gram
def Gram.Facts : Prop :=
  (∀ «m» : ℕ, «m» < (Numerics.«nB») → (((Numerics.«bmir» «m») < (Numerics.«nB»)) ∧ (((Numerics.«mirbad» (Numerics.«bg» «m» (0 : ℕ)) (Numerics.«bg» «m» (1 : ℕ)) (Numerics.«bg» «m» (2 : ℕ)) (Numerics.«bg» «m» (3 : ℕ)) (Numerics.«bg» «m» (4 : ℕ)) (Numerics.«bg» … (the rest restates the numerics in Lean)
section
noncomputable section
namespace Y
open QM Finset Numerics
open scoped RealInnerProductSpace
def be (m : ℕ) := G (bg m)
def FF (m : ℕ) := ∑ j ∈ range (fn m), G (fg m j)
def SO (i : ℕ) : O × O := if i < nB then (FF i, kap • be i) else (G (ag (i - nB)), 0)
def gr0 : O × O →ₗ[ℝ] O × O →ₗ[ℝ] ℝ := cc.compl₁₂ (.fst ..) (.fst ..) + ip.compl₁₂ (.fst ..) (.snd ..) + ip.compl₁₂ (.snd ..) (.fst ..) + kin.compl₁₂ (.snd ..) (.snd ..)
theorem gr0_eq (a b) : gr0 a b = cc a.1 b.1 + ip a.1 b.2 + ip a.2 b.1 + kin a.2 b.2 := rfl
theorem gr0_symm (a b) : gr0 a b = gr0 b a := by rw [gr0_eq, gr0_eq, cc_symm, kin_symm, ip_symm a.1, ip_symm a.2]; /-> ⊢ (cc b.1) a.1 + (ip b.2) a.1 + (ip b.1) a.2 + (kin b.2) a.2 = (cc b.1) a.1 + (ip b.1) a.2 + (ip b.2) a.1 + (kin b.2) a.2 -/ ring
def act (r : O) : O × O →ₗ[ℝ] ℝ := (ip.flip r).coprod (kin.flip r)
theorem act_eq (r a) : act r a = ip a.1 r + kin a.2 r := rfl
theorem act_le (r a) : 2 * act r a ≤ kin r r + gr0 a a := by
  have := coul_ineq a.1 (r - a.2)
  --> this : 2 * (ip a.1) (r - a.2) ≤ (kin (r - a.2)) (r - a.2) + (cc a.1) a.1
  simp only [map_sub, LinearMap.sub_apply] at this
  --> this : 2 * ((ip a.1) r - (ip a.1) a.2) ≤ (kin r) r - (kin a.2) r - ((kin r) a.2 - (kin a.2) a.2) + (cc a.1) a.1
  rw [act_eq, gr0_eq]; /-> ⊢ 2 * ((ip a.1) r + (kin a.2) r) ≤ (kin r) r + ((cc a.1) a.1 + (ip a.1) a.2 + (ip a.2) a.1 + (kin a.2) a.2) -/ linarith [kin_symm r a.2, ip_symm a.1 a.2]
theorem mirbad_ok (a b : Gs) (h : ap2 mirbad a b = 0) : Mir a b := by
  by_contra n; /-> n : ¬Mir a b  ⊢ False -/ exact one_ne_zero ((if_neg n).symm.trans h)
theorem gram_symm (i j) : gram i j = gram j i := by rw [gram, gram, max_comm, min_comm]
theorem F1.bp (H : F1) {m} (h : m < nB) : 0 < bg m 0 := H.E.1.2.2.2 m h
theorem fg_pos (F : Gram.Facts) {m j} (h : m < nB) (k : j < fn m) : 0 < fg m j 0 := ((F.1 m h).2.2.2 j k).1
def pc (a b : ℕ → ℝ) : O × O := (comb nB a be, comb nB b be)
theorem lin_pc (L : O × O →ₗ[ℝ] ℝ) (a b) : L (pc a b) = ∑ m ∈ range nB, (L (be m, 0) * a m + L (0, be m) * b m) := by
  rw [sum_add_distrib]
  --> ⊢ L (pc a b) = ∑ x ∈ range nB, L (be x, 0) * a x + ∑ x ∈ range nB, L (0, be x) * b x
  have p := lin_comb (L ∘ₗ .inl ..) nB a be
  --> p : (L ∘ₗ LinearMap.inl ℝ O O) (comb nB a be) = ∑ i ∈ range nB, (L ∘ₗ LinearMap.inl ℝ O O) (be i) * a i
  have q := lin_comb (L ∘ₗ .inr ..) nB b be
  --> q : (L ∘ₗ LinearMap.inr ℝ O O) (comb nB b be) = ∑ i ∈ range nB, (L ∘ₗ LinearMap.inr ℝ O O) (be i) * b i
  simp only [LinearMap.comp_apply, LinearMap.inl_apply, LinearMap.inr_apply] at p q
  --> p : L (comb nB a be, 0) = ∑ i ∈ range nB, L (be i, 0) * a i
  --> q : L (0, comb nB b be) = ∑ i ∈ range nB, L (0, be i) * b i
  rw [← p, ← q, ← map_add, pc, Prod.mk_add_mk, add_zero, zero_add]
theorem F1.bo (H : F1) {m n} (a : m < nB) (b : n < nB) : ip (be m) (be n) = bov m n ∧ kin (be m) (be n) = bkin m n ∧ cc (be m) (be n) = bco m n :=
  ⟨ip_G (H.bp a) (H.bp b), kin_G (H.bp a) (H.bp b), cc_G (H.bp a) (H.bp b)⟩
theorem gram_le (H : F1) (F : Gram.Facts) {r : O} (hr : ∀ m < nB, act r (pc (cA m) (cB m)) = 0) (n) (e : ℕ → ℕ) (he : ∀ i < n, e i < nS) (z : ℕ → ℝ) {t : ℝ} (ht : 0 < t) :
    0 ≤ t * kin r r + 2 * ∑ i ∈ range n, z i * act r (SO (e i)) + bl (range n) (range n) (fun i j => gram (e i) (e j) / t) z z := by
  obtain ⟨A, B, C, D, _⟩ := id F
  --> B : ∀ a < nA, 0 < ag a 0 ∧ ∀ m < nB, keepA m a = 1 ∨ keepA (bmir m) (amir a) = 1 ∧ mirbad (ag a 0) (ag a 1) (ag a 2) (ag a 3) (ag a 4) (ag (amir a) 0) (ag (amir a) 1) (ag (amir a) 2) (ag (amir a) 3) (ag (amir a) 4) = 0
  --> C : ∀ m < nB, ∀ n < nB, keepF m n = 1 ∨ keepF n m = 1 ∨ keepF (bmir m) (bmir n) = 1 ∨ keepF (bmir n) (bmir m) = 1
  --> D : psd nB fun m n => (if m = n then 1 else 0) - ∑ k ∈ range nB, (bcotA k n * btA m k + bcotB k n * btB m k)
  --> right✝ : (nO ≤ nB ∧ psd nB fun m n => ∑ k ∈ range nB, cmat m k * cinv n k - if m = n then 0.1 else 0) ∧ True
  have fc {m} (hm : m < nB) {a : Gs} (ha : 0 < a 0) : cc (FF m) (G a) = (∑ j ∈ range (fn m), CO (fg m j) a) / (2 * Real.pi) := by
    rw [FF, map_sum, LinearMap.sum_apply, sum_div]; /-> ⊢ ∑ d ∈ range (fn m), (cc (G (fg m d))) (G a) = ∑ i ∈ range (fn m), CO (fg m i) a / (2 * Real.pi) -/ exact sumc fun j hj => cc_G (fg_pos F hm hj) ha
  have inv {m} (hm : m < nB) := sum_invol (n := fn m) (p := fmir m) fun j hj => ⟨((A m hm).2.2.2 j hj).2.1, ((A m hm).2.2.2 j hj).2.2.1⟩
  --> inv : ∀ {m : ℕ}, m < nB → ∀ (f : ℕ → ℝ), ∑ i ∈ range (fn m), f (fmir m i) = ∑ i ∈ range (fn m), f i
  have mf {m j} (hm : m < nB) (hj : j < fn m) := mirbad_ok (fg m j) (fg (bmir m) (fmir m j)) ((A m hm).2.2.2 j hj).2.2.2
  --> mf : ∀ {m j : ℕ}, m < nB → j < fn m → Mir (fg m j) (fg (bmir m) (fmir m j))
  have fm {m} (hm : m < nB) {a b : Gs} (ha : 0 < a 0) (h : Mir a b) : cc (FF (bmir m)) (G b) = cc (FF m) (G a) := by
    rw [fc hm ha, fc (A m hm).1 (h.1 ▸ ha), (A m hm).2.2.1, ← inv hm]; congr 1; refine sumc fun j hj => ?_
    --> j : ℕ;  hj : j < fn m  ⊢ CO (fg (bmir m) (fmir m j)) b = CO (fg m j) a
    have k := mf hm hj
    --> k : Mir (fg m j) (fg (bmir m) (fmir m j))
    have c (a b) : CO a b = a 4 * b 4 * cou (a 0 + b 0) (DS a b) := rfl
    rw [c, c, k.ds h, k.1, h.1, k.2.2.2.2, h.2.2.2.2]
  have ff {m n} (hm : m < nB) (hn : n < nB) (k : keepF m n = 1) : fcoF m n = cc (FF m) (FF n) := by
    rw [fcoF, if_pos k]; /-> ⊢ ∑ j ∈ range (fn n), fco m (fg n j 0) (fg n j 1) (fg n j 2) (fg n j 3) (fg n j 4) = (cc (FF m)) (FF n) -/ exact ((map_sum ..).trans (sumc fun j hj => fc hm (fg_pos F hn hj))).symm
  have ffm {m n} (hm : m < nB) (hn : n < nB) : cc (FF (bmir m)) (FF (bmir n)) = cc (FF m) (FF n) := by
    refine (map_sum ..).trans (.trans ?_ (map_sum ..).symm)
    --> ⊢ ∑ x ∈ range (fn (bmir n)), (cc (FF (bmir m))) (G (fg (bmir n) x)) = ∑ x ∈ range (fn n), (cc (FF m)) (G (fg n x))
    rw [(A n hn).2.2.1, ← inv hn]; /-> ⊢ ∑ i ∈ range (fn n), (cc (FF (bmir m))) (G (fg (bmir n) (fmir n i))) = … -/ exact sumc fun j hj => fm hm (fg_pos F hn hj) (mf hn hj)
  have fo {m n} (hm : m < nB) (hn : n < nB) : ip (FF m) (be n) = fov m n := by
    rw [FF, map_sum, LinearMap.sum_apply]; /-> ⊢ ∑ d ∈ range (fn m), (ip (G (fg m d))) (be n) = fov m n -/ exact sumc fun j hj => ip_G (fg_pos F hm hj) (H.bp hn)
  have ns : nS = nB + nA := rfl
  let b (n) : O × O := pc (btA n) (btB n)
  have gp {i} (hi : i < nS) (n) : gramP i n = gr0 (SO i) (b n) := by
    rw [lin_pc]; refine sumc fun m hm => congrArg₂ _ (congrArg (· * _) ?_) (congrArg (· * _) ?_)
    --> m : ℕ;  hm : m < nB  ⊢ gramB i m = (gr0 (SO i)) (be m, 0)
    · rw [gramB, SO]; split_ifs with h <;> simp [gr0_eq, be]
      --> h : i < nB
      --> ⊢ fco i (bg m 0) (bg m 1) (bg m 2) (bg m 3) (bg m 4) + kap * bov i m = (cc (FF i)) (G (bg m)) + kap * (ip (G (bg i))) (G (bg m))
      · rw [fc h (H.bp hm), ip_G (H.bp h) (H.bp hm)]; /-> ⊢ … = (∑ j ∈ range (fn i), CO (fg i j) (bg m)) / (2 * Real.pi) + kap * OV (bg i) (bg m) -/ rfl
      --> h : ¬i < nB
      --> ⊢ gco (ag (i - nB) 0) (ag (i - nB) 1) (ag (i - nB) 2) (ag (i - nB) 3) (ag (i - nB) 4) (bg m 0) (bg m 1) (bg m 2) (bg m 3) (bg m 4) / (2 * Real.pi) = (cc (G (ag (i - nB)))) (G (bg m))
      · exact (cc_G (B _ (by omega)).1 (H.bp hm)).symm
    --> m : ℕ;  hm : m < nB  ⊢ gramC i m = (gr0 (SO i)) (0, be m)
    rw [gramC, SO]; split_ifs with h
    --> h : i < nB  ⊢ fov i m + kap * bkin i m = (gr0 (FF i, kap • be i)) (0, be m)
    · simp [gr0_eq, fo h hm, H.bo h hm]
    --> h : ¬i < nB
    --> ⊢ gov (ag (i - nB) 0) (ag (i - nB) 1) (ag (i - nB) 2) (ag (i - nB) 3) (ag (i - nB) 4) (bg m 0) (bg m 1) (bg m 2) (bg m 3) (bg m 4) = (gr0 (G (ag (i - nB)), 0)) (0, be m)
    · simp [gr0_eq, be]; /-> ⊢ … = (ip (G (ag (i - nB)))) (G (bg m)) -/ exact (ip_G (B _ (by omega)).1 (H.bp hm)).symm
  have g {i j} (hi : i < nS) (hj : j < nS) : gram i j = gr0 (SO i) (SO j) - ∑ n ∈ range nB, gramP i n * gramP j n := by
    refine tri (F := fun i j => gr0 (SO i) (SO j) - ∑ n ∈ range nB, gramP i n * gramP j n) (fun i j => by rw [gr0_symm]; simp only [mul_comm]) (fun i hi j hj l => ?_) hi hj
    --> hi✝ : i✝ < nS;  hj✝ : j✝ < nS;  l : j ≤ i
    --> ⊢ gramT i j = (gr0 (SO i)) (SO j) - ∑ n ∈ range nB, gramP i n * gramP j n
    rw [gramT, if_pos l, SO, SO]; congr 1
    --> ⊢ (if i < nB then gramFF i j else if j < nB then gramFA j (i - nB) else gramAA (i - nB) (j - nB)) = (gr0 (if i < nB then (FF i, kap • be i) else (G (ag (i - nB)), 0))) (if j < nB then (FF j, kap • be j) else (G (ag (j - nB)), 0))
    split_ifs with p q q
    --> p : i < nB;  q : j < nB  ⊢ gramFF i j = (gr0 (FF i, kap • be i)) (FF j, kap • be j)
    · have k : gkin _ _ _ _ _ _ _ _ _ _ = kin (be i) (be j) := (kin_G (H.bp p) (H.bp q)).symm
      --> k : gkin (bg i 0) (bg i 1) (bg i 2) (bg i 3) (bg i 4) (bg j 0) (bg j 1) (bg j 2) (bg j 3) (bg j 4) = (kin (be i)) (be j)
      simp only [gr0_eq, map_smul, LinearMap.smul_apply, smul_eq_mul, gramFF, k, ip_symm (be i), fo p q, fo q p]
      --> ⊢ (if keepF i j = 1 then fcoF i j else if keepF j i = 1 then fcoF j i else if keepF (bmir i) (bmir j) = 1 then fcoF (bmir i) (bmir j) else fcoF (bmir j) (bmir i)) + kap * (fov i j + fov j i + kap * (kin (be i)) (be j)) = (cc (FF i)) (FF j) + kap * fov i j + kap * fov j i + kap * (kap * (kin (be i)) (be j))
      split_ifs with a b c
      --> a : keepF i j = 1  ⊢ fcoF i j + … = …
      · rw [ff p q a]; /-> ⊢ (cc (FF i)) (FF j) + … = … -/ ring
      --> gp : ∀ {i : ℕ}, i < nS → ∀ (n : ℕ), gramP i n = (gr0 (SO i)) (b✝ n);  a : ¬keepF i j = 1
      --> b : keepF j i = 1  ⊢ fcoF j i + … = …
      · rw [ff q p b, cc_symm]; ring
      --> gp : ∀ {i : ℕ}, i < nS → ∀ (n : ℕ), gramP i n = (gr0 (SO i)) (b✝ n);  a : ¬keepF i j = 1
      --> b : ¬keepF j i = 1;  c : keepF (bmir i) (bmir j) = 1  ⊢ fcoF (bmir i) (bmir j) + … = …
      · rw [ff (A i p).1 (A j q).1 c, ffm p q]; ring
      --> gp : ∀ {i : ℕ}, i < nS → ∀ (n : ℕ), gramP i n = (gr0 (SO i)) (b✝ n);  a : ¬keepF i j = 1
      --> b : ¬keepF j i = 1;  c : ¬keepF (bmir i) (bmir j) = 1  ⊢ fcoF (bmir j) (bmir i) + … = …
      · rw [ff (A j q).1 (A i p).1 (by have := C i p j q; omega), ffm q p, cc_symm]; ring
    --> p : i < nB;  q : ¬j < nB  ⊢ gramFF i j = (gr0 (FF i, kap • be i)) (G (ag (j - nB)), 0)
    · omega
    --> p : ¬i < nB;  q : j < nB  ⊢ gramFA j (i - nB) = (gr0 (G (ag (i - nB)), 0)) (FF j, kap • be j)
    · obtain ⟨ap, k⟩ := B (i - nB) (by omega)
      --> ap : 0 < ag (i - nB) 0
      --> k : ∀ m < nB, keepA m (i - nB) = 1 ∨ keepA (bmir m) (amir (i - nB)) = 1 ∧ mirbad (ag (i - nB) 0) (ag (i - nB) 1) (ag (i - nB) 2) (ag (i - nB) 3) (ag (i - nB) 4) (ag (amir (i - nB)) 0) (ag (amir (i - nB)) 1) (ag (amir (i - nB)) 2) (ag (amir (i - nB)) 3) (ag (amir (i - nB)) 4) = 0
      rw [gr0_symm]; simp only [gr0_eq, map_zero, add_zero, map_smul, LinearMap.smul_apply, be, ip_G (H.bp q) ap, gramFA]
      --> ⊢ (if keepA j (i - nB) = 1 then fcoA j (i - nB) else fcoA (bmir j) (amir (i - nB))) + kap * gov (bg j 0) (bg j 1) (bg j 2) (bg j 3) (bg j 4) (ag (i - nB) 0) (ag (i - nB) 1) (ag (i - nB) 2) (ag (i - nB) 3) (ag (i - nB) 4) = (cc (FF j)) (G (ag (i - nB))) + kap • OV (bg j) (ag (i - nB))
      refine congrArg (· + _) ?_
      --> ⊢ … = (cc (FF j)) (G (ag (i - nB)))
      split_ifs with a
      --> a : keepA j (i - nB) = 1  ⊢ fcoA j (i - nB) = (cc (FF j)) (G (ag (i - nB)))
      · rw [fcoA, if_pos a, fc q ap]; /-> ⊢ fco j (ag (i - nB) 0) (ag (i - nB) 1) (ag (i - nB) 2) (ag (i - nB) 3) (ag (i - nB) 4) = (∑ j_1 ∈ range (fn j), CO (fg j j_1) (ag (i - nB))) / (2 * Real.pi) -/ rfl
      --> a : ¬keepA j (i - nB) = 1  ⊢ fcoA (bmir j) (amir (i - nB)) = (cc (FF j)) (G (ag (i - nB)))
      obtain ⟨a, m⟩ := (k j q).resolve_left a
      --> a : keepA (bmir j) (amir (i - nB)) = 1
      --> m : mirbad (ag (i - nB) 0) (ag (i - nB) 1) (ag (i - nB) 2) (ag (i - nB) 3) (ag (i - nB) 4) (ag (amir (i - nB)) 0) (ag (amir (i - nB)) 1) (ag (amir (i - nB)) 2) (ag (amir (i - nB)) 3) (ag (amir (i - nB)) 4) = 0
      have m := mirbad_ok (ag (i - nB)) (ag (amir (i - nB))) m
      --> m : Mir (ag (i - nB)) (ag (amir (i - nB)))
      rw [fcoA, if_pos a, ← fm q ap m, fc (A j q).1 (m.1 ▸ ap)]; /-> ⊢ fco (bmir j) (ag (amir (i - nB)) 0) (ag (amir (i - nB)) 1) (ag (amir (i - nB)) 2) (ag (amir (i - nB)) 3) (ag (amir (i - nB)) 4) = (∑ j_1 ∈ range (fn (bmir j)), CO (fg (bmir j) j_1) (ag (amir (i - nB)))) / (2 * Real.pi) -/ rfl
    --> p : ¬i < nB;  q : ¬j < nB
    --> ⊢ gramAA (i - nB) (j - nB) = (gr0 (G (ag (i - nB)), 0)) (G (ag (j - nB)), 0)
    simp only [gr0_eq, map_zero, LinearMap.zero_apply, add_zero]; /-> ⊢ gramAA (i - nB) (j - nB) = (cc (G (ag (i - nB)))) (G (ag (j - nB))) -/ exact (cc_G (B _ (by omega)).1 (B _ (by omega)).1).symm
  let c (k) := ∑ i ∈ range n, gramP (e i) k * z i
  let s := ∑ i ∈ range n, z i • SO (e i)
  let p := ∑ k ∈ range nB, c k • b k
  have h0 : act r p = 0 := by
    refine (map_sum ..).trans (sum_eq_zero fun k _ => ?_)
    --> k : ℕ;  x✝ : k ∈ range nB  ⊢ (act r) (c k • b k) = 0
    have : act r (b k) = ∑ m ∈ range nB, bt k m * act r (pc (cA m) (cB m)) := by
      simp only [b, lin_pc, btA, btB, mul_sum, ← sum_add_distrib]; /-> ⊢ ∑ x ∈ range nB, ∑ x_1 ∈ range nB, ((act r) (be x, 0) * (bt k x_1 * cA x_1 x) + (act r) (0, be x) * (bt k x_1 * cB x_1 x)) = ∑ x ∈ range nB, ∑ i ∈ range nB, bt k x * ((act r) (be i, 0) * cA x i + (act r) (0, be i) * cB x i) -/ exact sum_comm.trans (sumc fun _ _ => sumc fun _ _ => by ring)
    rw [map_smul, this, sum_eq_zero fun m hm => by rw [hr m (mem_range.1 hm), mul_zero], smul_zero]
  have h1 : gr0 p p ≤ ∑ k ∈ range nB, c k ^ 2 := by
    have := quad_le D c
    --> this : quad nB (fun i j => ∑ k ∈ range nB, (bcotA k j * btA i k + bcotB k j * btB i k)) c ≤ quad nB (fun i j => if i = j then 1 else 0) c
    rw [quad_diagonal fun _ => 1, quad_bl] at this; simp only [one_mul] at this
    --> this : bl (range nB) (range nB) … c c ≤ ∑ x ∈ range nB, c x ^ 2
    refine le_trans (le_of_eq ((bf_bl ..).trans (tr_congr fun i _ j _ => congrArg (· * _) ?_))) this
    --> i : ℕ;  x✝¹ : i ∈ range nB;  j : ℕ;  x✝ : j ∈ range nB
    --> ⊢ (gr0 (b i)) (b j) = ∑ k ∈ range nB, (bcotA k j * btA i k + bcotB k j * btB i k)
    show gr0 (pc (btA i) (btB i)) (pc (btA j) (btB j)) = _
    --> ⊢ (gr0 (pc (btA i) (btB i))) (pc (btA j) (btB j)) = ∑ k ∈ range nB, (bcotA k j * btA i k + bcotB k j * btB i k)
    rw [gr0_symm, lin_pc]; refine sumc fun a ha => ?_
    --> a : ℕ;  ha : a < nB
    --> ⊢ (gr0 (pc (btA j) (btB j))) (be a, 0) * btA i a + (gr0 (pc (btA j) (btB j))) (0, be a) * btB i a = bcotA a j * btA i a + bcotB a j * btB i a
    rw [gr0_symm _ (be a, 0), gr0_symm _ (0, be a), lin_pc, lin_pc, bcotA, bcotB]
    --> ⊢ (∑ m ∈ range nB, ((gr0 (be a, 0)) (be m, 0) * btA j m + (gr0 (be a, 0)) (0, be m) * btB j m)) * btA i a + (∑ m ∈ range nB, ((gr0 (0, be a)) (be m, 0) * btA j m + (gr0 (0, be a)) (0, be m) * btB j m)) * btB i a = (∑ k ∈ range nB, (bco a k * btA j k + bov a k * btB j k)) * btA i a + (∑ k ∈ range nB, (bov a k * btA j k + bkin a k * btB j k)) * btB i a
    refine congrArg₂ (fun x y => x * btA i a + y * btB i a) (sumc fun b hb => ?_) (sumc fun b hb => ?_) <;> simp [gr0_eq, H.bo ha hb]
  have h2 : gr0 s p = ∑ k ∈ range nB, c k ^ 2 := by
    refine (map_sum ..).trans (sumc fun k _ => ?_)
    --> k : ℕ;  x✝ : k < nB  ⊢ (gr0 s) (c k • b k) = c k ^ 2
    rw [map_smul, sq, smul_eq_mul, map_sum, LinearMap.sum_apply]; congr 1
    --> ⊢ ∑ d ∈ range n, (gr0 (z d • SO (e d))) (b k) = c k
    exact sumc fun i hi => by rw [gp (he i hi), map_smul, mul_comm]; /-> i : ℕ;  hi : i < n  ⊢ (z i • gr0 (SO (e i))) (b k) = z i * (gr0 (SO (e i))) (b k) -/ rfl
  have h3 : bl (range n) (range n) (fun i j => gram (e i) (e j)) z z = gr0 s s - ∑ k ∈ range nB, c k ^ 2 := by
    simp only [sq, c]; rw [← bl_gram, bf_bl, ← tr_sub]
    --> ⊢ … = tr (range n) (range n) (fun i j => (gr0 (SO (e i))) (SO (e j)) - ∑ k ∈ range nB, gramP (e i) k * gramP (e j) k) fun i j => z i * z j
    exact tr_congr fun i hi j hj => by rw [g (he i (mem_range.1 hi)) (he j (mem_range.1 hj))]
  have h4 : ∑ i ∈ range n, z i * act r (SO (e i)) = act r s := by simp [s]
  have := act_le (t • r) (p - s)
  --> this : 2 * (act (t • r)) (p - s) ≤ (kin (t • r)) (t • r) + (gr0 (p - s)) (p - s)
  rw [show ∀ a, act (t • r) a = t * act r a from fun a => by simp [act_eq, mul_add]] at this
  --> this : 2 * (t * (act r) (p - s)) ≤ (kin (t • r)) (t • r) + (gr0 (p - s)) (p - s)
  simp only [map_sub, LinearMap.sub_apply, map_smul, LinearMap.smul_apply, smul_eq_mul, h0, gr0_symm p s] at this
  --> this : 2 * (t * (0 - (act r) s)) ≤ t * (t * (kin r) r) + ((gr0 p) p - (gr0 s) p - ((gr0 s) p - (gr0 s) s))
  rw [h4, bl, tr_div, ← bl, h3, add_div' _ _ _ ht.ne']; /-> ⊢ 0 ≤ ((t * (kin r) r + 2 * (act r) s) * t + ((gr0 s) s - ∑ k ∈ range nB, c k ^ 2)) / t -/ exact div_nonneg (by linarith) ht.le
end Y
end
end

-- Module BlkW
def BlkW.Facts : Prop :=
  (((0 : ℝ) ≤ (Numerics.«betaW»)) ∧ (∀ «k» : ℕ, «k» < (Numerics.«bnbW») → (∀ «a» : ℕ, «a» < (Numerics.«bszW» «k») → (((Numerics.«boneW» «k» «a») < Numerics.«bNW») ∧ (((Numerics.«btwoW» «k» «a») < Numerics.«bNW») ∧ (∀ «c» : ℕ, «c» < Numerics.«bNW» → ((if ((Numerics.«bixW» … (the rest restates the numerics in Lean)
section
noncomputable section
namespace Y
open QM Finset Numerics
open scoped RealInnerProductSpace
def BIW := (range bnbW).sigma fun k => range (bszW k)
def rhoW (i : Σ _ : ℕ, ℕ) (a : ℕ) := bwW i.1 a * bTW i.1 (bixW i.1 a) i.2
theorem bR_zW (k i a) (h : i < a) : bRW k i a = 0 := if_neg (by omega)
theorem binv_eqW (a c) : binvW a c = ∑ i ∈ BIW, rhoW i a * rhoW i c := by
  rw [BIW, sum_sigma]; refine sumc fun k _ => ?_
  --> k : ℕ;  x✝ : k < bnbW
  --> ⊢ bwW k a * bwW k c * bRRW k (max (bixW k a) (bixW k c)) (min (bixW k a) (bixW k c)) = ∑ s ∈ range (bszW k), rhoW ⟨k, s⟩ a * rhoW ⟨k, s⟩ c
  simp only [rhoW, mul_mul_mul_comm _ (bTW ..), ← mul_sum]; congr 1
  --> ⊢ … = ∑ i ∈ range (bszW k), bTW k (bixW k a) i * bTW k (bixW k c) i
  rw [bRRW, if_pos min_le_max, ← symm_mm (F := fun a c => ∑ i ∈ range (bszW k), bTW k a i * bTW k c i) fun _ _ => by simp only [mul_comm]]
  --> ⊢ ∑ t ∈ range (bszW k - max (bixW k a) (bixW k c)), bTW k (max (bixW k a) (bixW k c)) (max (bixW k a) (bixW k c) + t) * bTW k (min (bixW k a) (bixW k c)) (max (bixW k a) (bixW k c) + t) = ∑ i ∈ range (bszW k), bTW k (max (bixW k a) (bixW k c)) i * bTW k (min (bixW k a) (bixW k c)) i
  generalize max (bixW k a) _ = m
  --> m : ℕ
  --> ⊢ ∑ t ∈ range (bszW k - m), bTW k m (m + t) * bTW k (min (bixW k a) (bixW k c)) (m + t) = ∑ i ∈ range (bszW k), bTW k m i * bTW k (min (bixW k a) (bixW k c)) i
  rw [← sum_Ico_eq_sum_range fun i => bTW k m i * bTW k _ i]
  --> ⊢ ∑ k_1 ∈ Ico m (bszW k), bTW k m k_1 * bTW k (min (bixW k a) (bixW k c)) k_1 = …
  exact sum_subset (fun i => by simp) fun i a b => by rw [bTW, bR_zW k i m (by simp at a b; omega), zero_mul]
theorem rho_sumW (H : BlkW.Facts) {V} [AddCommGroup V] [Module ℝ V] (v : ℕ → V) {k i} (hk : k < bnbW) (hi : i < bszW k) :
    ∑ a ∈ range (bszW k), bRW k i a • (v (boneW k a) + bsgW k a • v (btwoW k a)) = ∑ a ∈ range bNW, rhoW ⟨k, i⟩ a • v a := by
    have A := H.1.2
    --> A : ∀ k < bnbW, ∀ a < bszW k, boneW k a < bNW ∧ btwoW k a < bNW ∧ ∀ c < bNW, (if bixW k c = a then bwW k c else 0) = (if boneW k a = c then 1 else 0) + if btwoW k a = c then bsgW k a else 0
    trans ∑ a ∈ range (bszW k), ∑ c ∈ range bNW, bRW k i a • (if bixW k c = a then bwW k c else 0) • v c
    --> ⊢ … = ∑ a ∈ range (bszW k), ∑ c ∈ range bNW, bRW k i a • (if bixW k c = a then bwW k c else 0) • v c
    · refine sumc fun a ha => ?_
      --> a : ℕ;  ha : a < bszW k
      --> ⊢ bRW k i a • (v (boneW k a) + bsgW k a • v (btwoW k a)) = ∑ c ∈ range bNW, bRW k i a • (if bixW k c = a then bwW k c else 0) • v c
      obtain ⟨a1, a2, w⟩ := A k hk a ha
      --> a1 : boneW k a < bNW;  a2 : btwoW k a < bNW
      --> w : ∀ c < bNW, (if bixW k c = a then bwW k c else 0) = (if boneW k a = c then 1 else 0) + if btwoW k a = c then bsgW k a else 0
      rw [← smul_sum, sumc fun c hc => by rw [w c hc]]; congr 1
      --> ⊢ v (boneW k a) + bsgW k a • v (btwoW k a) = ∑ i ∈ range bNW, ((if boneW k a = i then 1 else 0) + if btwoW k a = i then bsgW k a else 0) • v i
      simp [add_smul, sum_add_distrib, a1, a2]
    --> ⊢ ∑ a ∈ range (bszW k), ∑ c ∈ range bNW, bRW k i a • (if bixW k c = a then bwW k c else 0) • v c = …
    rw [sum_comm]; refine sumc fun c _ => ?_
    --> c : ℕ;  x✝ : c < bNW
    --> ⊢ ∑ x ∈ range (bszW k), bRW k i x • (if bixW k c = x then bwW k c else 0) • v c = rhoW ⟨k, i⟩ c • v c
    simp only [ite_smul, smul_ite, zero_smul, smul_zero, sum_ite_eq, mem_range, rhoW, bTW]
    --> ⊢ (if bixW k c < bszW k then bRW k i (bixW k c) • bwW k c • v c else 0) = (bwW k c * bRW k i (bixW k c)) • v c
    split_ifs
    --> h✝ : bixW k c < bszW k  ⊢ bRW k i (bixW k c) • bwW k c • v c = (bwW k c * bRW k i (bixW k c)) • v c
    · rw [smul_smul, mul_comm]
    --> h✝ : ¬bixW k c < bszW k  ⊢ 0 = (bwW k c * bRW k i (bixW k c)) • v c
    · rw [bR_zW _ _ _ (by omega)]; /-> ⊢ 0 = (bwW k c * 0) • v c -/ simp
theorem blkW (H : BlkW.Facts) {V} [AddCommGroup V] [Module ℝ V] (B : V →ₗ[ℝ] V →ₗ[ℝ] ℝ) (sy : ∀ a b, B a b = B b a) (v : ℕ → V)
    (e : ∀ a < bNW, ∀ b < bNW, B (v a) (v b) = bGW a b) (c : (Σ _ : ℕ, ℕ) → ℝ) :
    bl (range bNW) (range bNW) bGW (fun a => ∑ i ∈ BIW, c i * rhoW i a) (fun a => ∑ i ∈ BIW, c i * rhoW i a) ≤ ∑ i ∈ BIW, c i ^ 2 := by
  obtain ⟨⟨h0, A⟩, C, D, _⟩ := id H
  --> h0 : 0 ≤ betaW
  --> A : ∀ k < bnbW, ∀ a < bszW k, boneW k a < bNW ∧ btwoW k a < bNW ∧ ∀ c < bNW, (if bixW k c = a then bwW k c else 0) = (if boneW k a = c then 1 else 0) + if btwoW k a = c then bsgW k a else 0
  --> C : ∀ k < bnbW, ∀ l < k, ∀ a < bszW k, ∀ c < bszW l, |bGbW k a l c| ≤ betaW
  --> D : ∀ k < bnbW, psd (bszW k) fun i j => (if i = j then 1 else 0) - bPW k (max i j) (min i j)
  --> right✝ : True
  let b (k a) := v (boneW k a) + bsgW k a • v (btwoW k a)
  have g {k a l c} (hk : k < bnbW) (ha : a < bszW k) (hl : l < bnbW) (hc : c < bszW l) : B (b k a) (b l c) = bGbW k a l c := by
    obtain ⟨a1, a2, _⟩ := A k hk a ha; obtain ⟨c1, c2, _⟩ := A l hl c hc
    --> a1 : boneW k a < bNW;  a2 : btwoW k a < bNW
    --> right✝¹ : ∀ c < bNW, (if bixW k c = a then bwW k c else 0) = (if boneW k a = c then 1 else 0) + if btwoW k a = c then bsgW k a else 0
    --> c1 : boneW l c < bNW;  c2 : btwoW l c < bNW
    --> right✝ : ∀ c_1 < bNW, (if bixW l c_1 = c then bwW l c_1 else 0) = (if boneW l c = c_1 then 1 else 0) + if btwoW l c = c_1 then bsgW l c else 0
    simp [b, e, a1, a2, c1, c2, bGbW] <;> ring
  have := block_inv B sy b bRW h0 bR_zW (fun k hk l hl a ha c hc => g hk ha (hl.trans hk) hc ▸ C k hk l hl a ha c hc) bPW (fun k hk i hi j hj => by
    --> k : ℕ;  hk : k < bnbW;  i : ℕ;  hi : i < bszW k;  j : ℕ;  hj : j ≤ i
    --> ⊢ bPW k i j = ∑ a ∈ range (j + 1), bRW k j a * ∑ c ∈ range (i + 1), ((B (b k a)) (b k c) + if a = c then betaW * ↑(∑ k ∈ range bnbW, bszW k) else 0) * bRW k i c
    rw [bPW, if_pos ⟨hj, hi⟩]; refine sumc fun a ha => ?_
    --> a : ℕ;  ha : a < j + 1  ⊢ bRW k j a * bARW k i a = …
    rw [bARW, if_pos (by omega)]; congr 1; exact sumc fun c hc => by rw [g hk (by omega) hk (by omega)]; rfl) D fun k i => c ⟨k, i⟩
  --> this : (B (∑ k ∈ range bnbW, ∑ i ∈ range (bszW k), c ⟨k, i⟩ • ∑ a ∈ range (bszW k), bRW k i a • b k a)) (∑ k ∈ range bnbW, ∑ i ∈ range (bszW k), c ⟨k, i⟩ • ∑ a ∈ range (bszW k), bRW k i a • b k a) ≤ ∑ k ∈ range bnbW, ∑ i ∈ range (bszW k), c ⟨k, i⟩ ^ 2
  have x : ∑ k ∈ range bnbW, ∑ i ∈ range (bszW k), c ⟨k, i⟩ • ∑ a ∈ range (bszW k), bRW k i a • b k a = ∑ a ∈ range bNW, (∑ i ∈ BIW, c i * rhoW i a) • v a := by
    simp only [sum_smul]; rw [sum_comm (t := BIW), BIW, sum_sigma]
    --> ⊢ … = ∑ a ∈ range bnbW, ∑ s ∈ range (bszW a), ∑ x ∈ range bNW, (c ⟨a, s⟩ * rhoW ⟨a, s⟩ x) • v x
    refine sumc fun k hk => sumc fun i hi => ?_
    --> k : ℕ;  hk : k < bnbW;  i : ℕ;  hi : i < bszW k
    --> ⊢ c ⟨k, i⟩ • ∑ a ∈ range (bszW k), bRW k i a • b k a = ∑ x ∈ range bNW, (c ⟨k, i⟩ * rhoW ⟨k, i⟩ x) • v x
    simp only [mul_smul (c _), ← smul_sum]; congr 1
    --> ⊢ ∑ a ∈ range (bszW k), bRW k i a • b k a = ∑ x ∈ range bNW, rhoW ⟨k, i⟩ x • v x
    exact rho_sumW H v hk hi
  rw [x, bf_bl] at this
  --> this : (bl (range bNW) (range bNW) (fun i j => (B (v i)) (v j)) (fun a => ∑ i ∈ BIW, c i * rhoW i a) fun a => ∑ i ∈ BIW, c i * rhoW i a) ≤ …
  refine le_trans (le_of_eq (tr_congr fun a ha b hb => by rw [e a (mem_range.1 ha) b (mem_range.1 hb)])) (this.trans_eq (by rw [BIW, sum_sigma]))
theorem blk'W (H : BlkW.Facts) (sy : ∀ a b, bGW a b = bGW b a) (c : (Σ _ : ℕ, ℕ) → ℝ) :
    bl (range bNW) (range bNW) bGW (fun a => ∑ i ∈ BIW, c i * rhoW i a) (fun a => ∑ i ∈ BIW, c i * rhoW i a) ≤ ∑ i ∈ BIW, c i ^ 2 := by
  refine blkW H (V := ℕ → ℝ) (LinearMap.mk₂ ℝ (bl (range bNW) (range bNW) bGW) ?_ ?_ ?_ ?_) ?_ (fun a b => if a = b then 1 else 0) ?_ c
  --> ⊢ ∀ (m₁ m₂ n : ℕ → ℝ), bl (range bNW) (range bNW) bGW (m₁ + m₂) n = bl (range bNW) (range bNW) bGW m₁ n + bl (range bNW) (range bNW) bGW m₂ n
  · intros; /-> m₁✝ m₂✝ n✝ : ℕ → ℝ  ⊢ bl (range bNW) (range bNW) bGW (m₁✝ + m₂✝) n✝ = bl (range bNW) (range bNW) bGW m₁✝ n✝ + bl (range bNW) (range bNW) bGW m₂✝ n✝ -/ simp [bl, add_mul, tr_add']
  --> ⊢ ∀ (c : ℝ) (m n : ℕ → ℝ), bl (range bNW) (range bNW) bGW (c • m) n = c • bl (range bNW) (range bNW) bGW m n
  · intros; /-> c✝ : ℝ;  m✝ n✝ : ℕ → ℝ  ⊢ bl (range bNW) (range bNW) bGW (c✝ • m✝) n✝ = c✝ • bl (range bNW) (range bNW) bGW m✝ n✝ -/ simp [bl, mul_assoc, tr_mul']
  --> ⊢ ∀ (m n₁ n₂ : ℕ → ℝ), bl (range bNW) (range bNW) bGW m (n₁ + n₂) = bl (range bNW) (range bNW) bGW m n₁ + bl (range bNW) (range bNW) bGW m n₂
  · intros; /-> m✝ n₁✝ n₂✝ : ℕ → ℝ  ⊢ bl (range bNW) (range bNW) bGW m✝ (n₁✝ + n₂✝) = bl (range bNW) (range bNW) bGW m✝ n₁✝ + bl (range bNW) (range bNW) bGW m✝ n₂✝ -/ simp [bl, mul_add, tr_add']
  --> ⊢ ∀ (c : ℝ) (m n : ℕ → ℝ), bl (range bNW) (range bNW) bGW m (c • n) = c • bl (range bNW) (range bNW) bGW m n
  · intro c _ _; /-> c : ℝ;  m✝ n✝ : ℕ → ℝ  ⊢ bl (range bNW) (range bNW) bGW m✝ (c • n✝) = c • bl (range bNW) (range bNW) bGW m✝ n✝ -/ simp [bl, mul_left_comm _ c, tr_mul']
  --> ⊢ ∀ (a b : ℕ → ℝ), ((LinearMap.mk₂ ℝ (bl (range bNW) (range bNW) bGW) ⋯ ⋯ ⋯ ⋯) a) b = ((LinearMap.mk₂ ℝ (bl (range bNW) (range bNW) bGW) ⋯ ⋯ ⋯ ⋯) b) a
  · intro a b; simp only [LinearMap.mk₂_apply]; /-> a b : ℕ → ℝ  ⊢ bl (range bNW) (range bNW) bGW a b = bl (range bNW) (range bNW) bGW b a -/ exact bl_symm sy
  --> ⊢ ∀ a < bNW, ∀ b < bNW, (((LinearMap.mk₂ ℝ (bl (range bNW) (range bNW) bGW) ⋯ ⋯ ⋯ ⋯) fun b => if a = b then 1 else 0) fun b_1 => if b = b_1 then 1 else 0) = bGW a b
  intro a ha b hb; /-> a : ℕ;  ha : a < bNW;  b : ℕ;  hb : b < bNW -/ simp [tr, ha, hb]

end Y
end
end

-- Module Sos
def Sos.Facts : Prop :=
  (∀ «t» : ℕ, «t» < (3 : ℕ) → (∀ «k» : ℕ, «k» < (Numerics.«znb» «t») → ((Numerics.psd (Numerics.«zsz» «t» «k») fun «a» «b» : ℕ => (Numerics.«zblock» «t» «k» «a» «b»)) ∧ (∀ «p» : ℕ, «p» < Numerics.«nO» → (∀ «q» : ℕ, «q» < Numerics.«nO» → ((Numerics.«zix» «t» «k» «p» «q») < (Numerics.«zsz» «t» «k»))))))) ∧
  (Numerics.psd (Numerics.«nO» * Numerics.«nO») fun «a» «b» : ℕ => ((Numerics.«rest» («a» / Numerics.«nO») («a» % Numerics.«nO») («b» / Numerics.«nO») («b» % Numerics.«nO»)) + (Numerics.«rest» («a» % Numerics.«nO») («a» / Numerics.«nO») («b» % Numerics.«nO») («b» / Numerics.«nO»)))) ∧
  (Numerics.psd Numerics.«nO» fun «a» «b» : ℕ => (Numerics.«ymat» «a» «b»)) ∧
  True
section
noncomputable section
namespace Y
open QM Finset Numerics
open scoped RealInnerProductSpace
def t4 (n : ℕ) (F : ℕ → ℕ → ℕ → ℕ → ℝ) := ∑ p ∈ range n, ∑ q ∈ range n, ∑ r ∈ range n, ∑ s ∈ range n, F p q r s
theorem t4_12 (n F) : t4 n F = t4 n fun p q r s => F q p r s := sum_comm
theorem t4_23 (n F) : t4 n F = t4 n fun p q r s => F p r q s := sumc fun _ _ => sum_comm
theorem t4_34 (n F) : t4 n F = t4 n fun p q r s => F p q s r := sumc fun _ _ => sumc fun _ _ => sum_comm
theorem t4_add (n F E) : t4 n F + t4 n E = t4 n fun p q r s => F p q r s + E p q r s := by simp only [t4, sum_add_distrib]
theorem t4_tr (n A B) : tr (R2 n) (R2 n) A B = t4 n fun p q r s => A (p, q) (r, s) * B (p, q) (r, s) := by simp only [tr, sum_R2, t4]
theorem sos (H : F1) (F : Sos.Facts) {Ψ : Fock} (n1 : ⟪Ψ, Ψ⟫ = 1) :
    tr (range nO) (range nO) xmat (fun p q => ga Ψ (chL p) (chL q)) - ctwo + (∑ k ∈ range nK, bl (R2 nO) (R2 nO) (fun a b => ⟪Ex Ψ (chL a.1) (chL a.2), Ex Ψ (chL b.1) (chL b.2)⟫) (fun a => alpha k a.1 a.2) fun a => alpha k a.1 a.2) / 2 ≤
    tr (R2 nO) (R2 nO) (fun a b => mtwo a.1 a.2 b.1 b.2) (GG Ψ) / 2 - ∑ k ∈ range 8, lam k * dsum * (2 * ovS k k - ga Ψ (chL k) (chL k)) := by
  obtain ⟨A, B, C, _⟩ := F
  --> A : ∀ t < 3, ∀ k < znb t, (psd (zsz t k) fun a b => zblock t k a b) ∧ ∀ p < nO, ∀ q < nO, zix t k p q < zsz t k
  --> B : psd (nO * nO) fun a b => rest (a / nO) (a % nO) (b / nO) (b % nO) + rest (a % nO) (a / nO) (b % nO) (b / nO)
  --> C : psd nO fun a b => ymat a b;  right✝ : True
  have zp (t) (ht : t < 3) : Pos (R2 nO) fun a b => zmat t a.1 a.2 b.1 b.2 := fun x => by
    --> t : ℕ;  ht : t < 3;  x : ℕ × ℕ → ℝ  ⊢ 0 ≤ bl (R2 nO) (R2 nO) (fun a b => zmat t a.1 a.2 b.1 b.2) x x
    simp only [bl, zmat, tr_sum]; refine sum_nonneg fun k hk => ?_
    --> k : ℕ;  hk : k ∈ range (znb t)
    --> ⊢ 0 ≤ tr (R2 nO) (R2 nO) (fun i j => if zw t k i.1 i.2 = 0 ∨ zw t k j.1 j.2 = 0 then 0 else zw t k i.1 i.2 * zw t k j.1 j.2 * zblock t k (zix t k i.1 i.2) (zix t k j.1 j.2)) fun i j => x i * x j
    obtain ⟨p, q⟩ := A t ht k (mem_range.1 hk)
    --> p : psd (zsz t k) fun a b => zblock t k a b;  q : ∀ p < nO, ∀ q < nO, zix t k p q < zsz t k
    refine (psd_bl p (R2 nO) (fun a => zix t k a.1 a.2) (fun a h => q _ (mem_R2.1 h).1 _ (mem_R2.1 h).2) fun a => zw t k a.1 a.2 * x a).trans_eq (tr_congr fun a _ b _ => ?_)
    --> a : ℕ × ℕ;  x✝¹ : a ∈ R2 nO;  b : ℕ × ℕ;  x✝ : b ∈ R2 nO
    --> ⊢ zblock t k (zix t k a.1 a.2) (zix t k b.1 b.2) * ((fun a => zw t k a.1 a.2 * x a) a * (fun a => zw t k a.1 a.2 * x a) b) = (if zw t k a.1 a.2 = 0 ∨ zw t k b.1 b.2 = 0 then 0 else zw t k a.1 a.2 * zw t k b.1 b.2 * zblock t k (zix t k a.1 a.2) (zix t k b.1 b.2)) * (x a * x b)
    split_ifs with z
    --> z : zw t k a.1 a.2 = 0 ∨ zw t k b.1 b.2 = 0  ⊢ … = 0 * (x a * x b)
    · rcases z with z | z <;> simp [z]
    --> z : ¬(zw t k a.1 a.2 = 0 ∨ zw t k b.1 b.2 = 0)  ⊢ … = … * (x a * x b)
    · ring
  have rp : Pos (R2 nO) fun a b => rest a.1 a.2 b.1 b.2 + rest a.2 a.1 b.2 b.1 := fun x =>
    (psd_bl B (R2 nO) (fun a => a.1 * nO + a.2) (fun a h => by obtain ⟨p, q⟩ := mem_R2.1 h; nlinarith) x).trans_eq (tr_congr fun a ha b hb => by simp only [unflat ha, unflat hb])
  have y : 0 ≤ tr (range nO) (range nO) ymat fun p q => 2 * ovS p q - ga Ψ (chL p) (chL q) := by
    refine (add_nonneg ((pos_psd.2 C).gram fun p => cr 0 (chL p) Ψ) ((pos_psd.2 C).gram fun p => cr 1 (chL p) Ψ)).trans_eq ?_
    --> ⊢ ((tr (range nO) (range nO) (fun a b => ymat a b) fun i j => ⟪((cr 0) (chL i)) Ψ, ((cr 0) (chL j)) Ψ⟫) + tr (range nO) (range nO) (fun a b => ymat a b) fun i j => ⟪((cr 1) (chL i)) Ψ, ((cr 1) (chL j)) Ψ⟫) = …
    rw [← tr_add']; /-> ⊢ (tr (range nO) (range nO) (fun a b => ymat a b) fun i j => … + …) = … -/ exact tr_congr fun p _ q _ => by rw [ga_symm]; simp only [icc, if_true, H.S, n1, ga_eq, sum2]; /-> p : ℕ;  x✝¹ : p ∈ range nO;  q : ℕ;  x✝ : q ∈ range nO  ⊢ ymat p q * (ovS p q * 1 - ⟪((an 0) (chL q)) Ψ, ((an 0) (chL p)) Ψ⟫ + (ovS p q * 1 - ⟪((an 1) (chL q)) Ψ, ((an 1) (chL p)) Ψ⟫)) = ymat p q * (2 * ovS p q - (⟪((an 0) (chL q)) Ψ, ((an 0) (chL p)) Ψ⟫ + ⟪((an 1) (chL q)) Ψ, ((an 1) (chL p)) Ψ⟫)) -/ ring
  let g (p q) := ga Ψ (chL p) (chL q)
  let Γ (p q r s) := Ga Ψ (chL p) (chL q) (chL r) (chL s)
  let al (p q r s) := ∑ k ∈ range nK, alpha k p q * alpha k r s
  have all := add_nonneg (add_nonneg ((div_nonneg (condD Ψ rp (chL ·.1) (chL ·.2)) zero_le_two).trans_eq tr_div.symm) (condG0 Ψ (zp 0 (by omega)) (chL ·.1) (chL ·.2) fun a => cen a.1 a.2))
    (add_nonneg (condG1 Ψ (zp 1 (by omega)) (chL ·.1) (chL ·.2)) (condQ Ψ (zp 2 (by omega)) (chL ·.1) (chL ·.2)))
  have p1 := (t4_12 nO fun p q r s => rest q p s r / 2 * Γ p q r s).trans (t4_34 ..)
  --> p1 : (t4 nO fun p q r s => rest q p s r / 2 * Γ p q r s) = t4 nO fun p q r s => rest p q r s / 2 * Γ q p s r
  have p2 := (t4_34 nO fun p q r s => (zall p q r s - zmat 1 p q r s) * Γ p s q r).trans (t4_23 ..)
  --> p2 : (t4 nO fun p q r s => (zall p q r s - zmat 1 p q r s) * Γ p s q r) = t4 nO fun p q r s => (zall p r s q - zmat 1 p r s q) * Γ p q r s
  have p3 := ((t4_34 nO fun p q r s => -2 * zmat 1 p q r s * Γ p s r q).trans (t4_23 ..)).trans (t4_34 ..)
  --> p3 : (t4 nO fun p q r s => -2 * zmat 1 p q r s * Γ p s r q) = t4 nO fun p q r s => -2 * zmat 1 p s r q * Γ p q r s
  have p4 := t4_23 nO fun p q r s => (zall p q r s + 3 * zmat 1 p q r s - 2 * zmat 2 p q r s) * ovS q s * g p r
  --> p4 : (t4 nO fun p q r s => (zall p q r s + 3 * zmat 1 p q r s - 2 * zmat 2 p q r s) * ovS q s * g p r) = t4 nO fun p q r s => (zall p r q s + 3 * zmat 1 p r q s - 2 * zmat 2 p r q s) * ovS r s * g p q
  have p5 := ((t4_12 nO fun p q r s => -2 * zmat 2 p q r s * ovS p r * g q s).trans (t4_34 ..)).trans (t4_23 ..)
  --> p5 : (t4 nO fun p q r s => -2 * zmat 2 p q r s * ovS p r * g q s) = t4 nO fun p q r s => -2 * zmat 2 r p s q * ovS r s * g p q
  have p6 := (t4_12 nO fun p q r s => zmat 2 p q r s * ovS p s * g q r).trans (t4_23 ..)
  --> p6 : (t4 nO fun p q r s => zmat 2 p q r s * ovS p s * g q r) = t4 nO fun p q r s => zmat 2 r p q s * ovS r s * g p q
  have p7 := (t4_34 nO fun p q r s => zmat 2 p q r s * ovS q r * g p s).trans (t4_23 ..)
  --> p7 : (t4 nO fun p q r s => zmat 2 p q r s * ovS q r * g p s) = t4 nO fun p q r s => zmat 2 p r s q * ovS r s * g p q
  have p8 := (((t4_23 nO fun p q r s => -zmat 0 p q r s * cen p q * g r s).trans (t4_12 ..)).trans (t4_34 ..)).trans (t4_23 ..)
  --> p8 : (t4 nO fun p q r s => -zmat 0 p q r s * cen p q * g r s) = t4 nO fun p q r s => -zmat 0 r s p q * cen r s * g p q
  have ps := congr($p1 + $p2 + $p3 + $p4 + $p5 + $p6 + $p7 + $p8)
  have key {a b c d e : ℝ} (h : 0 ≤ a) (k : b = c) (l : d + a + c = e + b) : d ≤ e := by linarith
  have m : tr (R2 nO) (R2 nO) (fun a b => al a.1 a.2 b.1 b.2 / 2) (fun a b => ⟪Ex Ψ (chL a.1) (chL a.2), Ex Ψ (chL b.1) (chL b.2)⟫) ≤
      tr (R2 nO) (R2 nO) (fun a b => mtwo a.1 a.2 b.1 b.2 / 2) (GG Ψ) + csos + tr (range nO) (range nO) xsos g := by
    refine key all ps ?_
    simp only [t4_tr]; simp only [t4, tr, csos, xsos, sum_mul, ← sum_add_distrib]
    refine sumc fun p _ => sumc fun q _ => sumc fun r _ => sumc fun s _ => ?_
    --> p : ℕ;  x✝³ : p < nO;  q : ℕ;  x✝² : q < nO;  r : ℕ;  x✝¹ : r < nO;  s : ℕ;  x✝ : s < nO  ⊢ (long)
    rw [show Γ q p s r = Γ p q r s from Ga_swap ..]
    simp only [rest, zall, GG, Γ, g, al, Ex_Ex, H.S, n1]; ring
  rw [tr_div, tr_div, tr_comm, tr_sum'] at m
  --> m : (∑ k ∈ range nK, tr (R2 nO) (R2 nO) (fun a b => …) fun a b => alpha k a.1 a.2 * alpha k b.1 b.2) / 2 ≤ tr (R2 nO) (R2 nO) (fun a b => mtwo a.1 a.2 b.1 b.2) (GG Ψ) / 2 + csos + tr (range nO) (range nO) xsos g
  have d : tr (range nO) (range nO) (fun a b => if a = b then (if a < 8 then lam a * dsum else 0) else 0) g = ∑ k ∈ range 8, lam k * dsum * g k k := by
    have := H.E.1.1
    --> this : 9 ≤ nO
    simp only [tr, ite_mul, zero_mul, sum_ite_eq, sum_ite_mem, inter_self]
    --> ⊢ (∑ x ∈ range nO, if x < 8 then lam x * dsum * g x x else 0) = ∑ k ∈ range 8, lam k * dsum * g k k
    rw [← sum_cut (m := 8) (by omega) fun i _ _ => if_neg (by omega)]; /-> ⊢ (∑ i ∈ range 8, if i < 8 then lam i * dsum * g i i else 0) = ∑ k ∈ range 8, lam k * dsum * g k k -/ exact sumc fun i hi => if_pos hi
  have c : ctwo = csos + 2 * tr (range nO) (range nO) ymat ovS + ∑ k ∈ range 8, lam k * dsum * (2 * ovS k k) := rfl
  rw [tr_sub', tr_mul'] at y
  --> y : 0 ≤ 2 * tr (range nO) (range nO) ymat ovS - tr (range nO) (range nO) ymat fun p q => ((ga Ψ) (chL p)) (chL q)
  unfold xmat; rw [tr_add, tr_sub, d, c]; simp only [mul_sub, sum_sub_distrib, bl, g] at m ⊢; /-> m : … ≤ … + tr (range nO) (range nO) xsos fun p q => ((ga Ψ) (chL p)) (chL q)  ⊢ (long) -/ linarith
end Y
end
end

-- Module One
def One.Facts : Prop :=
  (((0 : ℝ) < Numerics.«kleft») ∧ (((0 : ℝ) < (Numerics.«thW»)) ∧ (((Numerics.«nG») ≤ (Numerics.«nL»)) ∧ (((Numerics.«nF») ≤ (Numerics.«nH»)) ∧ ((∀ «m» : ℕ, «m» < (Numerics.«nB») → ((0 : ℝ) < (Numerics.«thV» «m»))) ∧ (∀ «p» : ℕ, «p» < Numerics.«nO» → ((0 : ℝ) < (Numerics.«thG» «p»)))))))) ∧
  (Numerics.psd (Numerics.«nL») fun «l» «m» : ℕ => ((Numerics.«binvW» «l» «m») - ((Numerics.«wr» «l» «m») + (Numerics.«wz» «l» «m»)))) ∧
  (Numerics.psd (Numerics.«nK») fun «k» «l» : ℕ => ((if («k» = «l») then ((1 : ℝ)) else (0 : ℝ)) - (∑ «a» ∈ Finset.range (Numerics.«nH»), ((Numerics.«fxm» «k» «a») * (∑ «b» ∈ Finset.range (Numerics.«nH»), ((Numerics.«sgram» «a» «b») * (Numerics.«fxm» «l» «b»))))))) ∧
  (Numerics.psd Numerics.«nS» fun «i» «j» : ℕ => ((Numerics.«hall» «i» «j») - ((Numerics.«gram» «i» «j») / Numerics.«kleft»))) ∧
  True
section
noncomputable section
namespace Y
open QM Finset Numerics
open scoped RealInnerProductSpace
def ff (k : ℕ) := comb nF (fx k) src
def gq (p : ℕ) := ∑ k ∈ range nK, ∑ q ∈ range nO, alpha k p q • mul (ff k) (chL q)
def mv (A b : ℕ → ℝ) := ∑ m ∈ range nB, A m * b m
theorem mv_add (A B b) : mv (fun m => A m + B m) b = mv A b + mv B b := by simp [mv, add_mul, sum_add_distrib]
theorem mv_sub (A B b) : mv (fun m => A m - B m) b = mv A b - mv B b := by simp [mv, sub_mul]
theorem mv_mul (c A b) : mv (fun m => c * A m) b = c * mv A b := by simp [mv, mul_sum, mul_assoc]
theorem mv_sum (n) (c : ℕ → ℝ) (A : ℕ → ℕ → ℝ) (b) : mv (fun m => ∑ k ∈ range n, c k * A k m) b = ∑ k ∈ range n, c k * mv (A k) b := sum_assoc' ..
theorem mv_gram (n) (A B : ℕ → ℕ → ℝ) (b : ℕ → ℝ) : tr (range nB) (range nB) (fun i j => ∑ k ∈ range n, A k i * B k j) (fun i j => b i * b j) = ∑ k ∈ range n, mv (A k) b * mv (B k) b := bl_gram ..
theorem rem_le {n} (c : ℕ → ℝ) {g : ℕ → Gs} (hg : ∀ j < n, 0 < g j 0) (r : O) (x : ℝ) {t : ℝ} (ht : 0 < t) :
    0 ≤ t * kin r r + 2 * (x * ip (comb n c fun j => G (g j)) r) + (∑ i ∈ range n, c i * ∑ j ∈ range (i + 1), (if i = j then 1 else 2) * CO (g i) (g j) * c j) / (2 * Real.pi) / t * x ^ 2 := by
  have e : (∑ i ∈ range n, c i * ∑ j ∈ range (i + 1), (if i = j then 1 else 2) * CO (g i) (g j) * c j) / (2 * Real.pi) = cc (comb n c fun j => G (g j)) (comb n c fun j => G (g j)) := by
    induction n with
    --> hg : ∀ j < 0, 0 < g j 0
    --> ⊢ (∑ i ∈ range 0, …) / (2 * Real.pi) = (cc (comb 0 c fun j => G (g j))) (comb 0 c fun j => G (g j))
    | zero => simp [comb]
    | succ n ih =>
      --> ih : (∀ j < n, 0 < g j 0) → (∑ i ∈ range n, c i * ∑ j ∈ range (i + 1), (if i = j then 1 else 2) * CO (g i) (g j) * c j) / (2 * Real.pi) = (cc (comb n c fun j => G (g j))) (comb n c fun j => G (g j))
      --> hg : ∀ j < n + 1, 0 < g j 0
      --> ⊢ (∑ i ∈ range (n + 1), …) / (2 * Real.pi) = (cc (comb (n + 1) c fun j => G (g j))) (comb (n + 1) c fun j => G (g j))
      have p := hg n (by omega)
      --> p : 0 < g n 0
      have k : cc (G (g n)) (comb n c fun j => G (g j)) = (∑ j ∈ range n, (if n = j then 1 else 2) * CO (g n) (g j) * c j) / (4 * Real.pi) := by
        rw [lin_comb, sum_div]; /-> ⊢ ∑ i ∈ range n, (cc (G (g n))) (G (g i)) * c i = ∑ i ∈ range n, (if n = i then 1 else 2) * CO (g n) (g i) * c i / (4 * Real.pi) -/ exact sumc fun j hj => by rw [cc_G p (hg j (by omega)), if_neg hj.ne']; /-> j : ℕ;  hj : j < n  ⊢ CO (g n) (g j) / (2 * Real.pi) * c j = 2 * CO (g n) (g j) * c j / (4 * Real.pi) -/ ring
      rw [sum_range_succ, add_div, ih fun j h => hg j (by omega), sum_range_succ, if_pos rfl, show comb (n + 1) c _ = comb n c _ + _ from sum_range_succ ..]
      --> ⊢ (cc (comb n c fun j => G (g j))) (comb n c fun j => G (g j)) + c n * (∑ x ∈ range n, (if n = x then 1 else 2) * CO (g n) (g x) * c x + 1 * CO (g n) (g n) * c n) / (2 * Real.pi) = (cc ((comb n c fun j => G (g j)) + c n • G (g n))) ((comb n c fun j => G (g j)) + c n • G (g n))
      simp only [map_add, map_smul, LinearMap.add_apply, LinearMap.smul_apply, smul_eq_mul, cc_symm (comb ..) (G _), k, cc_G p p]; /-> ⊢ … = (cc (comb n c fun j => G (g j))) (comb n c fun j => G (g j)) + c n * ((∑ x ∈ range n, (if n = x then 1 else 2) * CO (g n) (g x) * c x) / (4 * Real.pi)) + c n * ((∑ x ∈ range n, (if n = x then 1 else 2) * CO (g n) (g x) * c x) / (4 * Real.pi) + c n * (CO (g n) (g n) / (2 * Real.pi))) -/ ring
  rw [e]; generalize comb n c _ = f
  --> f : O  ⊢ 0 ≤ t * (kin r) r + 2 * (x * (ip f) r) + (cc f) f / t * x ^ 2
  have := coul_ineq (-x • f) (t • r)
  --> this : 2 * (ip (-x • f)) (t • r) ≤ (kin (t • r)) (t • r) + (cc (-x • f)) (-x • f)
  simp only [map_smul, LinearMap.smul_apply, smul_eq_mul] at this
  --> this : 2 * (t * (-x * (ip f) r)) ≤ t * (t * (kin r) r) + -x * (-x * (cc f) f)
  rw [div_mul_eq_mul_div, add_div' _ _ _ ht.ne']; /-> ⊢ 0 ≤ ((t * (kin r) r + 2 * (x * (ip f) r)) * t + (cc f) f * x ^ 2) / t -/ exact div_nonneg (by linarith) ht.le
structure F2 : Prop extends F1 where
  P : Pot.Facts
  C : Cube.Facts
  Gr : Gram.Facts
  W : BlkW.Facts
  So : Sos.Facts
  On : One.Facts
def Q1 (g : O → O → ℝ) := tr (range nO) (range nO) xmat (fun p q => g (chL p) (chL q)) + tr (range nL) (range 9) mf (fun l i => g (rr l) (chL i))
  - tr (range nL) (range nL) wr (fun l m => g (rr l) (rr m)) - tr (range nL) (range nL) wz (fun l m => g (zz l) (zz m)) - ∑ p ∈ range nO, g (gq p) (chL p)
theorem nlt (a b : ℕ) : (a + b < a) = False := by simp
theorem one_ineq (H : F2) (u : O) (c : ℕ → ℝ) : 0 ≤ kap * kin u u + ip Vo (mul u u) - eps2 * ip u u + Q1 (fun f g => ip f u * ip g u) +
    ∑ l ∈ range nL, c l * ip (rr l) u + 1 / 4 * bl (range nL) (range nL) kmat c c := by
  obtain ⟨⟨k0, w0, gl, fh, v0, g0⟩, hW, _, big, _⟩ := H.On
  --> k0 : 0 < kleft;  w0 : 0 < thW;  gl : nG ≤ nL;  fh : nF ≤ nH;  v0 : ∀ m < nB, 0 < thV m
  --> g0 : ∀ p < nO, 0 < thG p;  hW : psd nL fun l m => binvW l m - (wr l m + wz l m)
  --> left✝ : psd nK fun k l => (if k = l then 1 else 0) - ∑ a ∈ range nH, fxm k a * ∑ b ∈ range nH, sgram a b * fxm l b
  --> big : psd nS fun i j => hall i j - gram i j / kleft;  right✝ : True
  have bo {m n} (a : m < nB) (b : n < nB) : ip (be m) (be n) = bov m n := ip_G (H.bp a) (H.bp b)
  obtain ⟨b, r, hr, rfl⟩ : ∃ b r, (∀ m < nB, act r (pc (cA m) (cB m)) = 0) ∧ u = comb nB b be + r := by
    obtain ⟨_, M, hM⟩ := exists_inv (by norm_num) H.Gr.2.2.2.2.1.2
    --> left✝ : Pos (range nB) fun i j => ∑ k ∈ range nB, cmat i k * cinv j k;  M : ℕ → ℕ → ℝ
    --> hM : ∀ (y : ℕ → ℝ), ∀ i < nB, ∑ j ∈ range nB, (∑ k ∈ range nB, cmat i k * cinv j k) * ∑ k ∈ range nB, M j k * y k = y i
    refine ⟨fun a => ∑ j ∈ range nB, cinv j a * ∑ k ∈ range nB, M j k * act u (pc (cA k) (cB k)), _, fun m hm => ?_, (add_sub_cancel _ _).symm⟩
    --> m : ℕ;  hm : m < nB
    --> ⊢ (act (u - comb nB (fun a => ∑ j ∈ range nB, cinv j a * ∑ k ∈ range nB, M j k * (act u) (pc (cA k) (cB k))) be)) (pc (cA m) (cB m)) = 0
    have e (w) : act w (pc (cA m) (cB m)) = (ip (pc (cA m) (cB m)).1 + kin (pc (cA m) (cB m)).2) w := rfl
    have k (j) (hj : j < nB) : act (be j) (pc (cA m) (cB m)) = cmat m j := (lin_pc ..).trans (sumc fun a ha => by simp [act_eq, H.bo ha hj])
    rw [e, map_sub, lin_comb, sumc fun j hj => by rw [← e, k j hj], ← sum_assoc', hM _ m hm, e, sub_self]
  --> ⊢ 0 ≤ (kap * (kin (comb nB b be + r)) (comb nB b be + r) + (ip Vo) ((mul (comb nB b be + r)) (comb nB b be + r)) - eps2 * (ip (comb nB b be + r)) (comb nB b be + r) + Q1 fun f g => (ip f) (comb nB b be + r) * (ip g) (comb nB b be + r)) + ∑ l ∈ range nL, c l * (ip (rr l)) (comb nB b be + r) + …
  have pb : nP ≤ nB := H.E.1.2.1
  have gb {m} (h : m < nP) : ggL m = be m := by
    have := H.E.1.2.2.1 m h
    --> this : ∀ k < 5, bg m k = egL m k
    simpa [be, ggL] using G_scale (a := egL m) (b := bg m) (w := 1) (by simp [this]) (by simp [ctr, this]) (by simp [this])
  have cr0 (p) (h : p < nO) : ip (chL p) r = 0 := by
    rw [← hr p (h.trans_le H.Gr.2.2.2.2.1.1), lin_pc, ← sum_cut pb fun m _ l => by simp [cA, cB, h, l.not_gt]]
    --> ⊢ (ip (chL p)) r = ∑ i ∈ range nP, ((act r) (be i, 0) * cA p i + (act r) (0, be i) * cB p i)
    exact (bf_comb ..).trans (sumc (n := nP) fun m l => by simp [cA, cB, h, l, act_eq, gb l, mul_comm])
  have cr (w : ℕ → ℝ) : ∑ p ∈ range nO, w p * ip (chL p) r = 0 := sum_eq_zero fun p h => by rw [cr0 p (mem_range.1 h), mul_zero]
  have cb (p) {m} (h : m < nB) : ip (chL p) (be m) = vX p m := (bf_comb ..).trans (sumc fun a ha => by rw [gb ha, bo (ha.trans_le pb) h])
  have dec (f : O) (A : ℕ → ℝ) (h : ∀ m < nB, ip f (be m) = A m) : ip f (comb nB b be + r) = mv A b + ip f r := by
    rw [map_add, lin_comb, sumc fun m hm => by rw [h m hm]]; /-> ⊢ ∑ i ∈ range nB, A i * b i + (ip f) r = mv A b + (ip f) r -/ rfl
  obtain ⟨x, hx⟩ : ∃ x : ℕ → ℝ, ∀ p, mv (vX p) b = x p := ⟨_, fun _ => rfl⟩
  obtain ⟨ρ, hρ⟩ : ∃ x : ℕ → ℝ, ∀ p, mv (vR p) b = x p := ⟨_, fun _ => rfl⟩
  obtain ⟨ζ, hζ⟩ : ∃ x : ℕ → ℝ, ∀ p, mv (vZ p) b = x p := ⟨_, fun _ => rfl⟩
  obtain ⟨N, hN⟩ : ∃ x : ℕ → ℝ, ∀ p, mv (fun m => vN m p) b = x p := ⟨_, fun _ => rfl⟩
  obtain ⟨y, hy⟩ : ∃ x : ℕ → ℝ, ∀ l, ip (ee l) r = x l := ⟨_, fun _ => rfl⟩
  obtain ⟨γ, hγ⟩ : ∃ x : ℕ → ℝ, ∀ p, ∑ j ∈ range nFP, gcoef p j * mv (fun m => govB m j) b = x p := ⟨_, fun _ => rfl⟩
  have ux (p) (h : p ∈ range nO) : ip (chL p) (comb nB b be + r) = x p := by rw [dec _ _ fun m => cb p, cr0 p (mem_range.1 h), hx, add_zero]
  have ux9 (p) (h : p ∈ range 9) := ux p (range_mono H.E.1.1 h)
  --> ux9 : ∀ p ∈ range 9, (ip (chL p)) (comb nB b be + r) = x p
  have eb {l m} (a : l < nL) (b : m < nB) : ip (ee l) (be m) = _ := ip_G (H.lp a) (H.bp b)
  --> eb : ∀ {l m : ℕ}, l < nL → m < nB → (ip (ee l)) (be m) = OV (lg l) (bg m)
  have ur (l) (h : l ∈ range nL) : ip (rr l) (comb nB b be + r) = ρ l + y l := by
    rw [dec _ (vR l) fun m hm => by simp only [rr, pp, map_sub, LinearMap.sub_apply, bf_comb, cb _ hm, eb (mem_range.1 h) hm]; rfl, hρ]; /-> ⊢ ρ l + (ip (rr l)) r = ρ l + y l -/ simp [rr, pp, bf_comb, cr, hy]
  have uz (l) (h : l ∈ range nL) : ip (zz l) (comb nB b be + r) = ζ l + y l := by
    rw [dec _ (vZ l) fun m hm => by simp only [zz, map_add, LinearMap.add_apply, bf_comb, cb _ hm, eb (mem_range.1 h) hm]; rfl, hζ]; /-> ⊢ ζ l + (ip (zz l)) r = ζ l + y l -/ simp [zz, bf_comb, cr, hy]
  have jp {j} (h : j < nFP) : 0 < sg (j / nP) 0 ∧ 0 < egL (j % nP) 0 :=
    ⟨sg_pos H.R H.P ((Nat.div_lt_of_lt_mul (by rw [mul_comm]; exact h)).trans_le fh), H.ep (Nat.mod_lt _ (Nat.pos_of_lt_mul_left (show j < nF * nP from h)))⟩
  have gle (j) : glist j = if j < nFP then MU (sg (j / nP)) (egL (j % nP)) else if j - nFP < nG then lg (j - nFP) else egL (j - nFP - nG) := by
    ext k; rw [glist]; /-> k : ℕ  ⊢ (if j < nFP then gmul (sg (j / nP) 0) (sg (j / nP) 1) (sg (j / nP) 2) (sg (j / nP) 3) (sg (j / nP) 4) (egL (j % nP) 0) (egL (j % nP) 1) (egL (j % nP) 2) (egL (j % nP) 3) (egL (j % nP) 4) k else if j - nFP < nG then lg (j - nFP) k else egL (j - nFP - nG) k) = (if j < nFP then MU (sg (j / nP)) (egL (j % nP)) else …) k -/ split_ifs <;> rfl
  have glp (j) (h : j < nGL) : 0 < glist j 0 := by
    rw [nGL] at h; rw [gle]; split_ifs with a b
    --> h : j < nFP + (nG + nP);  a : j < nFP  ⊢ 0 < MU (sg (j / nP)) (egL (j % nP)) 0
    exacts [MU_pos (jp a).1 (jp a).2, H.lp (by omega), H.ep (by omega)]
  have gqe (p) (w : O) : ip (gq p) w = ∑ j ∈ range nFP, gcoef p j * ip (G (glist j)) w := by
    trans ∑ a ∈ range nF, ∑ m ∈ range nP, gprod p a m * ip (mul (src a) (ggL m)) w
    --> ⊢ (ip (gq p)) w = ∑ a ∈ range nF, ∑ m ∈ range nP, gprod p a m * (ip ((mul (src a)) (ggL m))) w
    · change _ = tr _ _ _ _
      --> ⊢ (ip (gq p)) w = tr (range nF) (range nP) (gprod p) fun i j => (ip ((mul (src i)) (ggL j))) w
      unfold gprod; simp only [tr_sum, tr_mul, gq, map_sum, LinearMap.sum_apply, map_smul, LinearMap.smul_apply, smul_eq_mul]
      --> ⊢ ∑ x ∈ range nK, ∑ x_1 ∈ range nO, alpha x p x_1 * (ip ((mul (ff x)) (chL x_1))) w = ∑ x ∈ range nK, ∑ x_1 ∈ range nO, alpha x p x_1 * tr (range nF) (range nP) (fun i j => fx x i * eCL x_1 j) …
      refine sumc fun k _ => sumc fun q _ => congrArg _ ?_
      --> k : ℕ;  x✝¹ : k < nK;  q : ℕ;  x✝ : q < nO
      --> ⊢ (ip ((mul (ff k)) (chL q))) w = tr (range nF) (range nP) (fun i j => fx k i * eCL q j) …
      rw [tr_comm]; /-> ⊢ (ip ((mul (ff k)) (chL q))) w = tr (range nF) (range nP) (fun i j => (ip ((mul (src i)) (ggL j))) w) fun i j => fx k i * eCL q j -/ exact (mul_comb (ip.flip w) ..).trans bl_row.symm
    --> ⊢ ∑ a ∈ range nF, ∑ m ∈ range nP, gprod p a m * (ip ((mul (src a)) (ggL m))) w = …
    rw [← sum_range_div_mod]; refine sumc fun j hj => ?_
    --> j : ℕ;  hj : j < nF * nP
    --> ⊢ gprod p (j / nP) (j % nP) * (ip ((mul (src (j / nP))) (ggL (j % nP)))) w = gcoef p j * (ip (G (glist j))) w
    have hj : j < nFP := hj
    rw [gcoef, gle, if_pos hj, if_pos hj, ← G_mul (jp hj).1 (jp hj).2]; /-> ⊢ … = gprod p (j / nP) (j % nP) * (ip ((mul (G (sg (j / nP)))) (G (egL (j % nP))))) w -/ rfl
  have ug (p) : ip (gq p) (comb nB b be + r) = γ p + ip (gq p) r := by
    rw [← hγ, ← mv_sum]; /-> ⊢ (ip (gq p)) (comb nB b be + r) = mv (fun m => ∑ k ∈ range nFP, gcoef p k * govB m k) b + (ip (gq p)) r -/ exact dec _ _ fun m hm => (gqe ..).trans (sumc fun j hj => congrArg _ (ip_G (glp j (by rw [nGL]; omega)) (H.bp hm)))
  let gf (l p : ℕ) := if l < nG then gfit p l else 0
  have I1 : 0 ≤ (∑ p ∈ range nO, thG p) * kin r r - ∑ p ∈ range nO, ip (gq p) r * x p + bl (range nL) (range nO) gf y x + ∑ p ∈ range nO, x p * (errG p / 4 * x p) := by
    rw [bl, tr_T, tr, sum_mul, ← sum_sub_distrib, ← sum_add_distrib, ← sum_add_distrib]; refine sum_nonneg fun p hp => ?_
    --> p : ℕ;  hp : p ∈ range nO
    --> ⊢ 0 ≤ thG p * (kin r) r - (ip (gq p)) r * x p + ∑ j ∈ range nL, gf j p * (y j * x p) + x p * (errG p / 4 * x p)
    have := rem_le (gcoef p) glp r (-x p / 2) (g0 p (mem_range.1 hp))
    --> this : 0 ≤ thG p * (kin r) r + 2 * (-x p / 2 * (ip (comb nGL (gcoef p) fun j => G (glist j))) r) + (∑ i ∈ range nGL, gcoef p i * ∑ j ∈ range (i + 1), (if i = j then 1 else 2) * CO (glist i) (glist j) * gcoef p j) / (2 * Real.pi) / thG p * (-x p / 2) ^ 2
    have e : errG p = (∑ i ∈ range nGL, gcoef p i * ∑ j ∈ range (i + 1), (if i = j then 1 else 2) * CO (glist i) (glist j) * gcoef p j) / (2 * Real.pi) / thG p := by
      rw [errG]; congr 2; /-> ⊢ ∑ i ∈ range nGL, gcoef p i * ∑ j ∈ range (i + 1), ggram i j * gcoef p j = ∑ i ∈ range nGL, … -/ exact sumc fun i _ => congrArg _ (sumc fun j hj => congrArg (· * _) (if_pos (by omega)))
    have f : ip (comb nGL (gcoef p) fun j => G (glist j)) r = ip (gq p) r + -∑ l ∈ range nL, gf l p * y l := by
      rw [bf_comb, nGL, sum_range_add, ← gqe, sum_range_add]; congr 1
      --> ⊢ ∑ x ∈ range nG, gcoef p (nFP + x) * (ip (G (glist (nFP + x)))) r + ∑ x ∈ range nP, gcoef p (nFP + (nG + x)) * (ip (G (glist (nFP + (nG + x))))) r = -∑ l ∈ range nL, gf l p * y l
      simp only [gcoef, gle, nlt, if_false, Nat.add_sub_cancel_left]
      --> ⊢ ∑ x ∈ range nG, (if x < nG then -gfit p x else ∑ x_1 ∈ range nO, gfitB p x_1 * eCL x_1 (x - nG)) * (ip (G (if x < nG then lg x else egL (x - nG)))) r + ∑ x ∈ range nP, (∑ x_1 ∈ range nO, gfitB p x_1 * eCL x_1 x) * (ip (G (egL x))) r = -∑ l ∈ range nL, gf l p * y l
      have z := cr (gfitB p); simp only [chL, bf_comb, ggL, show ePL = nP from rfl] at z
      --> z : ∑ x ∈ range nO, gfitB p x * ∑ i ∈ range nP, eCL x i * (ip (G (egL i))) r = 0
      rw [sum_assoc', z, add_zero, ← sum_cut gl fun l _ h => by simp [gf, h.not_gt], ← sum_neg_distrib]
      --> ⊢ … = ∑ x ∈ range nG, -(gf x p * y x)
      exact sumc fun l h => by simp [gf, h, ← hy, ee]
    rw [← e, f] at this; simp only [← mul_assoc (gf _ _), ← sum_mul]; /-> this : 0 ≤ thG p * (kin r) r + 2 * (-x p / 2 * ((ip (gq p)) r + -∑ l ∈ range nL, gf l p * y l)) + errG p * (-x p / 2) ^ 2  ⊢ 0 ≤ thG p * (kin r) r - (ip (gq p)) r * x p + (∑ i ∈ range nL, gf i p * y i) * x p + x p * (errG p / 4 * x p) -/ linarith
  have pe {m j} (hj : j < nV) : prV m j = MU (vg j) (bg m) := funext fun _ => if_pos hj
  have vb {m} (h : m < nB) : mul Vo (be m) - eps2 • be m = ∑ j ∈ range nW, G (prV m j) := by
    rw [Vo, map_sum, LinearMap.sum_apply, nW, sum_range_succ, sub_eq_add_neg, ← neg_smul]
    --> ⊢ ∑ d ∈ range nV, (mul (G (vg d))) (be m) + -eps2 • be m = ∑ x ∈ range nV, G (prV m x) + G (prV m nV)
    exact congrArg₂ _ (sumc fun j hj => pe hj ▸ G_mul (vg_pos H.P H.C hj) (H.bp h)) (G_scale (by simp [prV]) (by simp [prV, ctr]) (by simp [prV])).symm
  have vp {m j} (h : m < nB) (_ : j < nW) : 0 < prV m j 0 := by
    by_cases hj : j < nV
    --> hj : j < nV
    · rw [pe hj]; /-> ⊢ 0 < MU (vg j) (bg m) 0 -/ exact MU_pos (vg_pos H.P H.C hj) (H.bp h)
    --> hj : ¬j < nV
    · simpa [prV, hj] using H.bp h
  let h0 : BF := kap • kin + ip ∘ₗ mul Vo - eps2 • ip
  have h0e (f g) : h0 f g = kap * kin f g + ip (mul Vo f) g - eps2 * ip f g := rfl
  have I2 : 2 * ∑ m ∈ range nB, b m * act r (SO m) ≤ (∑ m ∈ range nB, thV m) * kin r r + 2 * h0 (comb nB b be) r + ∑ m ∈ range nB, errV m * b m ^ 2 := by
    rw [bf_comb, sum_mul, mul_sum, mul_sum, ← sum_add_distrib, ← sum_add_distrib]; refine sumle fun m hm => ?_
    --> m : ℕ;  hm : m < nB
    --> ⊢ 2 * (b m * (act r) (SO m)) ≤ thV m * (kin r) r + 2 * (b m * (h0 (be m)) r) + errV m * b m ^ 2
    have ve (j) : vlist m j = if j < nW then prV m j else fg m (j - nW) := by ext k; rw [vlist]; /-> k : ℕ  ⊢ (if j < nW then prV m j k else fg m (j - nW) k) = (if j < nW then prV m j else fg m (j - nW)) k -/ split_ifs <;> rfl
    have : 0 ≤ _ + errV m * _ := rem_le (n := nW + fn m) vsign (g := vlist m) (fun j hj => by rw [ve]; split_ifs with a; exacts [vp hm a, fg_pos H.Gr hm (by omega)]) r (b m) (v0 m hm)
    --> this : 0 ≤ thV m * (kin r) r + 2 * (b m * (ip (comb (nW + fn m) vsign fun j => G (vlist m j))) r) + errV m * b m ^ 2
    have f : (comb (nW + fn m) vsign fun j => G (vlist m j)) = mul Vo (be m) - eps2 • be m + -FF m := by
      rw [comb, sum_range_add, vb hm]; congr 1
      --> ⊢ ∑ x ∈ range nW, vsign x • G (vlist m x) = ∑ j ∈ range nW, G (prV m j)
      · exact sumc fun j hj => by simp [ve, vsign, hj]
      --> ⊢ ∑ x ∈ range (fn m), vsign (nW + x) • G (vlist m (nW + x)) = -FF m
      · simp [ve, vsign, FF]
    rw [f] at this; rw [SO, if_pos hm, act_eq, h0e]
    --> this : 0 ≤ thV m * (kin r) r + 2 * (b m * (ip ((mul Vo) (be m) - eps2 • be m + -FF m)) r) + errV m * b m ^ 2
    --> ⊢ 2 * (b m * ((ip (FF m, kap • be m).1) r + (kin (FF m, kap • be m).2) r)) ≤ thV m * (kin r) r + 2 * (b m * (kap * (kin (be m)) r + (ip ((mul Vo) (be m))) r - eps2 * (ip (be m)) r)) + errV m * b m ^ 2
    simp only [map_sub, LinearMap.sub_apply, map_add, map_neg, map_smul, LinearMap.add_apply, LinearMap.neg_apply, LinearMap.smul_apply, smul_eq_mul] at this ⊢; /-> this : 0 ≤ thV m * (kin r) r + 2 * (b m * ((ip ((mul Vo) (be m))) r - eps2 * (ip (be m)) r + -(ip (FF m)) r)) + errV m * b m ^ 2  ⊢ 2 * (b m * ((ip (FF m)) r + kap * (kin (be m)) r)) ≤ … -/ linarith
  have ae {l} (h : l < nL) : act r (SO (nB + l)) = y l := by simp [SO, act_eq, ← hy, ee, show ag l = lg l from funext fun _ => if_pos h]
  have ap (j) : act r (SO (nB + (nL + j))) = ip (G (pg j)) r := by simp [SO, act_eq, show ag (nL + j) = pg j from funext fun _ => by simp [ag]]
  have ns : nS = nB + (nL + cnum) := rfl
  have I3 : bl (range nL) (range nL) wr y y + bl (range nL) (range nL) wz y y ≤ thW * kin r r := by
    have a := quad_le hW y
    --> a : quad nL (fun i j => wr i j + wz i j) y ≤ quad nL binvW y
    simp only [quad_bl] at a; rw [funext₂ binv_eqW, bl_gram, bl, tr_add] at a
    --> a : ((tr (range nL) (range nL) wr fun i j => y i * y j) + tr (range nL) (range nL) wz fun i j => y i * y j) ≤ ∑ k ∈ BIW, (∑ i ∈ range nL, rhoW k i * y i) * ∑ j ∈ range nL, rhoW k j * y j
    have k := blk'W H.W (fun a b => by rw [bGW, bGW, gram_symm]) fun i => -∑ l ∈ range nL, rhoW i l * y l
    --> k : (bl (range bNW) (range bNW) bGW (fun a => ∑ i ∈ BIW, (-∑ l ∈ range nL, rhoW i l * y l) * rhoW i a) fun a => ∑ i ∈ BIW, (-∑ l ∈ range nL, rhoW i l * y l) * rhoW i a) ≤ ∑ i ∈ BIW, (-∑ l ∈ range nL, rhoW i l * y l) ^ 2
    have g := gram_le H.toF1 H.Gr hr nL (nB + ·) (fun _ _ => by omega) (fun a => ∑ i ∈ BIW, (-∑ l ∈ range nL, rhoW i l * y l) * rhoW i a) w0
    --> g : 0 ≤ thW * (kin r) r + 2 * ∑ i ∈ range nL, (∑ i_1 ∈ BIW, (-∑ l ∈ range nL, rhoW i_1 l * y l) * rhoW i_1 i) * (act r) (SO (nB + i)) + bl (range nL) (range nL) (fun i j => gram (nB + i) (nB + j) / thW) (fun a => ∑ i ∈ BIW, (-∑ l ∈ range nL, rhoW i l * y l) * rhoW i a) fun a => ∑ i ∈ BIW, (-∑ l ∈ range nL, rhoW i l * y l) * rhoW i a
    replace g := g.trans (add_le_add le_rfl k)
    --> g : 0 ≤ … + ∑ i ∈ BIW, (-∑ l ∈ range nL, rhoW i l * y l) ^ 2
    rw [sumc (n := nL) fun l hl => by rw [ae hl], sum_assoc'] at g
    --> g : 0 ≤ thW * (kin r) r + 2 * ∑ k ∈ BIW, (-∑ l ∈ range nL, rhoW k l * y l) * ∑ i ∈ range nL, rhoW k i * y i + …
    simp only [neg_mul, sum_neg_distrib, sq, mul_neg, neg_neg] at g; /-> g : 0 ≤ thW * (kin r) r + -(2 * ∑ x ∈ BIW, (∑ l ∈ range nL, rhoW x l * y l) * ∑ l ∈ range nL, rhoW x l * y l) + ∑ x ∈ BIW, (∑ l ∈ range nL, rhoW x l * y l) * ∑ l ∈ range nL, rhoW x l * y l -/ linarith
  have I4 := poi H.P H.C r
  --> I4 : 0 ≤ (ip Vo) ((mul r) r) - eps2 * (ip r) r + thP * (kin r) r + ∑ j ∈ range cnum, (ip (G (pg j))) r ^ 2
  obtain ⟨d, rfl⟩ : ∃ d : ℕ → ℝ, c = fun l => 2 * (d l - N l) := ⟨fun l => c l / 2 + N l, by ext; /-> x✝ : ℕ  ⊢ c x✝ = 2 * ((fun l => c l / 2 + N l) x✝ - N x✝) -/ ring⟩
  --> ⊢ 0 ≤ … + ∑ l ∈ range nL, (fun l => 2 * (d l - N l)) l * (ip (rr l)) (comb nB b be + r) + 1 / 4 * bl (range nL) (range nL) kmat (fun l => 2 * (d l - N l)) fun l => 2 * (d l - N l)
  let z (i) := if i < nB then b i else if i - nB < nL then d (i - nB) else -ip (G (pg (i - nB - nL))) r
  have z1 (i) (h : i ∈ range nB) : z i = b i := if_pos (mem_range.1 h)
  have z2 (i) (h : i ∈ range nL) : z (nB + i) = d i := by simp [z, mem_range.1 h]
  have z3 (i) : z (nB + (nL + i)) = -ip (G (pg i)) r := by simp [z]
  have zs (f : ℕ → ℝ) : ∑ i ∈ range nS, z i * f i = ∑ i ∈ range nB, b i * f i + (∑ i ∈ range nL, d i * f (nB + i) + ∑ j ∈ range cnum, -ip (G (pg j)) r * f (nB + (nL + j))) := by
    rw [ns, sum_range_add, sum_range_add]; /-> ⊢ ∑ x ∈ range nB, z x * f x + (∑ x ∈ range nL, z (nB + x) * f (nB + x) + ∑ x ∈ range cnum, z (nB + (nL + x)) * f (nB + (nL + x))) = … -/ simp +contextual only [z1, z2, z3]
  have I5 := (gram_le H.toF1 H.Gr hr nS (fun i => i) (fun _ h => h) z k0).trans (add_le_add le_rfl (by simpa only [quad_bl] using quad_le big z))
  --> I5 : 0 ≤ kleft * (kin r) r + 2 * ∑ i ∈ range nS, z i * (act r) (SO i) + bl (range nS) (range nS) hall z z
  have e5 : bl (range nS) (range nS) hall z z = bl (range nB) (range nB) hB b b + (∑ l ∈ range nL, d l * (2 * (ρ l - ∑ k ∈ range nL, kmat l k * N k) + ∑ k ∈ range nL, kmat l k * d k) + ∑ j ∈ range cnum, ip (G (pg j)) r ^ 2) := by
    rw [bl_row, zs, bl_row]; simp only [mul_comm _ (z _)]
    --> ⊢ ∑ x ∈ range nB, b x * ∑ x_1 ∈ range nS, z x_1 * hall x x_1 + (∑ x ∈ range nL, d x * ∑ x_1 ∈ range nS, z x_1 * hall (nB + x) x_1 + ∑ x ∈ range cnum, -(ip (G (pg x))) r * ∑ x_1 ∈ range nS, z x_1 * hall (nB + (nL + x)) x_1) = ∑ i ∈ range nB, b i * ∑ j ∈ range nB, hB i j * b j + …
    refine congrArg₂ _ (sumc fun i hi => congrArg _ ?_) (congrArg₂ _ (sumc fun i hi => congrArg _ ?_) (sumc fun j hj => ?_))
    --> i : ℕ;  hi : i < nB  ⊢ ∑ x ∈ range nS, z x * hall i x = ∑ j ∈ range nB, hB i j * b j
    · simp only [zs, hall, hi, if_true, nlt, if_false, mul_zero, sum_const_zero, add_zero]; /-> ⊢ (∑ i_1 ∈ range nB, b i_1 * if i_1 < nB then hB i i_1 else 0) = ∑ j ∈ range nB, hB i j * b j -/ exact sumc fun j hj => by rw [if_pos hj, mul_comm]
    --> i : ℕ;  hi : i < nL
    --> ⊢ ∑ x ∈ range nS, z x * hall (nB + i) x = 2 * (ρ i - ∑ k ∈ range nL, kmat i k * N k) + ∑ k ∈ range nL, kmat i k * d k
    · simp only [zs, hall, hi, if_true, nlt, if_false, Nat.add_sub_cancel_left, mul_zero, sum_const_zero, add_zero]
      --> ⊢ ((∑ i_1 ∈ range nB, b i_1 * if i_1 < nB then 2 * (vR i i_1 - vKN i_1 i) else if i_1 - nB < nL then kmat i (i_1 - nB) else 0) + ∑ x ∈ range nL, d x * if x < nL then kmat i x else 0) = …
      refine congrArg₂ _ ?_ (sumc fun j hj => by rw [if_pos hj, mul_comm])
      --> ⊢ (∑ i_1 ∈ range nB, b i_1 * if i_1 < nB then 2 * (vR i i_1 - vKN i_1 i) else if i_1 - nB < nL then kmat i (i_1 - nB) else 0) = 2 * (ρ i - ∑ k ∈ range nL, kmat i k * N k)
      simp only [← hρ, ← hN]; rw [← mv_sum, ← mv_sub, ← mv_mul]; /-> ⊢ … = mv (fun m => 2 * (vR i m - ∑ k ∈ range nL, kmat i k * vN m k)) b -/ exact sumc fun j hj => by rw [if_pos hj, mul_comm]; /-> j : ℕ;  hj : j < nB  ⊢ 2 * (vR i j - vKN j i) * b j = (fun m => 2 * (vR i m - ∑ k ∈ range nL, kmat i k * vN m k)) j * b j -/ rfl
    --> j : ℕ;  hj : j < cnum
    --> ⊢ -(ip (G (pg j))) r * ∑ x ∈ range nS, z x * hall (nB + (nL + j)) x = (ip (G (pg j))) r ^ 2
    · simp [hall, ns, hj, z3, sq]
  rw [e5, zs, sumc (n := nL) fun l hl => by rw [ae hl]] at I5
  --> I5 : 0 ≤ kleft * (kin r) r + 2 * (∑ i ∈ range nB, b i * (act r) (SO i) + (∑ i ∈ range nL, d i * y i + ∑ j ∈ range cnum, -(ip (G (pg j))) r * (act r) (SO (nB + (nL + j))))) + (bl (range nB) (range nB) hB b b + (∑ l ∈ range nL, d l * (2 * (ρ l - ∑ k ∈ range nL, kmat l k * N k) + ∑ k ∈ range nL, kmat l k * d k) + ∑ j ∈ range cnum, (ip (G (pg j))) r ^ 2))
  simp only [ap, neg_mul, sum_neg_distrib, ← sq] at I5
  --> I5 : 0 ≤ kleft * (kin r) r + 2 * (… + (∑ i ∈ range nL, d i * y i + -∑ x ∈ range cnum, (ip (G (pg x))) r ^ 2)) + (bl (range nB) (range nB) hB b b + (… + ∑ x ∈ range cnum, (ip (G (pg x))) r ^ 2))
  have eB : bl (range nB) (range nB) hB b b = h0 (comb nB b be) (comb nB b be) + ∑ p ∈ range nO, x p * (∑ q ∈ range nO, xmat p q * x q - γ p - errG p / 4 * x p) +
      ∑ l ∈ range nL, ρ l * (∑ i ∈ range 9, mf l i * x i - ∑ k ∈ range nL, wr l k * ρ k - 2 * N l) - ∑ l ∈ range nL, ζ l * ∑ k ∈ range nL, wz l k * ζ k +
      ∑ l ∈ range nL, N l * ∑ k ∈ range nL, kmat l k * N k - ∑ m ∈ range nB, errV m * b m ^ 2 := by
    have : bl (range nB) (range nB) hbase b b = h0 (comb nB b be) (comb nB b be) := by
      refine .trans (tr_congr fun m hm n hn => congrArg (· * _) ?_) (bf_bl ..).symm
      --> m : ℕ;  hm : m ∈ range nB;  n : ℕ;  hn : n ∈ range nB  ⊢ hbase m n = (h0 (be m)) (be n)
      rw [mem_range] at hm hn
      --> hm : m < nB;  hn : n < nB
      rw [h0e, add_sub_assoc, show ip (mul Vo (be m)) (be n) - eps2 * ip (be m) (be n) = ip (mul Vo (be m) - eps2 • be m) (be n) by simp, vb hm, map_sum, LinearMap.sum_apply, be, be, kin_G (H.bp hm) (H.bp hn), sumc fun j hj => ip_G (vp hm hj) (H.bp hn)]; /-> ⊢ hbase m n = kap * KI (bg m) (bg n) + ∑ i ∈ range nW, OV (prV m i) (bg n) -/ rfl
    rw [← this, ← quad_diagonal, quad_bl]; unfold hB bl
    rw [tr_sub, tr_add, tr_sub, tr_add, tr_add, mv_gram, mv_gram, mv_gram, mv_gram]
    unfold vXX; simp only [vM, vWR, vWZ, vKN, mv_sub, mv_mul, mv_sum, hx, hρ, hζ, hN, hγ]
  have eN : ∑ l ∈ range nL, y l * N l = 0.5 * (bl (range nL) (range 9) mf y x - bl (range nL) (range nO) gf y x) - bl (range nL) (range nL) wr y ρ - bl (range nL) (range nL) wz y ζ := by
    simp only [← hN, vN, vM, vWR, vWZ, mv_sub, mv_mul, mv_sum, hx, hρ, hζ]
    --> ⊢ ∑ x_1 ∈ range nL, y x_1 * (0.5 * (∑ x_2 ∈ range 9, mf x_1 x_2 * x x_2 - ∑ x_2 ∈ range nO, (if x_1 < nG then gfit x_2 x_1 else 0) * x x_2) - ∑ x ∈ range nL, wr x_1 x * ρ x - ∑ x ∈ range nL, wz x_1 x * ζ x) = …
    simp only [mul_sub (y _), mul_left_comm (y _) 0.5, sum_sub_distrib, ← mul_sum, bl_row, gf]
  have e0 : h0 (comb nB b be + r) (comb nB b be + r) = h0 (comb nB b be) (comb nB b be) + 2 * h0 (comb nB b be) r + h0 r r := by
    have : h0 r (comb nB b be) = h0 (comb nB b be) r := by rw [h0e, h0e, kin_symm, ip_symm r, ip_mul, ip_mul, mul_symm]
    simp only [map_add, LinearMap.add_apply, this]; /-> ⊢ (h0 (comb nB b be)) (comb nB b be) + (h0 (comb nB b be)) r + ((h0 (comb nB b be)) r + (h0 r) r) = … -/ ring
  rw [h0e, h0e r, ip_mul, ip_mul] at e0
  --> e0 : kap * (kin (comb nB b be + r)) (comb nB b be + r) + (ip Vo) ((mul (comb nB b be + r)) (comb nB b be + r)) - eps2 * (ip (comb nB b be + r)) (comb nB b be + r) = … + (kap * (kin r) r + (ip Vo) ((mul r) r) - eps2 * (ip r) r)
  have eQ : Q1 (fun f g => ip f (comb nB b be + r) * ip g (comb nB b be + r)) = bl (range nO) (range nO) xmat x x + bl (range nL) (range 9) mf (fun l => ρ l + y l) x -
      bl (range nL) (range nL) wr (fun l => ρ l + y l) (fun l => ρ l + y l) - bl (range nL) (range nL) wz (fun l => ζ l + y l) (fun l => ζ l + y l) - ∑ p ∈ range nO, (γ p + ip (gq p) r) * x p := by
    simp +contextual only [Q1, tr, ux, ux9, ur, uz, ug]
  rw [bl_add_add (A := wr) fun l m => by simp only [wr, max_comm, min_comm, mul_comm], bl_add_add (A := wz) fun l m => by rw [wz, wz, kmat_symm, max_comm, min_comm]] at eQ
  --> eQ : … = … - (bl (range nL) (range nL) wr ρ ρ + 2 * bl (range nL) (range nL) wr y ρ + bl (range nL) (range nL) wr y y) - (bl (range nL) (range nL) wz ζ ζ + 2 * bl (range nL) (range nL) wz y ζ + bl (range nL) (range nL) wz y y) - …
  have eK : bl (range nL) (range nL) kmat (fun l => 2 * (d l - N l)) (fun l => 2 * (d l - N l)) = 4 * (bl (range nL) (range nL) kmat d d - bl (range nL) (range nL) kmat d N - bl (range nL) (range nL) kmat N d + bl (range nL) (range nL) kmat N N) := by
    simp only [bl, ← tr_sub', ← tr_add', ← tr_mul']; /-> ⊢ (tr (range nL) (range nL) kmat fun i j => 2 * (d i - N i) * (2 * (d j - N j))) = tr (range nL) (range nL) kmat fun i j => 4 * (d i * d j - d i * N j - N i * d j + N i * N j) -/ exact tr_congr fun _ _ _ _ => by ring
  have eC : ∑ l ∈ range nL, 2 * (d l - N l) * ip (rr l) (comb nB b be + r) = ∑ l ∈ range nL, d l * (2 * ρ l) + 2 * ∑ l ∈ range nL, d l * y l - ∑ l ∈ range nL, ρ l * (2 * N l) - 2 * ∑ l ∈ range nL, y l * N l := by
    simp only [mul_sum, ← sum_add_distrib, ← sum_sub_distrib]; /-> ⊢ … = ∑ x ∈ range nL, (d x * (2 * ρ x) + 2 * (d x * y x) - ρ x * (2 * N x) - 2 * (y x * N x)) -/ exact sum_congr rfl fun l h => by rw [ur l h]; /-> l : ℕ;  h : l ∈ range nL  ⊢ 2 * (d l - N l) * (ρ l + y l) = d l * (2 * ρ l) + 2 * (d l * y l) - ρ l * (2 * N l) - 2 * (y l * N l) -/ ring
  rw [e0, eQ, eK, eC, bl_symm (x := N) (u := d) kmat_symm, eN]
  rw [eB, kleft] at I5
  simp only [bl_row, mul_sub, mul_add, add_mul, sum_add_distrib, sum_sub_distrib, mul_comm (γ _)] at I5 I1 I3 ⊢
  --> I1 : 0 ≤ … + ∑ i ∈ range nL, y i * ∑ j ∈ range nO, gf i j * x j + …
  --> I3 : ∑ i ∈ range nL, y i * ∑ j ∈ range nL, wr i j * y j + ∑ i ∈ range nL, y i * ∑ j ∈ range nL, wz i j * y j ≤ thW * (kin r) r
  --> ⊢ (long)
  have e2 (f : ℕ → ℝ) : ∑ l ∈ range nL, d l * (2 * f l) = 2 * ∑ l ∈ range nL, d l * f l := by simp only [mul_sum, mul_left_comm]
  simp only [e2] at I5 ⊢; linarith
end Y
end
end

-- Module Lower
section
noncomputable section
namespace Y
open QM Finset Numerics
open scoped RealInnerProductSpace
theorem ons_final (H : F2) : ∃ c : ℕ → ℝ, ∀ x : Config 17, ∑ i, VH.f (x i) + ∑ k ∈ range nK, 1 / 2 * (∑ i, (ff k).f (x i) - c k) ^ 2 ≤
    ∑ i, ∑ j ∈ Iio i, (KK 1).f ‖x i - x j‖ + (17 / 2 * ∑ j ∈ range (kn 1), kc 1 j * den (ks 1 j) 0 + bl (range nH) (range nH) sgram scharge scharge / 2) := by
  obtain ⟨⟨_, _, _, fh, _⟩, _, o, _⟩ := H.On
  --> left✝³ : 0 < kleft;  left✝² : 0 < thW;  left✝¹ : nG ≤ nL;  fh : nF ≤ nH
  --> right✝¹ : (∀ m < nB, 0 < thV m) ∧ ∀ p < nO, 0 < thG p
  --> left✝ : psd nL fun l m => binvW l m - (wr l m + wz l m)
  --> o : psd nK fun k l => (if k = l then 1 else 0) - ∑ a ∈ range nH, fxm k a * ∑ b ∈ range nH, sgram a b * fxm l b
  --> right✝ : (psd nS fun i j => hall i j - gram i j / kleft) ∧ True
  let c (k) := ∑ a ∈ range nH, fxm k a * ∑ b ∈ range nH, sgram a b * scharge b
  refine ⟨c, fun x => ?_⟩
  --> x : Config 17
  let y (k) := ∑ i, (ff k).f (x i) - c k
  let z (a) := ∑ k ∈ range nK, fxm k a * y k
  have z' (a) : z a = ∑ k ∈ range nK, y k * fxm k a := by simp only [z, mul_comm]
  have r := H.R.2.2.1
  --> r : kb 0 = 0 ∧ kb 1 = 0 ∧ kb 2 = 0 ∧ kb 3 = 1 ∧ kb 4 = 1 ∧ 0 ≤ kg 0 ∧ kg 1 = 0 ∧ kg 2 = 0 ∧ kg 3 = 0 ∧ kg 4 = 0 ∧ kz 1 = 0 ∧ mesh 1 0 ≤ heta
  have h := ons (KK 1) (KK_ok H.R 1) H.P.1.2.2.2 (by simp [KK, r]) nH sterm H.P.1.2.2.1 (fun a => ctr (sg a)) (fun a => scharge a + z a) x
  have g (a b) : (if sterm a = sterm b then (KK 1).c (sterm a) * den ((KK 1).s (sterm a)) (‖ctr (sg a) - ctr (sg b)‖ ^ 2) else 0) = sgram a b := by rw [← DS_eq]; /-> ⊢ (if sterm a = sterm b then (KK 1).c (sterm a) * den ((KK 1).s (sterm a)) (DS (sg a) (sg b)) else 0) = sgram a b -/ rfl
  have sy (a b) : sgram a b = sgram b a := by rw [← g, ← g, norm_sub_rev]; /-> ⊢ (if sterm a = sterm b then (KK 1).c (sterm a) * den ((KK 1).s (sterm a)) (‖ctr (sg b) - ctr (sg a)‖ ^ 2) else 0) = if sterm b = sterm a then (KK 1).c (sterm b) * den ((KK 1).s (sterm b)) (‖ctr (sg b) - ctr (sg a)‖ ^ 2) else 0 -/ by_cases e : sterm a = sterm b <;> simp [e, eq_comm]
  simp only [g] at h
  --> h : ∑ a ∈ range nH, (scharge a + z a) * ∑ i, (KK 1).c (sterm a) * den ((KK 1).s (sterm a)) (‖x i - ctr (sg a)‖ ^ 2) - 17 / 2 * ∑ j ∈ range (KK 1).n, (KK 1).c j * den ((KK 1).s j) 0 - (bl (range nH) (range nH) (fun a b => sgram a b) (fun a => scharge a + z a) fun a => scharge a + z a) / 2 ≤ ∑ i, ∑ j < i, (KK 1).f ‖x i - x j‖
  rw [bl_add_add sy, sumc (n := nH) (g := fun a => (scharge a + z a) * ∑ i, (src a).f (x i)) fun a ha => by simp only [src_f H.R H.P ha]; rfl] at h
  --> h : ∑ i ∈ range nH, (scharge i + z i) * ∑ i_1, (src i).f (x i_1) - … - (bl (range nH) (range nH) sgram scharge scharge + 2 * bl (range nH) (range nH) sgram z scharge + bl (range nH) (range nH) sgram z z) / 2 ≤ ∑ i, ∑ j < i, (KK 1).f ‖x i - x j‖
  have cf (n w) : ∑ a ∈ range n, w a * ∑ i, (src a).f (x i) = ∑ i, (comb n w src).f (x i) := by simp only [comb, O.sum_f, O.smul_f, mul_sum]; /-> ⊢ ∑ x_1 ∈ range n, ∑ i, w x_1 * (src x_1).f (x i) = ∑ i, ∑ i_1 ∈ range n, w i_1 * (src i_1).f (x i) -/ exact sum_comm
  have h1 : ∑ a ∈ range nH, z a * ∑ i, (src a).f (x i) = ∑ k ∈ range nK, (y k ^ 2 + y k * c k) := by
    simp only [z']; rw [sum_assoc']; refine sumc fun k _ => ?_
    --> k : ℕ;  x✝ : k < nK  ⊢ y k * ∑ i ∈ range nH, fxm k i * ∑ i_1, (src i).f (x i_1) = y k ^ 2 + y k * c k
    rw [← sum_cut fh fun a _ h => by simp [fxm, h.not_gt], sumc fun a ha => by rw [fxm, if_pos ha], cf]; simp only [y, ff]; /-> ⊢ (∑ i, (comb nF (fx k) src).f (x i) - c k) * ∑ i, (comb nF (fx k) src).f (x i) = (∑ i, (comb nF (fx k) src).f (x i) - c k) ^ 2 + (∑ i, (comb nF (fx k) src).f (x i) - c k) * c k -/ ring
  have h2 : bl (range nH) (range nH) sgram z scharge = ∑ k ∈ range nK, y k * c k := by rw [bl_row]; simp only [z']; /-> ⊢ ∑ x ∈ range nH, (∑ k ∈ range nK, y k * fxm k x) * ∑ j ∈ range nH, sgram x j * scharge j = ∑ k ∈ range nK, y k * c k -/ rw [sum_assoc']
  have h3 := quad_le o y
  --> h3 : quad nK (fun i j => ∑ a ∈ range nH, fxm i a * ∑ b ∈ range nH, sgram a b * fxm j b) y ≤ quad nK (fun i j => if i = j then 1 else 0) y
  rw [quad_diagonal fun _ => 1, quad_bl, ← bl_conj (fun a k => fxm k a) (fun a k => fxm k a)] at h3
  --> h3 : (bl (range nH) (range nH) sgram (fun i => ∑ a ∈ range nK, fxm a i * y a) fun j => ∑ b ∈ range nK, fxm b j * y b) ≤ ∑ i ∈ range nK, 1 * y i ^ 2
  simp only [one_mul] at h3; simp only [add_mul, sum_add_distrib, h1] at h
  --> h3 : (bl (range nH) (range nH) sgram … fun i => ∑ a ∈ range nK, fxm a i * y a) ≤ ∑ x ∈ range nK, y x ^ 2
  --> h : ∑ x_1 ∈ range nH, scharge x_1 * ∑ i, (src x_1).f (x i) + (∑ x ∈ range nK, y x ^ 2 + ∑ x ∈ range nK, y x * c x) - … - … ≤ ∑ i, ∑ j < i, (KK 1).f ‖x i - x j‖
  rw [cf, h2] at h; rw [← mul_sum]
  --> h : ∑ i, (comb nH scharge src).f (x i) + … - … - (… + 2 * ∑ k ∈ range nK, y k * c k + bl (range nH) (range nH) sgram z z) / 2 ≤ ∑ i, ∑ j < i, (KK 1).f ‖x i - x j‖
  --> ⊢ ∑ i, VH.f (x i) + 1 / 2 * ∑ i ∈ range nK, (∑ i_1, (ff i).f (x i_1) - c i) ^ 2 ≤ …
  change bl _ _ _ z z ≤ _ at h3
  --> h3 : bl (range nH) (range nH) sgram z z ≤ ∑ x ∈ range nK, y x ^ 2
  change _ + 1 / 2 * ∑ k ∈ range nK, y k ^ 2 ≤ _ + (17 / 2 * ∑ j ∈ range (KK 1).n, (KK 1).c j * den ((KK 1).s j) 0 + _)
  --> ⊢ ∑ i, VH.f (x i) + 1 / 2 * ∑ k ∈ range nK, y k ^ 2 ≤ ∑ i, ∑ j < i, (KK 1).f ‖x i - x j‖ + (17 / 2 * ∑ j ∈ range (KK 1).n, (KK 1).c j * den ((KK 1).s j) 0 + …)
  rw [VH]; /-> ⊢ ∑ i, (comb nH scharge src).f (x i) + 1 / 2 * ∑ k ∈ range nK, y k ^ 2 ≤ … -/ linarith
theorem lower_bound (H : F2) : lower ≤ quantity := by
  refine SS_reg.le_groundEnergy_iff_states.2 fun ψ ⟨s1, s2, hP, n⟩ => ?_
  --> ψ : (Fin 17 → Space) → ℝ;  x✝ : SS.IsState ψ;  s1 : ContDiff ℝ (↑⊤) ψ;  s2 : HasCompactSupport ψ
  --> hP : SS.Allowed ψ;  n : ∫ (x : Fin 17 → Space), ψ x ^ 2 = 1  ⊢ lower ≤ SS.energy ψ
  have hψ : Test ψ := ⟨s1, s2⟩
  have hP : Pauli 9 ψ := hP
  have n1 : ⟪Fock.embed 9 ψ, Fock.embed 9 ψ⟫ = 1 := by rw [Fock.inner_embed hP hψ.rapid hψ.rapid]; /-> ⊢ ∫ (x : Config 17), ψ x * ψ x = 1 -/ simpa only [sq] using n
  obtain ⟨Kp, M, hM⟩ := exists_inv (by norm_num) H.E.2.2.2.2.1
  --> Kp : Pos (range nL) kmat;  M : ℕ → ℕ → ℝ
  --> hM : ∀ (y : ℕ → ℝ), ∀ i < nL, ∑ j ∈ range nL, kmat i j * ∑ k ∈ range nL, M j k * y k = y i
  have k (y c : ℕ → ℝ) : bl (range nL) (range nL) kmat c (fun j => ∑ k ∈ range nL, M j k * y k) = ∑ l ∈ range nL, c l * y l :=
    bl_row.trans (sumc fun l hl => by rw [hM y l hl])
  have m (y : ℕ → ℝ) : ∑ l ∈ range nL, (∑ k ∈ range nL, M l k * y k) * y l = bl (range nL) (range nL) M y y := by rw [bl_row]; /-> ⊢ ∑ l ∈ range nL, (∑ k ∈ range nL, M l k * y k) * y l = ∑ i ∈ range nL, y i * ∑ j ∈ range nL, M i j * y j -/ exact sumc fun _ _ => mul_comm _ _
  have sc (t : ℝ) (c : ℕ → ℝ) : bl (range nL) (range nL) kmat (fun l => t * c l) (fun l => t * c l) = t ^ 2 * bl (range nL) (range nL) kmat c c := by
    rw [← tr_mul']; /-> ⊢ … = tr (range nL) (range nL) kmat fun i j => t ^ 2 * (c i * c j) -/ exact tr_congr fun _ _ _ _ => by ring
  have A := H.two hψ hP rfl n1 (M := M) fun y c => by
    --> y c : ℕ → ℝ
    --> ⊢ 0 ≤ bl (range nL) (range nL) M y y + ∑ l ∈ range nL, c l * y l + 1 / 4 * bl (range nL) (range nL) kmat c c
    have := Kp fun l => ∑ k ∈ range nL, M l k * y k + 1 / 2 * c l
    --> this : 0 ≤ bl (range nL) (range nL) kmat (fun l => ∑ k ∈ range nL, M l k * y k + 1 / 2 * c l) fun l => ∑ k ∈ range nL, M l k * y k + 1 / 2 * c l
    rw [bl_add_add kmat_symm, k, k, m, sc] at this; simp only [mul_assoc, ← mul_sum] at this; /-> this : 0 ≤ bl (range nL) (range nL) M y y + 2 * (1 / 2 * ∑ i ∈ range nL, c i * y i) + (1 / 2) ^ 2 * bl (range nL) (range nL) kmat c c -/ linarith
  have B := sos H.toF1 H.So n1
  have R := @fun ι κ => Rep.tr (ι := ι) (κ := κ) (fun u f : O => ip f u) (fun f g => ga (Fock.embed 9 ψ) f g)
  --> R : ∀ (ι κ : Type) (s : Finset ι) (t : Finset κ) (A : ι → κ → ℝ) (a : ι → O) (b : κ → O), Rep (fun u f => (ip f) u) (fun f g => ((ga (Fock.embed 9 ψ)) f) g) (fun u => bl s t A (fun i => (ip (a i)) u) fun j => (ip (b j)) u) (tr s t A fun i j => ((ga (Fock.embed 9 ψ)) (a i)) (b j))
  have C := lift1 hψ hP (Vn_wt.add VH.trial.weight) (q := fun u => Q1 (fun f g => ip f u * ip g u) - bl (range nL) (range nL) M (fun l => ip (rr l) u) (fun l => ip (rr l) u))
    (Q := Q1 (fun f g => ga (Fock.embed 9 ψ) f g) - tr (range nL) (range nL) M fun l m => ga (Fock.embed 9 ψ) (rr l) (rr m))
    ((((((R _ _ _ _ xmat chL chL).add (R _ _ _ _ mf rr chL)).sub (R _ _ _ _ wr rr rr)).sub (R _ _ _ _ wz zz zz)).sub (.sum _ fun p => .base (gq p) (chL p))).sub (R _ _ _ _ M rr rr)) eps fun u hu => by
      --> u : O;  hu : Test u.f
      --> ⊢ eps * (ip u) u ≤ form₁ (fun x => Vn x + VH.f x) u.f u.f + ((Q1 fun f g => (ip f) u * (ip g) u) - bl (range nL) (range nL) M (fun l => (ip (rr l)) u) fun l => (ip (rr l)) u)
      have a := one_ineq H u fun l => -2 * ∑ k ∈ range nL, M l k * ip (rr k) u
      --> a : 0 ≤ (kap * (kin u) u + (ip Vo) ((mul u) u) - eps2 * (ip u) u + Q1 fun f g => (ip f) u * (ip g) u) + ∑ l ∈ range nL, (-2 * ∑ k ∈ range nL, M l k * (ip (rr k)) u) * (ip (rr l)) u + 1 / 4 * bl (range nL) (range nL) kmat (fun l => -2 * ∑ k ∈ range nL, M l k * (ip (rr k)) u) fun l => -2 * ∑ k ∈ range nL, M l k * (ip (rr k)) u
      rw [sc, k] at a; simp only [mul_assoc (-2 : ℝ), ← mul_sum] at a; rw [m fun l => ip (rr l) u, eps2] at a
      --> a : 0 ≤ ((… - (eps + 17 * kz 2) * (ip u) u + Q1 fun f g => (ip f) u * (ip g) u) + -2 * bl (range nL) (range nL) M (fun l => (ip (rr l)) u) fun l => (ip (rr l)) u) + 1 / 4 * ((-2) ^ 2 * bl (range nL) (range nL) M (fun l => (ip (rr l)) u) fun l => (ip (rr l)) u)
      linarith [form_lower H.R H.P u hu]
  --> C : 17 * eps * ∫ (x : Config 17), ψ x ^ 2 ≤ (E1 ψ fun x => Vn x + VH.f x) + ((Q1 fun f g => ((ga (Fock.embed 9 ψ)) f) g) - tr (range nL) (range nL) M fun l m => ((ga (Fock.embed 9 ψ)) (rr l)) (rr m))
  obtain ⟨c, hc⟩ := ons_final H
  --> c : ℕ → ℝ
  --> hc : ∀ (x : Config 17), ∑ i, VH.f (x i) + ∑ k ∈ range nK, 1 / 2 * (∑ i, (ff k).f (x i) - c k) ^ 2 ≤ ∑ i, ∑ j < i, (KK 1).f ‖x i - x j‖ + (17 / 2 * ∑ j ∈ range (kn 1), kc 1 j * den (ks 1 j) 0 + bl (range nH) (range nH) sgram scharge scharge / 2)
  have D := sum_nonneg (s := range nK) fun k _ => uncert hψ hP (ff k) (c k) nO chL (alpha k) fun p q => by simp [alpha]
  --> D : 0 ≤ ∑ i ∈ range nK, ((∫ (x : Config 17), (∑ i_1, (ff i).f (x i_1) - c i) ^ 2 * ψ x ^ 2) + 2 * ∑ a ∈ R2 nO, alpha i a.1 a.2 * ((ga (Fock.embed 9 ψ)) ((mul (ff i)) (chL a.2))) (chL a.1) + bl (R2 nO) (R2 nO) (fun a b => ⟪Ex (Fock.embed 9 ψ) (chL a.1) (chL a.2), Ex (Fock.embed 9 ψ) (chL b.1) (chL b.2)⟫) (fun a => alpha i a.1 a.2) fun a => alpha i a.1 a.2)
  have e : ∑ k ∈ range nK, ∑ a ∈ R2 nO, alpha k a.1 a.2 * ga (Fock.embed 9 ψ) (mul (ff k) (chL a.2)) (chL a.1) = ∑ p ∈ range nO, ga (Fock.embed 9 ψ) (gq p) (chL p) := by
    simp only [gq, sum_R2, map_sum, LinearMap.sum_apply, map_smul, LinearMap.smul_apply]; /-> ⊢ ∑ x ∈ range nK, ∑ x_1 ∈ range nO, ∑ x_2 ∈ range nO, alpha x x_1 x_2 * ((ga (Fock.embed 9 ψ)) ((mul (ff x)) (chL x_2))) (chL x_1) = ∑ x ∈ range nO, ∑ x_1 ∈ range nK, ∑ x_2 ∈ range nO, alpha x_1 x x_2 • ((ga (Fock.embed 9 ψ)) ((mul (ff x_1)) (chL x_2))) (chL x) -/ exact sum_comm
  rw [sum_add_distrib, sum_add_distrib, ← mul_sum, e] at D
  --> D : 0 ≤ (∑ x ∈ range nK, ∫ (x_1 : Config 17), (∑ i, (ff x).f (x_1 i) - c x) ^ 2 * ψ x_1 ^ 2) + 2 * ∑ p ∈ range nO, ((ga (Fock.embed 9 ψ)) (gq p)) (chL p) + ∑ x ∈ range nK, bl (R2 nO) (R2 nO) … (fun a => alpha x a.1 a.2) fun a => alpha x a.1 a.2
  have w1 := Ker.wt (KK_ok H.R 1)
  --> w1 : Weight fun x => (KK 1).f ‖x‖
  have sl (f : O) : Slow fun x : Config 17 => ∑ i, f.f (x i) := Slow.sum _ fun i _ => (f.temp.comp (by fun_prop)).slow
  have i1 := wint hψ (sl VH).weight
  --> i1 : Integrable (fun x => (∑ i, VH.f (x i)) * ψ x ^ 2) volume
  have i2 (k) := (wint hψ (((sl (ff k)).sub (Slow.const (c k))).pow 2).weight).const_mul (1 / 2)
  --> i2 : ∀ (k : ℕ), Integrable (fun x => 1 / 2 * ((∑ i, (ff k).f (x i) - c k) ^ 2 * ψ x ^ 2)) volume
  have i3 := integrable_finsetSum (range nK) fun k _ => i2 k
  --> i3 : Integrable (fun a => ∑ i ∈ range nK, 1 / 2 * ((∑ i_1, (ff i).f (a i_1) - c i) ^ 2 * ψ a ^ 2)) volume
  have i4 := wint hψ (Weight.sum univ fun i _ => Weight.sum (Iio i) fun j _ => wt_pair w1 i j)
  --> i4 : Integrable (fun x => (∑ i, ∑ i_1 < i, (KK 1).f ‖x i - x i_1‖) * ψ x ^ 2) volume
  have L : lower = enn + 17 * eps - ctwo - 136 * uzero - (17 / 2 * ∑ j ∈ range (kn 1), kc 1 j * den (ks 1 j) 0 + bl (range nH) (range nH) sgram scharge scharge / 2) := sub_sub ..
  generalize 17 / 2 * ∑ j ∈ range (kn 1), kc 1 j * den (ks 1 j) 0 + bl (range nH) (range nH) sgram scharge scharge / 2 = t at hc L
  --> t : ℝ;  hc : ∀ (x : Config 17), … ≤ ∑ i, ∑ j < i, (KK 1).f ‖x i - x j‖ + t
  --> L : lower = enn + 17 * eps - ctwo - 136 * uzero - t
  have i5 := wint hψ (Weight.const t)
  --> i5 : Integrable (fun x => t * ψ x ^ 2) volume
  have F := integral_mono (i1.fun_add i3) (i4.fun_add i5) fun x => by
    --> x : Config 17
    --> ⊢ (∑ i, VH.f (x i)) * ψ x ^ 2 + ∑ i ∈ range nK, 1 / 2 * ((∑ i_1, (ff i).f (x i_1) - c i) ^ 2 * ψ x ^ 2) ≤ (∑ i, ∑ i_1 < i, (KK 1).f ‖x i - x i_1‖) * ψ x ^ 2 + t * ψ x ^ 2
    simpa only [add_mul, sum_mul (range nK), mul_assoc] using mul_le_mul_of_nonneg_right (hc x) (sq_nonneg (ψ x))
  --> F : ∫ (x : Config 17), (∑ i, VH.f (x i)) * ψ x ^ 2 + ∑ i ∈ range nK, 1 / 2 * ((∑ i_1, (ff i).f (x i_1) - c i) ^ 2 * ψ x ^ 2) ≤ ∫ (x : Config 17), (∑ i, ∑ i_1 < i, (KK 1).f ‖x i - x i_1‖) * ψ x ^ 2 + t * ψ x ^ 2
  rw [integral_add i1 i3, integral_add i4 i5, integral_finsetSum _ fun k _ => i2 k] at F
  --> F : (∫ (a : Config 17), (∑ i, VH.f (a i)) * ψ a ^ 2) + ∑ i ∈ range nK, ∫ (a : Config 17), 1 / 2 * ((∑ i_1, (ff i).f (a i_1) - c i) ^ 2 * ψ a ^ 2) ≤ (∫ (a : Config 17), (∑ i, ∑ i_1 < i, (KK 1).f ‖a i - a i_1‖) * ψ a ^ 2) + ∫ (a : Config 17), t * ψ a ^ 2
  simp only [integral_const_mul, ← mul_sum, n] at F
  --> F : … + 1 / 2 * ∑ i ∈ range nK, ∫ (a : Config 17), (∑ i_1, (ff i).f (a i_1) - c i) ^ 2 * ψ a ^ 2 ≤ … + t * 1
  rw [E1_add hψ Vn_wt VH.trial.weight, n, Q1] at C
  rw [show E2 ψ kk = _ from E2_split hψ w1 uzero, n] at A
  rw [energy_split hψ, n, L]; /-> ⊢ enn + 17 * eps - ctwo - 136 * uzero - t ≤ enn * 1 + E1 ψ Vn + E2 ψ yuk -/ linarith
end Y
end
end

-- Module EriU
def EriU.Facts : Prop :=
  (∀ «m» : ℕ, «m» < (Numerics.«ePU») → (((0 : ℝ) < (Numerics.«egU» «m» (0 : ℕ))) ∧ (((Numerics.«emirU» «m») < (Numerics.«ePU»)) ∧ (((Numerics.«emirU» (Numerics.«emirU» «m»)) = «m») ∧ ((«m» < (Numerics.«eorbU» «m»)) ∧ (((Numerics.«eorbU» «m») ≤ (Numerics.«ePU»)) ∧ … (the rest restates the numerics in Lean)
section
noncomputable section
namespace Y
open QM Finset Numerics
open scoped RealInnerProductSpace
def ggU (m : ℕ) := G (egU m)
def chU (p : ℕ) := comb ePU (eCU p) ggU
theorem eri_eqU (R : Rad.Facts) (H : EriU.Facts) (hC : ∀ p < enU, ∀ m < ePU, eCU p (emirU m) = eparU p * eCU p m)
    (ok : (KK ekU).ok) {p q r s} (hp : p < enU) (hq : q < enU) (hr : r < enU) (hs : s < enU) :
    eriU p q r s = inter (Ker.wt ok) (mul (chU p) (chU q)) (mul (chU r) (chU s)) := by
  obtain ⟨A, B, _⟩ := H
  --> A : ∀ m < ePU, 0 < egU m 0 ∧ emirU m < ePU ∧ emirU (emirU m) = m ∧ m < eorbU m ∧ eorbU m ≤ ePU ∧ eorbU (emirU m) = eorbU m ∧ egU (emirU m) 0 = egU m 0 ∧ egU (emirU m) 1 = egU m 1 ∧ egU (emirU m) 2 = egU m 2 ∧ egU (emirU m) 3 = -egU m 3 ∧ egU (emirU m) 4 = egU m 4
  --> B : ∀ a < ePU, ∀ b < ePU, eoneU 0 (eixU 0 a b) = max a b ∧ etwoU 0 (eixU 0 a b) = min a b ∧ (eflipU a b = 0 ∧ eoneU 1 (eixU 1 a b) = max a b ∧ etwoU 1 (eixU 1 a b) = min a b ∨ eflipU a b = 1 ∧ eoneU 1 (eixU 1 a b) = max (emirU a) (emirU b) ∧ etwoU 1 (eixU 1 a b) = min (emirU a) (emirU b))
  --> right✝ : True
  let g (a b c d) := inter (Ker.wt ok) (mul (ggU a) (ggU b)) (mul (ggU c) (ggU d))
  let w (a b : ℕ) : ℝ := if a < b then 0 else if a = b then 0.5 else 1
  let e (a b c d) := w (max (eorbU a) (eorbU b)) (max (eorbU c) (eorbU d)) * g a b c d
  have e1 (a b c d) : e a b c d = e b a c d := by simp only [e, g]; /-> ⊢ w (max (eorbU a) (eorbU b)) (max (eorbU c) (eorbU d)) * ((inter ⋯) ((mul (ggU a)) (ggU b))) ((mul (ggU c)) (ggU d)) = w (max (eorbU b) (eorbU a)) (max (eorbU c) (eorbU d)) * ((inter ⋯) ((mul (ggU b)) (ggU a))) ((mul (ggU c)) (ggU d)) -/ rw [mul_symm (ggU a), max_comm]
  have e2 (a b c d) : e a b c d = e a b d c := by simp only [e, g]; /-> ⊢ w (max (eorbU a) (eorbU b)) (max (eorbU c) (eorbU d)) * ((inter ⋯) ((mul (ggU a)) (ggU b))) ((mul (ggU c)) (ggU d)) = w (max (eorbU a) (eorbU b)) (max (eorbU d) (eorbU c)) * ((inter ⋯) ((mul (ggU a)) (ggU b))) ((mul (ggU d)) (ggU c)) -/ rw [mul_symm (ggU c), max_comm (eorbU c)]
  have gm {a b} (ha : a < ePU) (hb : b < ePU) : mul (ggU a) (ggU b) = _ := G_mul (A a ha).1 (A b hb).1
  --> gm : ∀ {a b : ℕ}, a < ePU → b < ePU → (mul (ggU a)) (ggU b) = G (MU (egU a) (egU b))
  have gp {a b} (ha : a < ePU) (hb : b < ePU) := MU_pos (A a ha).1 (A b hb).1
  --> gp : ∀ {a b : ℕ}, a < ePU → b < ePU → 0 < MU (egU a) (egU b) 0
  have ml {a} (ha : a < ePU) := (A a ha).2.1
  --> ml : ∀ {a : ℕ}, a < ePU → emirU a < ePU
  have mi {a} (ha : a < ePU) : Mir (egU a) (egU (emirU a)) := (A a ha).2.2.2.2.2.2
  have mo {a} (ha : a < ePU) := (A a ha).2.2.2.2.2.1
  --> mo : ∀ {a : ℕ}, a < ePU → eorbU (emirU a) = eorbU a
  have inv := sum_invol fun a ha => ⟨ml ha, (A a ha).2.2.1⟩
  --> inv : ∀ (f : ℕ → ℝ), ∑ i ∈ range ePU, f (emirU i) = ∑ i ∈ range ePU, f i
  let h (p q a b) := ∑ c ∈ range ePU, eCU p c * ∑ d ∈ range ePU, e a b c d * eCU q d
  have hm {p q a b} (hp : p < enU) (hq : q < enU) (ha : a < ePU) (hb : b < ePU) : h p q a b = eparU p * eparU q * h p q (emirU a) (emirU b) := by
    simp only [h, mul_sum]; rw [← inv]; refine sumc fun c hc => ?_
    --> c : ℕ;  hc : c < ePU
    --> ⊢ ∑ i ∈ range ePU, eCU p (emirU c) * (e a b (emirU c) i * eCU q i) = ∑ i ∈ range ePU, eparU p * eparU q * (eCU p c * (e (emirU a) (emirU b) c i * eCU q i))
    rw [← inv]; refine sumc fun d hd => ?_
    --> d : ℕ;  hd : d < ePU
    --> ⊢ eCU p (emirU c) * (e a b (emirU c) (emirU d) * eCU q (emirU d)) = eparU p * eparU q * (eCU p c * (e (emirU a) (emirU b) c d * eCU q d))
    have : e (emirU a) (emirU b) (emirU (emirU c)) (emirU (emirU d)) = e a b (emirU c) (emirU d) := by
      simp only [e, g]
      --> ⊢ w (max (eorbU (emirU a)) (eorbU (emirU b))) (max (eorbU (emirU (emirU c))) (eorbU (emirU (emirU d)))) * ((inter ⋯) ((mul (ggU (emirU a))) (ggU (emirU b)))) ((mul (ggU (emirU (emirU c)))) (ggU (emirU (emirU d)))) = w (max (eorbU a) (eorbU b)) (max (eorbU (emirU c)) (eorbU (emirU d))) * ((inter ⋯) ((mul (ggU a)) (ggU b))) ((mul (ggU (emirU c))) (ggU (emirU d)))
      rw [mo ha, mo hb, mo (ml hc), mo (ml hd), gm ha hb, gm (ml ha) (ml hb), gm (ml hc) (ml hd), gm (ml (ml hc)) (ml (ml hd)),
        ((mi ha).mu (mi hb)).inter ((mi (ml hc)).mu (mi (ml hd))) ok (gp ha hb) (gp (ml hc) (ml hd))]
    rw [← this, (A c hc).2.2.1, (A d hd).2.2.1, hC p hp c hc, hC q hq d hd]; /-> ⊢ eparU p * eCU p c * (e (emirU a) (emirU b) c d * (eparU q * eCU q d)) = … -/ ring
  have hH {u p q a b} (l : q ≤ p) (ha : a < ePU) (hb : b < ePU) (u1 : eoneU 1 u = max a b) (u2 : etwoU 1 u = min a b) : eHU u p q = h p q a b := by
    rw [← symm_mm (F := h p q) fun a b => by simp only [h, e1 a b]]
    --> ⊢ eHU u p q = h p q (max a b) (min a b)
    have ha' : max a b < ePU := by omega
    have hb' : min a b < ePU := by omega
    generalize max a b = a at *; generalize min _ b = b at *
    --> ha : a✝ < ePU;  hb : b✝ < ePU;  u1 : eoneU 1 u = a;  ha' : a < ePU;  u2 : etwoU 1 u = b
    --> hb' : b < ePU  ⊢ eHU u p q = h p q a b
    have ky : ekeyU 1 u = max (eorbU a) (eorbU b) := by rw [ekeyU, u1, u2]
    have kl : ekeyU 1 u ≤ ePU := ky ▸ max_le (A a ha').2.2.2.2.1 (A b hb').2.2.2.2.1
    have z {c d} (hc : c < ePU) (l : ekeyU 1 u ≤ c) : e a b c d = 0 := by
      have := (A c hc).2.2.2.1
      --> this : c < eorbU c
      simp only [e, w]; /-> ⊢ (if max (eorbU a) (eorbU b) < max (eorbU c) (eorbU d) then 0 else if max (eorbU a) (eorbU b) = max (eorbU c) (eorbU d) then 0.5 else 1) * g a b c d = 0 -/ rw [if_pos (by omega), zero_mul]
    rw [eHU, if_pos l]; simp only [h]
    --> ⊢ ∑ a ∈ range (ekeyU 1 u), eCU p a * eJU u q a = ∑ c ∈ range ePU, eCU p c * ∑ d ∈ range ePU, e a b c d * eCU q d
    rw [← sum_cut kl fun c hc l => by simp only [z hc l, zero_mul, sum_const_zero, mul_zero]]
    --> ⊢ … = ∑ i ∈ range (ekeyU 1 u), eCU p i * ∑ d ∈ range ePU, e a b i d * eCU q d
    refine sumc fun c hc => ?_
    --> c : ℕ;  hc : c < ekeyU 1 u  ⊢ eCU p c * eJU u q c = eCU p c * ∑ d ∈ range ePU, e a b c d * eCU q d
    rw [eJU, if_pos hc, ← sum_cut kl fun d hd l => by rw [e2, z hd l, zero_mul]]
    --> ⊢ eCU p c * ∑ b ∈ range (ekeyU 1 u), eIU u (eixU 0 c b) * eCU q b = eCU p c * ∑ i ∈ range (ekeyU 1 u), e a b c i * eCU q i
    congr 1; refine sumc fun d hd => ?_
    --> d : ℕ;  hd : d < ekeyU 1 u  ⊢ eIU u (eixU 0 c d) * eCU q d = e a b c d * eCU q d
    congr 1
    --> ⊢ eIU u (eixU 0 c d) = e a b c d
    obtain ⟨v1, v2, _⟩ := B c (by omega) d (by omega)
    --> v1 : eoneU 0 (eixU 0 c d) = max c d;  v2 : etwoU 0 (eixU 0 c d) = min c d
    --> right✝ : eflipU c d = 0 ∧ eoneU 1 (eixU 1 c d) = max c d ∧ etwoU 1 (eixU 1 c d) = min c d ∨ eflipU c d = 1 ∧ eoneU 1 (eixU 1 c d) = max (emirU c) (emirU d) ∧ etwoU 1 (eixU 1 c d) = min (emirU c) (emirU d)
    have hc' : max c d < ePU := by omega
    have hd' : min c d < ePU := by omega
    rw [← symm_mm (e2 a b)]; simp only [e, g, w]
    --> ⊢ eIU u (eixU 0 c d) = (if max (eorbU a) (eorbU b) < max (eorbU (max c d)) (eorbU (min c d)) then 0 else if max (eorbU a) (eorbU b) = max (eorbU (max c d)) (eorbU (min c d)) then 0.5 else 1) * ((inter ⋯) ((mul (ggU a)) (ggU b))) ((mul (ggU (max c d))) (ggU (min c d)))
    rw [gm ha' hb', gm hc' hd', Ker.inter ok (gp ha' hb') (gp hc' hd'), ite_mul, zero_mul, ← v1, ← v2, ← u1, ← u2]; rfl
  have hL {p q s a} (hp : p < enU) (l : q ≤ p) (ha : a < ePU) (m : a ≤ emirU a) : eLU p q s a = ∑ b ∈ range ePU, h p q a b * eCU s b := by
    rw [eLU, if_pos ⟨l, m⟩]; refine sumc fun b hb => ?_
    --> b : ℕ;  hb : b < ePU  ⊢ eKU p q (eflipU a b) (eixU 1 a b) * eCU s b = h p q a b * eCU s b
    obtain ⟨f, u1, u2⟩ | ⟨f, u1, u2⟩ := (B a ha b hb).2.2
    --> f : eflipU a b = 0;  u1 : eoneU 1 (eixU 1 a b) = max a b;  u2 : etwoU 1 (eixU 1 a b) = min a b
    · rw [eKU, if_pos f, hH l ha hb u1 u2]
    --> f : eflipU a b = 1;  u1 : eoneU 1 (eixU 1 a b) = max (emirU a) (emirU b)
    --> u2 : etwoU 1 (eixU 1 a b) = min (emirU a) (emirU b)
    · rw [eKU, if_neg (by omega), hH l (ml ha) (ml hb) u1 u2, ← hm hp (by omega) ha hb]
  let X (p q) (a : ℕ × ℕ) := eCU p a.1 * eCU q a.2
  have hF {p q r s} (hp : p < enU) (hs : s < enU) (l : q ≤ p) (m : s ≤ r) : eFU p q r s = bl (R2 ePU) (R2 ePU) (fun a b => e a.1 a.2 b.1 b.2) (X r s) (X p q) := by
    rw [eFU, if_pos ⟨l, m⟩, bl_row, sum_R2]; refine sumc fun a ha => ?_
    --> a : ℕ;  ha : a < ePU
    --> ⊢ eCU r a * eMU p q s a = ∑ j ∈ range ePU, X r s (a, j) * ∑ j_1 ∈ R2 ePU, e (a, j).1 (a, j).2 j_1.1 j_1.2 * X p q j_1
    have : eMU p q s a = ∑ b ∈ range ePU, h p q a b * eCU s b := by
      rw [eMU]; split_ifs with z
      --> z : a ≤ emirU a  ⊢ eLU p q s a = ∑ b ∈ range ePU, h p q a b * eCU s b
      · exact hL hp l ha z
      --> z : ¬a ≤ emirU a
      --> ⊢ eparU p * eparU q * eparU s * eLU p q s (emirU a) = ∑ b ∈ range ePU, h p q a b * eCU s b
      rw [hL hp l (ml ha) (by rw [(A a ha).2.2.1]; omega), eq_comm, ← inv, mul_sum]
      --> ⊢ ∑ i ∈ range ePU, h p q a (emirU i) * eCU s (emirU i) = ∑ i ∈ range ePU, eparU p * eparU q * eparU s * (h p q (emirU a) i * eCU s i)
      exact sumc fun b hb => by rw [hm hp (by omega) ha (ml hb), (A b hb).2.2.1, hC s hs b hb]; /-> b : ℕ;  hb : b < ePU  ⊢ eparU p * eparU q * h p q (emirU a) b * (eparU s * eCU s b) = eparU p * eparU q * eparU s * (h p q (emirU a) b * eCU s b) -/ ring
    rw [this, mul_sum]; refine sumc fun b _ => ?_
    --> b : ℕ;  x✝ : b < ePU
    --> ⊢ eCU r a * (h p q a b * eCU s b) = X r s (a, b) * ∑ j ∈ R2 ePU, e (a, b).1 (a, b).2 j.1 j.2 * X p q j
    simp only [h, X, sum_R2, mul_sum, sum_mul]; /-> ⊢ ∑ x ∈ range ePU, ∑ i ∈ range ePU, eCU r a * (eCU p x * (e a b x i * eCU q i) * eCU s b) = ∑ x ∈ range ePU, ∑ i ∈ range ePU, eCU r a * eCU s b * (e a b x i * (eCU p x * eCU q i)) -/ exact sumc fun _ _ => sumc fun _ _ => by ring
  have ex (p q) : mul (chU p) (chU q) = ∑ a ∈ R2 ePU, X (max p q) (min p q) a • mul (ggU a.1) (ggU a.2) := by
    trans mul (chU (max p q)) (chU (min p q))
    --> ⊢ (mul (chU p)) (chU q) = (mul (chU (max p q))) (chU (min p q))
    · rcases le_total p q with l | l <;> simp [l, mul_symm (chU p)]
    --> ⊢ (mul (chU (max p q))) (chU (min p q)) = ∑ a ∈ R2 ePU, X (max p q) (min p q) a • (mul (ggU a.1)) (ggU a.2)
    simp only [chU, comb, sum_R2, X, map_sum, LinearMap.sum_apply, map_smul, LinearMap.smul_apply, smul_sum, smul_smul]
    --> ⊢ ∑ x ∈ range ePU, ∑ x_1 ∈ range ePU, (eCU (min p q) x * eCU (max p q) x_1) • (mul (ggU x_1)) (ggU x) = ∑ x ∈ range ePU, ∑ x_1 ∈ range ePU, (eCU (max p q) x * eCU (min p q) x_1) • (mul (ggU x)) (ggU x_1)
    rw [sum_comm]; /-> ⊢ ∑ y ∈ range ePU, ∑ x ∈ range ePU, (eCU (min p q) x * eCU (max p q) y) • (mul (ggU y)) (ggU x) = … -/ simp only [mul_comm]
  rw [eriU, hF (by omega) (by omega) min_le_max min_le_max, hF (by omega) (by omega) min_le_max min_le_max, ex, ex, bf_bl, bl, tr_T]
  --> ⊢ (tr (R2 ePU) (R2 ePU) (fun i j => e j.1 j.2 i.1 i.2) fun i j => X (max r s) (min r s) j * X (max p q) (min p q) i) + bl (R2 ePU) (R2 ePU) (fun a b => e a.1 a.2 b.1 b.2) (X (max p q) (min p q)) (X (max r s) (min r s)) = bl (R2 ePU) (R2 ePU) (fun i j => ((inter ⋯) ((mul (ggU i.1)) (ggU i.2))) ((mul (ggU j.1)) (ggU j.2))) (X (max p q) (min p q)) (X (max r s) (min r s))
  simp only [mul_comm (X (max r s) _ _), ← tr_add]
  --> ⊢ (tr (R2 ePU) (R2 ePU) (fun i j => e j.1 j.2 i.1 i.2 + e i.1 i.2 j.1 j.2) fun i j => X (max p q) (min p q) i * X (max r s) (min r s) j) = …
  refine tr_congr fun a _ b _ => ?_
  --> a : ℕ × ℕ;  x✝¹ : a ∈ R2 ePU;  b : ℕ × ℕ;  x✝ : b ∈ R2 ePU
  --> ⊢ (e b.1 b.2 a.1 a.2 + e a.1 a.2 b.1 b.2) * (X (max p q) (min p q) a * X (max r s) (min r s) b) = ((inter ⋯) ((mul (ggU a.1)) (ggU a.2))) ((mul (ggU b.1)) (ggU b.2)) * (X (max p q) (min p q) a * X (max r s) (min r s) b)
  simp only [e, g]; /-> ⊢ (w (max (eorbU b.1) (eorbU b.2)) (max (eorbU a.1) (eorbU a.2)) * ((inter ⋯) ((mul (ggU b.1)) (ggU b.2))) ((mul (ggU a.1)) (ggU a.2)) + w (max (eorbU a.1) (eorbU a.2)) (max (eorbU b.1) (eorbU b.2)) * …) * … = ((inter ⋯) ((mul (ggU a.1)) (ggU a.2))) ((mul (ggU b.1)) (ggU b.2)) * (X (max p q) (min p q) a * X (max r s) (min r s) b) -/ rw [inter_symm (k := (KK ekU).f), ← add_mul, show ∀ a b, w a b + w b a = 1 from fun a b => by simp only [w]; split_ifs <;> first | omega | norm_num, one_mul]

end Y
end
end

-- Module Cid
section
noncomputable section
namespace Y
open QM Finset Numerics
open scoped RealInnerProductSpace
section
open CI
theorem ca (p q) (v : CI.Vec) : cre q (ann p v) = (if p = q then v else 0) - ann p (cre q v) := by rw [ann_cre]; abel
theorem low2 {n} (α κ : Fin n → Module.End ℝ CI.Vec) (h : ∀ a b x, α a (κ b x) = (if a = b then x else 0) - κ b (α a x)) {X} (z : ∀ a, α a X = 0)
    {T : Fin n → Fin n → ℝ} (s : ∀ a b, T b a = -T a b) (c) : α c (∑ a, ∑ b, T a b • κ a (κ b X)) = (2 : ℝ) • ∑ b, T c b • κ b X := by
  simp only [map_sum, map_smul, h, z, map_zero, sub_zero, apply_ite (κ _), smul_sub, smul_ite, smul_zero, sum_sub_distrib, sum_ite_irrel, sum_const_zero, sum_ite_eq, mem_univ, if_true]
  --> ⊢ ∑ x, T c x • (κ x) X - ∑ x, T x c • (κ x) X = 2 • ∑ b, T c b • (κ b) X
  rw [sum_congr rfl fun a _ => show T a c • κ a X = -(T c a • κ a X) by rw [s, neg_smul], sum_neg_distrib]; /-> ⊢ ∑ x, T c x • (κ x) X - -∑ x, T c x • (κ x) X = 2 • ∑ b, T c b • (κ b) X -/ module
def Par (o : ℕ) (s : ℝ) (v : CI.Vec) := ∀ A, phase o A * v A = s * v A
theorem Par.ann {o s v} (h : Par o s v) (p) : Par o ((if p < o then -1 else 1) * s) (ann p v) := fun A => by
  --> ⊢ phase o A * (CI.ann p) v A = (if p < o then -1 else 1) * s * (CI.ann p) v A
  rw [ann_apply]; by_cases m : p ∈ A; /-> m : p ∈ A  ⊢ (phase o A * if p ∈ A then 0 else phase p A * v (insert p A)) = (if p < o then -1 else 1) * s * if p ∈ A then 0 else phase p A * v (insert p A) -/ simp [m]
  --> m : p ∉ A
  --> ⊢ (phase o A * if p ∈ A then 0 else phase p A * v (insert p A)) = (if p < o then -1 else 1) * s * if p ∈ A then 0 else phase p A * v (insert p A)
  have := h (insert p A); rw [phase, prod_insert m, ← phase] at this; rw [if_neg m]
  --> this : (if p < o then -1 else 1) * phase o A * v (insert p A) = s * v (insert p A)
  --> ⊢ phase o A * (phase p A * v (insert p A)) = (if p < o then -1 else 1) * s * (phase p A * v (insert p A))
  split_ifs at this ⊢
  --> h✝ : p < o;  this : -1 * phase o A * v (insert p A) = s * v (insert p A)
  --> ⊢ phase o A * (phase p A * v (insert p A)) = -1 * s * (phase p A * v (insert p A))
  · linear_combination -phase p A * this
  --> h✝ : ¬p < o;  this : 1 * phase o A * v (insert p A) = s * v (insert p A)
  --> ⊢ phase o A * (phase p A * v (insert p A)) = 1 * s * (phase p A * v (insert p A))
  · linear_combination phase p A * this
theorem Par.cre {o s v} (h : Par o s v) (p) : Par o ((if p < o then -1 else 1) * s) (cre p v) := fun A => by
  --> ⊢ phase o A * (CI.cre p) v A = (if p < o then -1 else 1) * s * (CI.cre p) v A
  rw [cre_apply]; by_cases m : p ∈ A; swap; /-> m : p ∉ A  ⊢ (phase o A * if p ∈ A then phase p A * v (A.erase p) else 0) = (if p < o then -1 else 1) * s * if p ∈ A then phase p A * v (A.erase p) else 0 -/ simp [m]
  --> m : p ∈ A
  --> ⊢ (phase o A * if p ∈ A then phase p A * v (A.erase p) else 0) = (if p < o then -1 else 1) * s * if p ∈ A then phase p A * v (A.erase p) else 0
  rw [if_pos m, phase, ← mul_prod_erase _ _ m, ← phase]; /-> ⊢ (if p < o then -1 else 1) * phase o (A.erase p) * (phase p A * v (A.erase p)) = (if p < o then -1 else 1) * s * (phase p A * v (A.erase p)) -/ linear_combination (if p < o then -1 else 1) * phase p A * h (A.erase p)
theorem Par.dot {o s t v w M} (h : Par o s v) (k : Par o t w) (n : s ≠ t) : dot M v w = 0 := by
  rw [dot_apply]; /-> ⊢ ∑ A ∈ (range M).powerset, v A * w A = 0 -/ exact sum_eq_zero fun A _ => mul_left_cancel₀ (sub_ne_zero.2 n) (by linear_combination v A * k A - w A * h A)
variable (o n : ℕ) (t : Fin o → Fin o → Fin n → Fin n → ℝ)
def cid : CI.Vec := basis (range o) + (1 / 4 : ℝ) • ∑ i : Fin o, ∑ j : Fin o, ∑ a : Fin n, ∑ b : Fin n, t i j a b • cre (o + a) (cre (o + b) (ann i (ann j (basis (range o)))))
def cN := 1 + (∑ i, ∑ j, ∑ a, ∑ b, t i j a b * t i j a b) / 4
def cV (a b c d) := ∑ i, ∑ j, t i j a b * t i j c d
def cO (i j k l) := ∑ a, ∑ b, t i j a b * t k l a b
def cX (i a j b) := ∑ k, ∑ c, t i k a c * t j k b c
variable {o n t}
theorem cid_rdm (t1 : ∀ i j a b, t j i a b = -t i j a b) (t2 : ∀ i j a b, t i j b a = -t i j a b) :
    let v := cid o n t; let D := dot (o + n)
    D v v = cN o n t ∧ (∀ a b : Fin n, D (ann (o + a) v) (ann (o + b) v) = (∑ c, cV o n t a c b c) / 2) ∧
    (∀ i j : Fin o, D (cre i v) (cre j v) = (∑ k, cO o n t i k j k) / 2) ∧
    (∀ a b c d : Fin n, D (ann (o + b) (ann (o + a) v)) (ann (o + d) (ann (o + c) v)) = cV o n t a b c d / 2) ∧
    (∀ i j k l : Fin o, D (cre j (cre i v)) (cre l (cre k v)) = cO o n t i j k l / 2) ∧
    (∀ (i j : Fin o) (a b : Fin n), D (cre i (ann (o + a) v)) (cre j (ann (o + b) v)) = cX o n t i a j b) ∧
    (∀ (i j : Fin o) (a b : Fin n), D (ann j (ann i v)) (ann (o + b) (ann (o + a) v)) = -t i j a b) ∧ Par o (phase o (range o)) v := by
  intro v D
  --> v : Vec;  D : LinearMap.BilinForm ℝ Vec  ⊢ (long)
  obtain ⟨Φ, hΦ⟩ : ∃ Φ, Φ = basis (range o) := ⟨_, rfl⟩
  have zA (a : Fin n) : ann (o + a) Φ = 0 := by simp [hΦ, ann_basis]
  have zI (i : Fin o) : cre i Φ = 0 := by simp [hΦ, cre_basis]
  have AI (a : Fin n) (i : Fin o) (x) : cre i (ann (o + a) x) = -ann (o + a) (cre i x) := by rw [ca, if_neg (by omega), zero_sub]
  have AA (a b : Fin n) (x) : ann (o + a) (cre (o + b) x) = (if a = b then x else 0) - cre (o + b) (ann (o + a) x) := by simp [ann_cre, Fin.val_inj]
  have II (a b : Fin o) (x) : cre a (ann b x) = (if a = b then x else 0) - ann b (cre a x) := by rw [ca]; /-> ⊢ (if ↑b = ↑a then x else 0) - (ann ↑b) ((cre ↑a) x) = (if a = b then x else 0) - (ann ↑b) ((cre ↑a) x) -/ simp [Fin.val_inj, eq_comm]
  have dA (a : Fin n) (x y) : D (cre (o + a) x) y = D x (ann (o + a) y) := dot_cre (by omega) _ _
  have dI (i : Fin o) (x y) : D (ann i x) y = D x (cre i y) := by rw [dot_comm, ← dot_cre (by omega), dot_comm]
  have aI (a : Fin n) (i : Fin o) (x) : ann (o + a) (ann i x) = -ann i (ann (o + a) x) := ann_ann ..
  have iA (a : Fin n) (i : Fin o) (x) : cre i (cre (o + a) x) = -cre (o + a) (cre i x) := cre_cre ..
  have Ai (a : Fin n) (i : Fin o) (x) : ann i (cre (o + a) x) = -cre (o + a) (ann i x) := by rw [ann_cre, if_neg (by omega), zero_sub]
  have v1 : v = Φ + (1 / 4 : ℝ) • ∑ i : Fin o, ∑ j : Fin o, ∑ a : Fin n, ∑ b : Fin n, t i j a b • cre (o + a) (cre (o + b) (ann i (ann j Φ))) := by rw [hΦ]; /-> ⊢ v = basis (range o) + (1 / 4) • ∑ i, ∑ j, ∑ a, ∑ b, t i j a b • (cre (o + ↑a)) ((cre (o + ↑b)) ((ann ↑i) ((ann ↑j) (basis (range o))))) -/ rfl
  clear_value v
  have v2 : v = Φ + (1 / 4 : ℝ) • ∑ a : Fin n, ∑ b : Fin n, ∑ i : Fin o, ∑ j : Fin o, t i j a b • ann i (ann j (cre (o + a) (cre (o + b) Φ))) := by
    simp only [v1, Ai, map_neg, neg_neg]; congr 2; /-> ⊢ ∑ i, ∑ j, ∑ a, ∑ b, t i j a b • (cre (o + ↑a)) ((cre (o + ↑b)) ((ann ↑i) ((ann ↑j) Φ))) = ∑ x, ∑ x_1, ∑ x_2, ∑ x_3, t x_2 x_3 x x_1 • (cre (o + ↑x)) ((cre (o + ↑x_1)) ((ann ↑x_2) ((ann ↑x_3) Φ))) -/ exact sum_comm_cycle.trans (sum_congr rfl fun _ _ => sum_comm_cycle)
  have eA (a : Fin n) : ann (o + a) v = (1 / 2 : ℝ) • ∑ i : Fin o, ∑ j : Fin o, ∑ b : Fin n, t i j a b • cre (o + b) (ann i (ann j Φ)) := by
    have h (i j : Fin o) := low2 (fun a => ann (o + a)) (fun a => cre (o + a)) AA (X := ann i (ann j Φ)) (fun a => by simp only [aI, zA, map_zero, neg_zero]) (t2 i j) a
    --> h : ∀ (i j : Fin o), (ann (o + ↑a)) (∑ a, ∑ b, t i j a b • (cre (o + ↑a)) ((cre (o + ↑b)) ((ann ↑i) ((ann ↑j) Φ)))) = 2 • ∑ b, t i j a b • (cre (o + ↑b)) ((ann ↑i) ((ann ↑j) Φ))
    rw [v1, map_add, zA, zero_add, map_smul, map_sum, sum_congr rfl fun i _ => map_sum ..]; simp only [h, ← smul_sum, smul_smul]; /-> ⊢ (1 / 4 * 2) • ∑ x, ∑ x_1, ∑ b, t x x_1 a b • (cre (o + ↑b)) ((ann ↑x) ((ann ↑x_1) Φ)) = (1 / 2) • ∑ x, ∑ x_1, ∑ b, t x x_1 a b • (cre (o + ↑b)) ((ann ↑x) ((ann ↑x_1) Φ)) -/ norm_num
  have eI (i : Fin o) : cre i v = (1 / 2 : ℝ) • ∑ a : Fin n, ∑ b : Fin n, ∑ j : Fin o, t i j a b • ann j (cre (o + a) (cre (o + b) Φ)) := by
    have h (a b : Fin n) := low2 (fun a : Fin o => cre a) (fun a => ann a) II (X := cre (o + a) (cre (o + b) Φ)) (fun a => by simp only [iA, zI, map_zero, neg_zero]) (fun i j => t1 i j a b) i
    --> h : ∀ (a b : Fin n), (cre ↑i) (∑ a_1, ∑ b_1, t a_1 b_1 a b • (ann ↑a_1) ((ann ↑b_1) ((cre (o + ↑a)) ((cre (o + ↑b)) Φ)))) = 2 • ∑ b_1, t i b_1 a b • (ann ↑b_1) ((cre (o + ↑a)) ((cre (o + ↑b)) Φ))
    rw [v2, map_add, zI, zero_add, map_smul, map_sum, sum_congr rfl fun i _ => map_sum ..]; simp only [h, ← smul_sum, smul_smul]; /-> ⊢ (1 / 4 * 2) • ∑ x, ∑ x_1, ∑ b, t i b x x_1 • (ann ↑b) ((cre (o + ↑x)) ((cre (o + ↑x_1)) Φ)) = (1 / 2) • ∑ x, ∑ x_1, ∑ b, t i b x x_1 • (ann ↑b) ((cre (o + ↑x)) ((cre (o + ↑x_1)) Φ)) -/ norm_num
  have eAA (a b : Fin n) : ann (o + b) (ann (o + a) v) = (1 / 2 : ℝ) • ∑ i : Fin o, ∑ j : Fin o, t i j a b • ann i (ann j Φ) := by
    simp only [eA, map_smul, map_sum, AA, aI, zA, map_zero, neg_zero, sub_zero, smul_ite, smul_zero, sum_ite_eq, mem_univ, if_true]
  have eII (i j : Fin o) : cre j (cre i v) = (1 / 2 : ℝ) • ∑ a : Fin n, ∑ b : Fin n, t i j a b • cre (o + a) (cre (o + b) Φ) := by
    simp only [eI, map_smul, map_sum, II, iA, zI, map_zero, neg_zero, sub_zero, smul_ite, smul_zero, sum_ite_eq, mem_univ, if_true]
  have eIA (i : Fin o) (a : Fin n) : cre i (ann (o + a) v) = -∑ b : Fin n, ∑ j : Fin o, t i j a b • cre (o + b) (ann j Φ) := by
    rw [eA, sum_comm_cycle, map_smul, map_sum, smul_sum, ← sum_neg_distrib]; refine sum_congr rfl fun b _ => ?_
    --> b : Fin n;  x✝ : b ∈ univ
    --> ⊢ (1 / 2) • (cre ↑i) (∑ x, ∑ y, t x y a b • (cre (o + ↑b)) ((ann ↑x) ((ann ↑y) Φ))) = -…
    have h := congrArg (cre (o + b)) (low2 (fun a : Fin o => cre a) (fun a => ann a) II zI (fun i j => t1 i j a b) i)
    --> h : (cre (o + ↑b)) ((cre ↑i) (∑ a_1, ∑ b_1, t a_1 b_1 a b • (ann ↑a_1) ((ann ↑b_1) Φ))) = (cre (o + ↑b)) (2 • ∑ b_1, t i b_1 a b • (ann ↑b_1) Φ)
    simp only [map_sum, map_smul] at h; simp only [map_sum, map_smul, iA, smul_neg, sum_neg_distrib, h, smul_smul]; /-> h : ∑ x, ∑ x_1, t x x_1 a b • (cre (o + ↑b)) ((cre ↑i) ((ann ↑x) ((ann ↑x_1) Φ))) = 2 • ∑ x, t i x a b • (cre (o + ↑b)) ((ann ↑x) Φ)  ⊢ -((1 / 2 * 2) • ∑ x, t i x a b • (cre (o + ↑b)) ((ann ↑x) Φ)) = -∑ x, t i x a b • (cre (o + ↑b)) ((ann ↑x) Φ) -/ norm_num
  have e4 (i j : Fin o) (a b : Fin n) : ann (o + b) (ann (o + a) (cre j (cre i v))) = t i j a b • Φ := by
    rw [eII, map_smul, low2 (fun a => ann (o + a)) (fun a => cre (o + a)) AA zA (t2 i j) a]
    --> ⊢ (ann (o + ↑b)) ((1 / 2) • 2 • ∑ b, t i j a b • (cre (o + ↑b)) Φ) = t i j a b • Φ
    simp only [map_smul, map_sum, AA, zA, map_zero, sub_zero, smul_ite, smul_zero, sum_ite_eq, mem_univ, if_true]; /-> ⊢ (1 / 2) • 2 • t i j a b • Φ = t i j a b • Φ -/ module
  have n0 : D Φ Φ = 1 := by rw [hΦ, dot_basis (range_mono (by omega))]; /-> ⊢ basis (range o) (range o) = 1 -/ simp [basis]
  have n1 : D v Φ = 1 := by
    simp only [v1, map_add, map_smul, map_sum, LinearMap.add_apply, LinearMap.smul_apply, LinearMap.sum_apply, dA, zA, map_zero, n0]; /-> ⊢ 1 + (1 / 4) • ∑ x, ∑ x_1, ∑ x_2, ∑ x_3, t x x_1 x_2 x_3 • 0 = 1 -/ simp
  refine ⟨?_, fun a b => ?_, fun i j => ?_, fun a b c d => ?_, fun i j k l => ?_, fun i j a b => ?_, fun i j a b => ?_, ?_⟩
  --> ⊢ (D v) v = cN o n t
  on_goal 1 => nth_rw 1 [v1]
  on_goal 2 => rw [eA a, sum_comm_cycle]
  on_goal 3 => rw [eI i, sum_comm_cycle]
  on_goal 4 => rw [eAA a]
  on_goal 5 => rw [eII i]
  on_goal 6 => rw [eIA i, sum_comm]
  --> ⊢ (D (Φ + (1 / 4) • ∑ i, ∑ j, ∑ a, ∑ b, t i j a b • (cre (o + ↑a)) ((cre (o + ↑b)) ((ann ↑i) ((ann ↑j) Φ))))) v = cN o n t
  iterate 7
    · simp only [map_add, map_smul, map_sum, LinearMap.add_apply, LinearMap.neg_apply, LinearMap.smul_apply, LinearMap.sum_apply, dA, dI, AI, map_neg, neg_neg, e4, n0, n1, (dot_comm _ _).trans n1, smul_eq_mul, mul_one, mul_neg, sum_neg_distrib, cN, cV, cO, cX, D] <;> first | exact t1 _ _ _ _ | ring
  --> ⊢ Par o (phase o (range o)) v
  have p : Par o (phase o (range o)) Φ := fun A => by by_cases h : A = range o <;> simp [hΦ, basis, h]
  intro A; simp only [v1, Pi.add_apply, Pi.smul_apply, Finset.sum_apply, smul_eq_mul, mul_add, mul_sum, p A]
  --> A : Finset ℕ
  --> ⊢ phase o (range o) * Φ A + ∑ x, ∑ x_1, ∑ x_2, ∑ i, phase o A * (1 / 4 * (t x x_1 x_2 i * (cre (o + ↑x_2)) ((cre (o + ↑i)) ((ann ↑x) ((ann ↑x_1) Φ))) A)) = phase o (range o) * Φ A + ∑ x, ∑ x_1, ∑ x_2, ∑ i, phase o (range o) * (1 / 4 * (t x x_1 x_2 i * (cre (o + ↑x_2)) ((cre (o + ↑i)) ((ann ↑x) ((ann ↑x_1) Φ))) A))
  refine congrArg _ (sum_congr rfl fun i _ => sum_congr rfl fun j _ => sum_congr rfl fun a _ => sum_congr rfl fun b _ => ?_)
  --> i : Fin o;  x✝³ : i ∈ univ;  j : Fin o;  x✝² : j ∈ univ;  a : Fin n;  x✝¹ : a ∈ univ;  b : Fin n
  --> x✝ : b ∈ univ
  --> ⊢ phase o A * (1 / 4 * (t i j a b * (cre (o + ↑a)) ((cre (o + ↑b)) ((ann ↑i) ((ann ↑j) Φ))) A)) = phase o (range o) * (1 / 4 * (t i j a b * (cre (o + ↑a)) ((cre (o + ↑b)) ((ann ↑i) ((ann ↑j) Φ))) A))
  have := ((((p.ann j).ann i).cre (o + b)).cre (o + a)) A
  --> this : phase o A * (cre (o + ↑a)) ((cre (o + ↑b)) ((ann ↑i) ((ann ↑j) Φ))) A = (if o + ↑a < o then -1 else 1) * ((if o + ↑b < o then -1 else 1) * ((if ↑i < o then -1 else 1) * ((if ↑j < o then -1 else 1) * phase o (range o)))) * (cre (o + ↑a)) ((cre (o + ↑b)) ((ann ↑i) ((ann ↑j) Φ))) A
  rw [if_neg (by omega), if_neg (by omega), if_pos i.2, if_pos j.2] at this; /-> this : … = 1 * (1 * (-1 * (-1 * phase o (range o)))) * … -/ linear_combination t i j a b / 4 * this
theorem cid_energy (t1 : ∀ i j a b, t j i a b = -t i j a b) (t2 : ∀ i j a b, t i j b a = -t i j a b) (h : ℕ → ℕ → ℝ) (W : ℕ → ℕ → ℕ → ℕ → ℝ)
    (w1 : ∀ p q r s, W q p r s = -W p q r s) (w2 : ∀ p q r s, W p q r s = W r s p q) :
    let v := cid o n t
    ∑ p ∈ range (o + n), ∑ q ∈ range (o + n), h p q * dot (o + n) (ann p v) (ann q v) +
    (∑ p ∈ range (o + n), ∑ q ∈ range (o + n), ∑ r ∈ range (o + n), ∑ s ∈ range (o + n), W p q r s * dot (o + n) (ann q (ann p v)) (ann s (ann r v))) / 4 =
    (∑ i : Fin o, h i i + (∑ i : Fin o, ∑ j : Fin o, W i j i j) / 2) * cN o n t
    - ∑ i : Fin o, ∑ j : Fin o, (h i j + ∑ k : Fin o, W k i k j) * ((∑ k, cO o n t j k i k) / 2)
    + ∑ a : Fin n, ∑ b : Fin n, (h (o + a) (o + b) + ∑ k : Fin o, W k (o + a) k (o + b)) * ((∑ c, cV o n t a c b c) / 2)
    + (∑ i : Fin o, ∑ j : Fin o, ∑ k : Fin o, ∑ l : Fin o, W i j k l * (cO o n t k l i j / 2)) / 4
    + (∑ a : Fin n, ∑ b : Fin n, ∑ c : Fin n, ∑ d : Fin n, W (o + a) (o + b) (o + c) (o + d) * (cV o n t a b c d / 2)) / 4
    - ∑ i : Fin o, ∑ a : Fin n, ∑ j : Fin o, ∑ b : Fin n, W i (o + a) j (o + b) * cX o n t j a i b
    - (∑ i : Fin o, ∑ j : Fin o, ∑ a : Fin n, ∑ b : Fin n, W i j (o + a) (o + b) * t i j a b) / 2 := by
  obtain ⟨r0, rA, rI, rAA, rII, rX, rT, p⟩ := cid_rdm t1 t2
  --> r0 : ((dot (o + n)) (cid o n t)) (cid o n t) = cN o n t
  --> rA : ∀ (a b : Fin n), ((dot (o + n)) ((ann (o + ↑a)) (cid o n t))) ((ann (o + ↑b)) (cid o n t)) = (∑ c, cV o n t a c b c) / 2
  --> rI : ∀ (i j : Fin o), ((dot (o + n)) ((cre ↑i) (cid o n t))) ((cre ↑j) (cid o n t)) = (∑ k, cO o n t i k j k) / 2
  --> rAA : ∀ (a b c d : Fin n), ((dot (o + n)) ((ann (o + ↑b)) ((ann (o + ↑a)) (cid o n t)))) ((ann (o + ↑d)) ((ann (o + ↑c)) (cid o n t))) = cV o n t a b c d / 2
  --> rII : ∀ (i j k l : Fin o), ((dot (o + n)) ((cre ↑j) ((cre ↑i) (cid o n t)))) ((cre ↑l) ((cre ↑k) (cid o n t))) = cO o n t i j k l / 2
  --> rX : ∀ (i j : Fin o) (a b : Fin n), ((dot (o + n)) ((cre ↑i) ((ann (o + ↑a)) (cid o n t)))) ((cre ↑j) ((ann (o + ↑b)) (cid o n t))) = cX o n t i a j b
  --> rT : ∀ (i j : Fin o) (a b : Fin n), ((dot (o + n)) ((ann ↑j) ((ann ↑i) (cid o n t)))) ((ann (o + ↑b)) ((ann (o + ↑a)) (cid o n t))) = -t i j a b
  --> p : Par o (phase o (range o)) (cid o n t)
  dsimp only; generalize cid o n t = v at *
  --> v : Vec;  r0 : ((dot (o + n)) v) v = cN o n t
  --> rA : ∀ (a b : Fin n), ((dot (o + n)) ((ann (o + ↑a)) v)) ((ann (o + ↑b)) v) = (∑ c, cV o n t a c b c) / 2
  --> rI : ∀ (i j : Fin o), ((dot (o + n)) ((cre ↑i) v)) ((cre ↑j) v) = (∑ k, cO o n t i k j k) / 2
  --> rAA : ∀ (a b c d : Fin n), ((dot (o + n)) ((ann (o + ↑b)) ((ann (o + ↑a)) v))) ((ann (o + ↑d)) ((ann (o + ↑c)) v)) = cV o n t a b c d / 2
  --> rII : ∀ (i j k l : Fin o), ((dot (o + n)) ((cre ↑j) ((cre ↑i) v))) ((cre ↑l) ((cre ↑k) v)) = cO o n t i j k l / 2
  --> rX : ∀ (i j : Fin o) (a b : Fin n), ((dot (o + n)) ((cre ↑i) ((ann (o + ↑a)) v))) ((cre ↑j) ((ann (o + ↑b)) v)) = cX o n t i a j b
  --> rT : ∀ (i j : Fin o) (a b : Fin n), ((dot (o + n)) ((ann ↑j) ((ann ↑i) v))) ((ann (o + ↑b)) ((ann (o + ↑a)) v)) = -t i j a b
  --> p : Par o (phase o (range o)) v  ⊢ (long)
  obtain ⟨γ, hγ⟩ : ∃ γ : Fin n → Fin n → ℝ, ∀ a b, (∑ c, cV o n t a c b c) / 2 = γ a b := ⟨_, fun _ _ => rfl⟩
  obtain ⟨η, hη⟩ : ∃ γ : Fin o → Fin o → ℝ, ∀ a b, (∑ c, cO o n t a c b c) / 2 = γ a b := ⟨_, fun _ _ => rfl⟩
  simp only [hγ, hη] at rA rI ⊢
  --> rA : ∀ (a b : Fin n), ((dot (o + n)) ((ann (o + ↑a)) v)) ((ann (o + ↑b)) v) = γ a b
  --> rI : ∀ (i j : Fin o), ((dot (o + n)) ((cre ↑i) v)) ((cre ↑j) v) = η i j
  --> ⊢ … = … - ∑ x, ∑ x_1, (h ↑x ↑x_1 + ∑ k, W ↑k ↑x ↑k ↑x_1) * η x_1 x + ∑ x, ∑ x_1, (h (o + ↑x) (o + ↑x_1) + ∑ k, W (↑k) (o + ↑x) (↑k) (o + ↑x_1)) * γ x x_1 + … + … - … - …
  have s0 : phase o (range o) ≠ 0 := prod_ne_zero_iff.2 fun _ _ => by split_ifs <;> norm_num
  have nl (a : ℕ) : ¬o + a < o := by omega
  have z1 (i : Fin o) (a : Fin n) : dot (o + n) (ann i v) (ann (o + a) v) = 0 := (p.ann _).dot (p.ann _) (by simp only [nl, i.2, if_true, if_false]; /-> i : Fin o;  a : Fin n  ⊢ -1 * phase o (range o) ≠ 1 * phase o (range o) -/ grind)
  have z2 (i j k : Fin o) (a : Fin n) : dot (o + n) (ann j (ann i v)) (ann (o + a) (ann k v)) = 0 := ((p.ann _).ann _).dot ((p.ann _).ann _) (by simp only [nl, Fin.is_lt, if_true, if_false]; /-> i j k : Fin o;  a : Fin n  ⊢ -1 * (-1 * phase o (range o)) ≠ 1 * (-1 * phase o (range o)) -/ grind)
  have z3 (k : Fin o) (a b c : Fin n) : dot (o + n) (ann (o + a) (ann k v)) (ann (o + b) (ann (o + c) v)) = 0 := ((p.ann _).ann _).dot ((p.ann _).ann _) (by simp only [nl, Fin.is_lt, if_true, if_false]; /-> k : Fin o;  a b c : Fin n  ⊢ 1 * (-1 * phase o (range o)) ≠ 1 * (1 * phase o (range o)) -/ grind)
  have dI (i : Fin o) (x y) : dot (o + n) (ann i x) y = dot (o + n) x (cre i y) := by rw [dot_comm, ← dot_cre (by omega), dot_comm]
  have dJ (i : Fin o) (x y) : dot (o + n) x (ann i y) = dot (o + n) (cre i x) y := (dot_cre (by omega) _ _).symm
  have II (a b : Fin o) (x) : cre a (ann b x) = (if a = b then 1 else 0 : ℝ) • x - ann b (cre a x) := by rw [ca]; /-> ⊢ (if ↑b = ↑a then x else 0) - (ann ↑b) ((cre ↑a) x) = (if a = b then 1 else 0) • x - (ann ↑b) ((cre ↑a) x) -/ simp [Fin.val_inj, eq_comm]
  have o1 (i j : Fin o) (x y) : dot (o + n) (ann i x) (ann j y) = (if i = j then dot (o + n) x y else 0) - dot (o + n) (cre j x) (cre i y) := by
    rw [dI, II, map_sub, map_smul, dJ]; /-> ⊢ (if i = j then 1 else 0) • ((dot (o + n)) x) y - … = (if i = j then ((dot (o + n)) x) y else 0) - ((dot (o + n)) ((cre ↑j) x)) ((cre ↑i) y) -/ simp
  have o2 (i j k l : Fin o) : dot (o + n) (ann j (ann i v)) (ann l (ann k v)) = (if i = k then (if j = l then cN o n t else 0) - η l j else 0) - (if j = k then (if i = l then cN o n t else 0) - η l i else 0)
      - (if j = l then η k i else 0) + (if i = l then η k j else 0) + cO o n t k l i j / 2 := by
    simp only [dI, II, map_sub, map_smul]; simp only [dJ]
    rw [cre_cre k l, cre_cre i j]; simp only [map_neg, LinearMap.neg_apply, r0, rI, rII, smul_eq_mul]; /-> ⊢ (if j = l then 1 else 0) * ((if i = k then 1 else 0) * cN o n t - η k i) - ((if j = k then 1 else 0) * ((if i = l then 1 else 0) * cN o n t - η l i) - ((if i = l then 1 else 0) * η k j - ((if i = k then 1 else 0) * η l j - - -(cO o n t k l i j / 2)))) = … -/ split_ifs <;> ring
  have o3 (i j : Fin o) (a b : Fin n) : dot (o + n) (ann (o + a) (ann i v)) (ann (o + b) (ann j v)) = (if i = j then γ a b else 0) - cX o n t j a i b := by
    rw [ann_ann _ i, ann_ann _ j]; /-> ⊢ ((dot (o + n)) (-(ann ↑i) ((ann (o + ↑a)) v))) (-(ann ↑j) ((ann (o + ↑b)) v)) = … -/ simp only [map_neg, LinearMap.neg_apply, neg_neg, o1, rA, rX]
  have sp (F : ℕ → ℕ → ℝ) (h : ∀ p q, F p q = F q p) : ∑ p ∈ range (o + n), ∑ q ∈ range (o + n), F p q = ∑ i : Fin o, ∑ j : Fin o, F i j + 2 * ∑ i : Fin o, ∑ a : Fin n, F i (o + a) + ∑ a : Fin n, ∑ b : Fin n, F (o + a) (o + b) := by
    have : ∑ a : Fin n, ∑ i : Fin o, F (o + a) i = ∑ i : Fin o, ∑ a : Fin n, F i (o + a) := sum_comm.trans (sum_congr rfl fun _ _ => sum_congr rfl fun _ _ => h _ _)
    simp only [sum_range_add]; simp only [sum_range, sum_add_distrib, this]; /-> ⊢ ∑ i, ∑ i_1, F ↑i ↑i_1 + ∑ i, ∑ i_1, F (↑i) (o + ↑i_1) + (∑ i, ∑ i_1, F (↑i) (o + ↑i_1) + ∑ i, ∑ i_1, F (o + ↑i) (o + ↑i_1)) = ∑ i, ∑ i_1, F ↑i ↑i_1 + 2 * ∑ i, ∑ i_1, F (↑i) (o + ↑i_1) + ∑ i, ∑ i_1, F (o + ↑i) (o + ↑i_1) -/ ring
  have w3 (p q r s) : W p q s r = -W p q r s := by rw [w2, w1, w2]
  have sw {α β γ δ} [Fintype α] [Fintype β] [Fintype γ] [Fintype δ] (p : α → ℕ) (q : β → ℕ) (r : γ → ℕ) (s : δ → ℕ) :
      ∑ a, ∑ b, ∑ c, ∑ d, W (p a) (q b) (r c) (s d) * dot (o + n) (ann (q b) (ann (p a) v)) (ann (s d) (ann (r c) v)) =
      ∑ c : (γ : Type), ∑ d : (δ : Type), ∑ a : (α : Type), ∑ b : (β : Type), W (r c) (s d) (p a) (q b) * dot (o + n) (ann (s d) (ann (r c) v)) (ann (q b) (ann (p a) v)) :=
    sum_comm_cycle.trans (sum_congr rfl fun _ _ => sum_comm_cycle.trans (sum_congr rfl fun _ _ => sum_congr rfl fun _ _ => sum_congr rfl fun _ _ => by rw [w2, dot_comm]))
  rw [sp (fun p q => ∑ r ∈ range (o + n), ∑ s ∈ range (o + n), W p q r s * dot (o + n) (ann q (ann p v)) (ann s (ann r v))) fun p q => sumc fun r _ => sumc fun s _ => by rw [w1, ann_ann q]; /-> p q r : ℕ;  x✝¹ : r < o + n;  s : ℕ;  x✝ : s < o + n  ⊢ -W q p r s * ((dot (o + n)) (-(ann p) ((ann q) v))) ((ann s) ((ann r) v)) = W q p r s * ((dot (o + n)) ((ann p) ((ann q) v))) ((ann s) ((ann r) v)) -/ simp]
  have sp2 (p q) := sp (fun r s => W p q r s * dot (o + n) (ann q (ann p v)) (ann s (ann r v))) fun r s => by rw [w3, ann_ann s]; /-> p q r s : ℕ  ⊢ -W p q s r * … (-(ann r) ((ann s) v)) = W p q s r * ((dot (o + n)) ((ann q) ((ann p) v))) ((ann r) ((ann s) v)) -/ simp
  simp only [sp2]; simp only [sum_range_add]; simp only [sum_range, sum_add_distrib, ← mul_sum]
  rw [sw (fun i : Fin o => i) (fun a : Fin n => o + a) (fun i : Fin o => i) (fun i : Fin o => i), sw (fun a : Fin n => o + a) (fun a : Fin n => o + a) (fun i : Fin o => i) (fun i : Fin o => i),
    sw (fun a : Fin n => o + a) (fun a : Fin n => o + a) (fun i : Fin o => i) (fun a : Fin n => o + a)]
  simp only [z1, fun i a => (dot_comm _ _).trans (z1 i a), z2, z3, o2, o3, rT, rAA, rA]; simp only [o1, r0, rI]
  simp only [mul_add, add_mul, mul_sub, mul_ite, mul_zero, mul_neg, sum_add_distrib, sum_sub_distrib, sum_neg_distrib, sum_ite_irrel, sum_const_zero, sum_ite_eq, mem_univ, if_true, div_mul_eq_mul_div, sum_mul]
  have a0 : ∑ i : Fin o, ∑ j : Fin o, ∑ k : Fin o, W k i k j * η j i = _ := sum_comm_cycle
  --> a0 : ∑ i, ∑ j, ∑ k, W ↑k ↑i ↑k ↑j * η j i = ∑ z, ∑ x, ∑ y, W ↑z ↑x ↑z ↑y * η y x  ⊢ (long)
  have a1 : ∑ a : Fin n, ∑ b : Fin n, ∑ k : Fin o, W k (o + a) k (o + b) * γ a b = _ := sum_comm_cycle
  --> a1 : ∑ a, ∑ b, ∑ k, W (↑k) (o + ↑a) (↑k) (o + ↑b) * γ a b = ∑ z, ∑ x, ∑ y, W (↑z) (o + ↑x) (↑z) (o + ↑y) * γ x y
  --> ⊢ (long)
  have c3 {f g : Fin o → Fin o → Fin o → ℝ} (h : ∀ i j k, f i j k = g i j k) : ∑ i, ∑ j, ∑ k, f i j k = ∑ i, ∑ j, ∑ k, g i j k := by simp only [h]
  have a2 : ∑ i : Fin o, ∑ j : Fin o, ∑ l : Fin o, W i j j l * η l i = ∑ k : Fin o, ∑ i : Fin o, ∑ j : Fin o, -(W k i k j * η j i) := sum_comm.trans (c3 fun _ _ _ => by rw [w1]; /-> x✝² x✝¹ x✝ : Fin o  ⊢ -W ↑x✝² ↑x✝¹ ↑x✝² ↑x✝ * η x✝ x✝¹ = -(W ↑x✝² ↑x✝¹ ↑x✝² ↑x✝ * η x✝ x✝¹) -/ ring)
  have a3 : ∑ i : Fin o, ∑ j : Fin o, ∑ l : Fin o, W i j l j * η l i = ∑ k : Fin o, ∑ i : Fin o, ∑ j : Fin o, W k i k j * η j i := sum_comm.trans (c3 fun _ _ _ => by rw [w1, w3]; /-> x✝² x✝¹ x✝ : Fin o  ⊢ - -W ↑x✝² ↑x✝¹ ↑x✝² ↑x✝ * η x✝ x✝¹ = W ↑x✝² ↑x✝¹ ↑x✝² ↑x✝ * η x✝ x✝¹ -/ ring)
  have a4 : ∑ i : Fin o, ∑ j : Fin o, ∑ l : Fin o, W i j l i * η l j = ∑ k : Fin o, ∑ i : Fin o, ∑ j : Fin o, -(W k i k j * η j i) := c3 fun _ _ _ => by rw [w3]; ring
  have a5 : ∑ i : Fin o, ∑ j : Fin o, W i j j i * cN o n t = ∑ i : Fin o, ∑ j : Fin o, -(W i j i j * cN o n t) := sum_congr rfl fun _ _ => sum_congr rfl fun _ _ => by rw [w3]; /-> x✝³ : Fin o;  x✝² : x✝³ ∈ univ;  x✝¹ : Fin o;  x✝ : x✝¹ ∈ univ  ⊢ -W ↑x✝³ ↑x✝¹ ↑x✝³ ↑x✝¹ * cN o n t = -(W ↑x✝³ ↑x✝¹ ↑x✝³ ↑x✝¹ * cN o n t) -/ ring
  simp only [sum_neg_distrib] at a2 a4 a5; /-> a2 : ∑ i, ∑ j, ∑ l, W ↑i ↑j ↑j ↑l * η l i = -∑ x, ∑ x_1, ∑ x_2, W ↑x ↑x_1 ↑x ↑x_2 * η x_2 x_1;  a4 : ∑ i, ∑ j, ∑ l, W ↑i ↑j ↑l ↑i * η l j = -∑ x, ∑ x_1, ∑ x_2, W ↑x ↑x_1 ↑x ↑x_2 * η x_2 x_1;  a5 : ∑ i, ∑ j, W ↑i ↑j ↑j ↑i * cN o n t = -∑ x, ∑ x_1, W ↑x ↑x_1 ↑x ↑x_1 * cN o n t  ⊢ (long) -/ linarith
theorem cid_mem {t : Fin 17 → Fin 17 → Fin n → Fin n → ℝ} (h : ∀ i j a b, t i j a b = 0 ∨ i.1 % 2 + j.1 % 2 = (17 + a.1) % 2 + (17 + b.1) % 2) : cid 17 n t ∈ sector (17 + n) (· % 2) 9 8 := by
  have z : basis (range 17) ∈ sector (17 + n) (· % 2) 9 8 := basis_mem ⟨range_mono (by omega), by decide⟩
  refine add_mem z (Submodule.smul_mem _ _ (sum_mem fun i _ => sum_mem fun j _ => sum_mem fun a _ => sum_mem fun b _ => ?_))
  --> i : Fin 17;  x✝³ : i ∈ univ;  j : Fin 17;  x✝² : j ∈ univ;  a : Fin n;  x✝¹ : a ∈ univ;  b : Fin n
  --> x✝ : b ∈ univ
  --> ⊢ t i j a b • (cre (17 + ↑a)) ((cre (17 + ↑b)) ((ann ↑i) ((ann ↑j) (basis (range 17))))) ∈ …
  rcases h i j a b with h | h
  --> h : t i j a b = 0
  · simp [h]
  --> h : ↑i % 2 + ↑j % 2 = (17 + ↑a) % 2 + (17 + ↑b) % 2
  have k (i j : Fin 17) (p : (17 + a.1) % 2 = i % 2) (q : (17 + b.1) % 2 = j % 2) : cre (17 + a) (cre (17 + b) (ann i (ann j (basis (range 17))))) ∈ sector (17 + n) (· % 2) 9 8 := by
    rw [ca, if_neg (by omega), zero_sub, map_neg]; /-> ⊢ -(cre (17 + ↑a)) ((ann ↑i) ((cre (17 + ↑b)) ((ann ↑j) (basis (range 17))))) ∈ … -/ exact neg_mem (excite_mem (excite_mem z (by omega) q) (by omega) p)
  refine Submodule.smul_mem _ _ ?_
  --> ⊢ (cre (17 + ↑a)) ((cre (17 + ↑b)) ((ann ↑i) ((ann ↑j) (basis (range 17))))) ∈ sector (17 + n) (fun x => x % 2) 9 8
  by_cases e : (17 + a.1) % 2 = i % 2
  --> e : (17 + ↑a) % 2 = ↑i % 2
  · exact k i j e (by omega)
  --> e : ¬(17 + ↑a) % 2 = ↑i % 2
  rw [ann_ann, map_neg, map_neg]; /-> ⊢ -(cre (17 + ↑a)) ((cre (17 + ↑b)) ((ann ↑j) ((ann ↑i) (basis (range 17))))) ∈ … -/ exact neg_mem (k j i (by omega) (by omega))
end
end Y
end
end

-- Module Upper
def Upper.Facts : Prop :=
  ((((17 : ℕ) + (Numerics.«uv»)) = ((2 : ℕ) * (Numerics.«enU»))) ∧ (∀ «p» : ℕ, «p» < (Numerics.«enU») → (((0 : ℝ) < (Numerics.«uW» «p» «p»)) ∧ ((((Numerics.«eparU» «p») = (1 : ℝ)) ∨ ((Numerics.«eparU» «p») = (-(1 : ℝ)))) ∧ (∀ «m» : ℕ, «m» < (Numerics.«ePU») → ((Numerics.«uC» «p» (Numerics.«emirU» «m»)) = ((Numerics.«eparU» «p») * (Numerics.«uC» «p» «m»)))))))) ∧
  (∀ «i» : ℕ, «i» < (17 : ℕ) → (∀ «j» : ℕ, «j» < (17 : ℕ) → (∀ «a» : ℕ, «a» < (Numerics.«uv») → (∀ «b» : ℕ, «b» < (Numerics.«uv») → ((((Numerics.«uT» «j» «i» «a» «b») + (Numerics.«uT» «i» «j» «a» «b»)) = (65536 : ℕ)) ∧ ((((Numerics.«uT» «i» «j» «b» «a») + (Numerics.«uT» «i» «j» «a» «b»)) = (65536 : ℕ)) ∧ (((Numerics.«uT» «i» «j» «a» «b») = (32768 : ℕ)) ∨ (((«i» % (2 : ℕ)) + («j» % (2 : ℕ))) = ((((17 : ℕ) + «a») % (2 : ℕ)) + (((17 : ℕ) + «b») % (2 : ℕ))))))))))) ∧
  ((0 : ℝ) < Numerics.«unorm») ∧
  True
section
noncomputable section
namespace Y
open QM Finset Numerics
open scoped RealInnerProductSpace
theorem undo_eq (n m) (x y : ℕ → ℕ → ℕ) : undo (∑ k ∈ range (n * m), x (k / m) (k % m) * y (k / m) (k % m)) (∑ k ∈ range (n * m), x (k / m) (k % m)) (∑ k ∈ range (n * m), y (k / m) (k % m)) (n * m) =
    ∑ i : Fin n, ∑ j : Fin m, ((x i j : ℝ) - 32768) / 262144 * (((y i j : ℝ) - 32768) / 262144) := by
  refine .trans ?_ ((sum_range_div_mod n m fun i j => ((x i j : ℝ) - 32768) / 262144 * (((y i j : ℝ) - 32768) / 262144)).trans (by simp only [sum_range]))
  --> ⊢ … = ∑ p ∈ range (n * m), (↑(x (p / m) (p % m)) - 32768) / 262144 * ((↑(y (p / m) (p % m)) - 32768) / 262144)
  induction n * m with
  --> ⊢ undo (∑ k ∈ range 0, …) (∑ k ∈ range 0, x (k / m) (k % m)) (∑ k ∈ range 0, y (k / m) (k % m)) 0 = ∑ p ∈ range 0, …
  | zero => simp [undo]
  --> k : ℕ
  --> ih : undo (∑ k ∈ range k, x (k / m) (k % m) * y (k / m) (k % m)) (∑ k ∈ range k, x (k / m) (k % m)) (∑ k ∈ range k, y (k / m) (k % m)) k = ∑ p ∈ range k, (↑(x (p / m) (p % m)) - 32768) / 262144 * ((↑(y (p / m) (p % m)) - 32768) / 262144)
  --> ⊢ undo (∑ k ∈ range (k + 1), …) (∑ k ∈ range (k + 1), x (k / m) (k % m)) (∑ k ∈ range (k + 1), y (k / m) (k % m)) (k + 1) = ∑ p ∈ range (k + 1), …
  | succ k ih => simp only [sum_range_succ, ← ih, undo]; push_cast; ring
theorem half_sum (n) (F : ℕ → ℕ → ℝ) (h : ∀ a < n, F a a = 0 ∧ ∀ b < a, F b a = F a b) : ∑ a ∈ range n, ∑ b ∈ range n, F a b = 2 * ∑ a ∈ range n, ∑ b ∈ range a, F a b := by
  induction n with
  --> h : ∀ a < 0, F a a = 0 ∧ ∀ b < a, F b a = F a b
  --> ⊢ ∑ a ∈ range 0, ∑ b ∈ range 0, F a b = 2 * ∑ a ∈ range 0, ∑ b ∈ range a, F a b
  | zero => simp
  | succ n ih =>
    --> ih : (∀ a < n, F a a = 0 ∧ ∀ b < a, F b a = F a b) → ∑ a ∈ range n, ∑ b ∈ range n, F a b = 2 * ∑ a ∈ range n, ∑ b ∈ range a, F a b
    --> h : ∀ a < n + 1, F a a = 0 ∧ ∀ b < a, F b a = F a b
    --> ⊢ ∑ a ∈ range (n + 1), ∑ b ∈ range (n + 1), F a b = 2 * ∑ a ∈ range (n + 1), ∑ b ∈ range a, F a b
    simp only [sum_range_succ, sum_add_distrib]
    --> ⊢ ∑ x ∈ range n, ∑ b ∈ range n, F x b + ∑ b ∈ range n, F n b + (∑ x ∈ range n, F x n + F n n) = 2 * (∑ a ∈ range n, ∑ b ∈ range a, F a b + ∑ b ∈ range n, F n b)
    rw [ih fun a ha => h a (by omega), (h n (by omega)).1, sumc (h n (by omega)).2]; /-> ⊢ 2 * ∑ a ∈ range n, ∑ b ∈ range a, F a b + ∑ b ∈ range n, F n b + (∑ i ∈ range n, F n i + 0) = … -/ ring
theorem upper_bound (R : Rad.Facts) (E : EriU.Facts) (U : Upper.Facts) : quantity ≤ upper := by
  obtain ⟨⟨hn, hC⟩, hT, pos, _⟩ := U
  --> hn : 17 + uv = 2 * enU
  --> hC : ∀ p < enU, 0 < uW p p ∧ (eparU p = 1 ∨ eparU p = -1) ∧ ∀ m < ePU, uC p (emirU m) = eparU p * uC p m
  --> hT : ∀ i < 17, ∀ j < 17, ∀ a < uv, ∀ b < uv, uT j i a b + uT i j a b = 65536 ∧ uT i j b a + uT i j a b = 65536 ∧ (uT i j a b = 32768 ∨ i % 2 + j % 2 = (17 + a) % 2 + (17 + b) % 2)
  --> pos : 0 < unorm;  right✝ : True
  have A := E.1
  --> A : ∀ m < ePU, 0 < egU m 0 ∧ emirU m < ePU ∧ emirU (emirU m) = m ∧ m < eorbU m ∧ eorbU m ≤ ePU ∧ eorbU (emirU m) = eorbU m ∧ egU (emirU m) 0 = egU m 0 ∧ egU (emirU m) 1 = egU m 1 ∧ egU (emirU m) 2 = egU m 2 ∧ egU (emirU m) 3 = -egU m 3 ∧ egU (emirU m) 4 = egU m 4
  have gp {m} (h : m < ePU) := (A m h).1
  --> gp : ∀ {m : ℕ}, m < ePU → 0 < egU m 0
  have wz (i) : i < enU → ∀ j < enU, eparU i ≠ eparU j → uW i j = 0 := by
    induction i using Nat.strong_induction_on with | _ i ih => ?_
    --> ih : ∀ m < i, m < enU → ∀ j < enU, eparU m ≠ eparU j → uW m j = 0
    intro hi j hj ne
    --> hi : i < enU;  j : ℕ;  hj : j < enU;  ne : eparU i ≠ eparU j
    have s : eparU j * eparU i = -1 := by rcases (hC i hi).2.1 with a | a <;> rcases (hC j hj).2.1 with b | b <;> simp [a, b] at ne ⊢
    have inv := sum_invol fun a ha => ⟨(A a ha).2.1, (A a ha).2.2.1⟩
    --> inv : ∀ (f : ℕ → ℝ), ∑ i ∈ range ePU, f (emirU i) = ∑ i ∈ range ePU, f i
    have e : ∑ p ∈ range ePU, uC j p * ∑ q ∈ range ePU, uS p q * uC i q = -∑ p ∈ range ePU, uC j p * ∑ q ∈ range ePU, uS p q * uC i q := by
      simp only [mul_sum, ← sum_neg_distrib]; refine (inv _).symm.trans (sumc fun p hp => (inv _).symm.trans (sumc fun q hq => ?_))
      --> p : ℕ;  hp : p < ePU;  q : ℕ;  hq : q < ePU
      --> ⊢ uC j (emirU p) * (uS (emirU p) (emirU q) * uC i (emirU q)) = -(uC j p * (uS p q * uC i q))
      rw [(hC i hi).2.2 q hq, (hC j hj).2.2 p hp, show uS (emirU p) (emirU q) = uS p q from Mir.ov (A p hp).2.2.2.2.2.2 (A q hq).2.2.2.2.2.2]
      --> ⊢ eparU j * uC j p * (uS p q * (eparU i * uC i q)) = -(uC j p * (uS p q * uC i q))
      linear_combination uC j p * uS p q * uC i q * s
    rw [uW, sum_eq_zero (s := range i)]; /-> ⊢ ∑ p ∈ range ePU, uC j p * ∑ q ∈ range ePU, uS p q * uC i q - 0 = 0 -/ linarith
    --> ⊢ ∀ x ∈ range i, uW x j * uW x i / uW x x = 0
    intro k hk; rw [mem_range] at hk
    --> k : ℕ;  hk : k < i  ⊢ uW k j * uW k i / uW k k = 0
    by_cases z : eparU k = eparU i
    --> z : eparU k = eparU i
    · rw [ih k hk (by omega) j hj (z ▸ ne)]; /-> ⊢ 0 * uW k i / uW k k = 0 -/ simp
    --> z : ¬eparU k = eparU i
    · rw [ih k hk (by omega) i hi z]; /-> ⊢ uW k j * 0 / uW k k = 0 -/ simp
  have par (i) : i < enU → ∀ m < ePU, eCU i (emirU m) = eparU i * eCU i m := by
    induction i using Nat.strong_induction_on with | _ i ih => ?_
    --> ih : ∀ m < i, m < enU → ∀ m_1 < ePU, eCU m (emirU m_1) = eparU m * eCU m m_1
    intro hi m hm
    --> hi : i < enU;  m : ℕ;  hm : m < ePU
    rw [eCU.eq_1 i, eCU.eq_1 i, ← mul_div_assoc, mul_sub, mul_sum, (hC i hi).2.2 m hm]; congr 2; refine sumc fun k hk => ?_
    --> k : ℕ;  hk : k < i  ⊢ uW k i / √(uW k k) * eCU k (emirU m) = eparU i * (uW k i / √(uW k k) * eCU k m)
    by_cases z : eparU k = eparU i
    --> z : eparU k = eparU i
    · rw [ih k hk (by omega) m hm, z]; /-> ⊢ uW k i / √(uW k k) * (eparU i * eCU k m) = eparU i * (uW k i / √(uW k k) * eCU k m) -/ ring
    --> z : ¬eparU k = eparU i
    · simp [wz k (by omega) i hi z]
  have orb := orbitals_of_gramSchmidt (M := ePU) (n := enU) (b := fun m => (ggU m).f) (U := eCU) (fun _ _ => O.trial _) uS uC uW (fun p hp q hq => ip_G (gp hp) (gp hq))
    (fun j _ i _ => by rw [uW]) (fun i p => by rw [eCU]) fun i hi => (hC i hi).1
  --> orb : Orbitals enU (combine ePU (fun m => (ggU m).f) eCU)
  rw [show combine ePU (fun m => (ggU m).f) eCU = fun p => (chU p).f by ext p x; simp [combine, chU, comb]] at orb
  --> orb : Orbitals enU fun p => (chU p).f
  have so := CI.SpinOrbitals.interleave (φ := fun _ p => (chU p).f) fun _ _ => orb
  --> so : CI.SpinOrbitals (2 * enU) (fun x => x % 2) fun p => (chU (p / 2)).f
  rw [← hn] at so
  --> so : CI.SpinOrbitals (17 + uv) (fun x => x % 2) fun p => (chU (p / 2)).f
  have o3 := KK_ok R 3
  --> o3 : (KK 3).ok
  have o4 := KK_ok R 4
  --> o4 : (KK 4).ok
  let V (y : Space) := -∑ c ∈ range 4, nuc c 4 * (KK 4).f ‖y - ctr (nuc c)‖
  have Vw : Weight V := (Weight.sum _ fun c _ => (Ker.wt' o4 _).const_mul _).neg
  let S : Particles 17 := ⟨fun _ => 1, fun x => enn + ∑ i, V (x i) + ∑ i, ∑ j ∈ Iio i, (KK 3).f ‖x i - x j‖, Pauli 9⟩
  have Sw : Weight S.potential := ((Weight.const _).add (Weight.sum _ fun i _ => wt_one Vw i)).add (Weight.sum _ fun i _ => Weight.sum _ fun j _ => wt_pair (Ker.wt o3) i j)
  have el := elements_form (S := S) (c := enn) (v := V) (w := fun y z => (KK 3).f ‖y - z‖) (fun _ => rfl) ⟨fun _ => rfl, fun _ _ => by rw [norm_sub_rev], Vw, fun _ i j => wt_pair (Ker.wt o3) i j⟩
  --> el : Elements (form S) enn (form₁ V) fun ρ σ => ∫ (y : Space) (z : Space), ρ y * σ z * (KK 3).f ‖y - z‖
  have t2' {i j a b} (hi : i < 17) (hj : j < 17) (ha : a < uv) (hb : b < uv) : ut i j b a = -ut i j a b := by
    have : (uT i j b a + uT i j a b : ℝ) = 65536 := mod_cast (hT i hi j hj a ha b hb).2.1
    unfold ut; /-> ⊢ (↑(uT i j b a) - 32768) / 262144 = -((↑(uT i j a b) - 32768) / 262144) -/ linarith
  let t (i j : Fin 17) (a b : Fin uv) := ut i j a b
  have t1 (i j a b) : t j i a b = -t i j a b := by
    have : (uT j i a b + uT i j a b : ℝ) = 65536 := mod_cast (hT i i.2 j j.2 a a.2 b b.2).1
    simp only [t, ut]; /-> ⊢ (↑(uT ↑j ↑i ↑a ↑b) - 32768) / 262144 = -((↑(uT ↑i ↑j ↑a ↑b) - 32768) / 262144) -/ linarith
  have t2 (i j a b) : t i j b a = -t i j a b := t2' i.2 j.2 a.2 b.2
  have mem := cid_mem (t := t) fun i j a b => (hT i i.2 j j.2 a a.2 b b.2).2.2.imp_left fun h => by simp [t, ut, h]
  --> mem : cid 17 uv t ∈ CI.sector (17 + uv) (fun x => x % 2) 9 8
  have nn : cN 17 uv t = unorm := by simp only [unorm, sum_range, cN, t]
  have ov := (CI.overlap_wave (N := 17) so rfl mem mem).trans ((cid_rdm t1 t2).1.trans nn)
  --> ov : ∫ (x : Config 17), CI.wave 17 9 (17 + uv) (fun x => x % 2) (fun p => (chU (p / 2)).f) (cid 17 uv t) x * CI.wave 17 9 (17 + uv) (fun x => x % 2) (fun p => (chU (p / 2)).f) (cid 17 uv t) x = unorm
  have en := CI.element_wave el so rfl mem mem
  have tr := CI.trial_wave (N := 17) (up := 9) (v := cid 17 uv t) so
  --> tr : Trial (CI.wave 17 9 (17 + uv) (fun x => x % 2) (fun p => (chU (p / 2)).f) (cid 17 uv t))
  have ad := (smoothable_pauli 9).admits tr CI.pauli_wave
  --> ad : Admits (Pauli 9) (CI.wave 17 9 (17 + uv) (fun x => x % 2) (fun p => (chU (p / 2)).f) (cid 17 uv t))
  generalize CI.wave 17 9 _ _ _ _ = ψ at ov en tr ad
  --> ψ : Config 17 → ℝ;  ov : ∫ (x : Config 17), ψ x * ψ x = unorm
  --> en : form S ψ ψ = CI.element (17 + uv) (fun x => x % 2) enn (fun p q => form₁ V (chU (p / 2)).f (chU (q / 2)).f) (fun p q r s => ∫ (y : Space) (z : Space), ((chU (p / 2)).f * (chU (q / 2)).f) y * ((chU (r / 2)).f * (chU (s / 2)).f) z * (KK 3).f ‖y - z‖) (cid 17 uv t) (cid 17 uv t)
  --> tr : Trial ψ;  ad : Admits (Pauli 9) ψ
  simp only [← sq] at ov
  --> ov : ∫ (x : Config 17), ψ x ^ 2 = unorm
  refine SS_reg.groundEnergy_le ad (ov ▸ pos) ?_
  --> ⊢ SS.energy ψ ≤ upper * ∫ (x : Config 17), ψ x ^ 2
  have le : SS.energy ψ ≤ S.energy ψ := by
    rw [energy_eq SS_reg.weight tr, energy_eq Sw tr]
    --> ⊢ ∑ i, (∫ (x : Config 17), gradSqOf i ψ x) / (2 * SS.mass i) + ∫ (x : Fin 17 → Space), SS.potential x * ψ x ^ 2 ≤ ∑ i, (∫ (x : Config 17), gradSqOf i ψ x) / (2 * S.mass i) + ∫ (x : Fin 17 → Space), S.potential x * ψ x ^ 2
    have w := SS_reg.weight
    --> w : Weight SS.potential
    have i {V} (h : Weight V) : Integrable fun x => V x * ψ x ^ 2 := by fun_prop
    refine add_le_add le_rfl (integral_mono_ae (i w) (i Sw) ?_)
    --> ⊢ (fun x => SS.potential x * ψ x ^ 2) ≤ᵐ[volume] fun x => S.potential x * ψ x ^ 2
    filter_upwards [ae_distinct, ae_all_iff.2 fun i : Fin 17 => ae_particle (ae_all_iff.2 fun c => volume.ae_ne (ctr (nuc c))) i] with x h k
    --> x : Fin 17 → Space;  h : ∀ (i j : Fin 17), i ≠ j → x i ≠ x j
    --> k : ∀ (i : Fin 17) (i_1 : ℕ), x i ≠ ctr (nuc i_1)
    --> ⊢ SS.potential x * ψ x ^ 2 ≤ S.potential x * ψ x ^ 2
    rw [SS_pot]; refine mul_le_mul_of_nonneg_right (add_le_add (add_le_add le_rfl (sum_le_sum fun i _ => neg_le_neg (sumle fun c _ => ?_))) (sum_le_sum fun i _ => sum_le_sum fun j hj => ?_)) (sq_nonneg _)
    --> i : Fin 17;  x✝¹ : i ∈ univ;  c : ℕ;  x✝ : c < 4
    --> ⊢ nuc c 4 * (KK 4).f ‖x i - ctr (nuc c)‖ ≤ nuc c 4 * yuk ‖x i - ctr (nuc c)‖
    · refine mul_le_mul_of_nonneg_left (rad_all R (norm_sub_pos_iff.2 (k i c))).2.2.2 ?_
      --> ⊢ 0 ≤ nuc c 4
      simp [nuc]; /-> ⊢ 0 ≤ if c = 0 then 7 else if c = 1 then 4 else 3 -/ positivity
    --> i : Fin 17;  x✝ : i ∈ univ;  j : Fin 17;  hj : j ∈ Iio i  ⊢ yuk ‖x i - x j‖ ≤ (KK 3).f ‖x i - x j‖
    exact (rad_all R (norm_sub_pos_iff.2 (h i j (mem_Iio.1 hj).ne'))).2.2.1
  refine le.trans_eq ?_
  --> ⊢ S.energy ψ = upper * ∫ (x : Config 17), ψ x ^ 2
  have h1 (p q) : form₁ V (chU p).f (chU q).f = uh p q := by
    refine (bf_comb2 (mkS (fun a b => form₁ V a.f b.f) (fun a b => form₁_comm) (fun a b c => form₁_add Vw a.trial b.trial c.trial) (fun t a b => form₁_const_mul t)) ..).trans
      (sumc fun a ha => congrArg _ (sumc fun b hb => congrArg (· * _) ?_))
    --> a : ℕ;  ha : a < ePU;  b : ℕ;  hb : b < ePU
    --> ⊢ ((mkS (fun a b => form₁ V a.f b.f) ⋯ ⋯ ⋯) (ggU a)) (ggU b) = uhA a b
    have k := kin_G (gp ha) (gp hb)
    --> k : (kin (G (egU a))) (G (egU b)) = KI (egU a) (egU b)
    rw [kin_eq, form₁_eq (Weight.const 0) (O.trial _) (O.trial _)] at k; simp only [zero_mul, integral_zero, add_zero] at k
    --> k : ∑ k, (∫ (x : Space), pd (unit k) (G (egU a)).f x * pd (unit k) (G (egU b)).f x) / 2 = KI (egU a) (egU b)
    refine (form₁_eq Vw (O.trial _) (O.trial _)).trans (.trans (congrArg₂ _ k ?_) (sub_eq_add_neg _ _).symm)
    change ∫ x, V x * (mul (G (egU a)) (G (egU b))).f x = _
    simp only [G_mul (gp ha) (gp hb), V, neg_mul, sum_mul, mul_assoc (nuc _ 4)]
    rw [integral_neg, integral_finsetSum _ fun c _ => ((Ker.wt' o4 _).mul_rapid (O.rapid _)).integrable.const_mul _]
    simp only [integral_const_mul, Ker.pot o4 (MU_pos (gp ha) (gp hb))]; rfl
  have g1 (p q r s) : uG p q r s = uG r s p q := by simp only [uG, eriU, and_comm, add_comm]
  have g2 (p q r s) : uG p q r s = uG q p s r := by simp only [uG, eriU, eq_comm (a := p % 2), eq_comm (a := r % 2), max_comm, min_comm]
  have w1 (p q r s) : uA q p r s = -uA p q r s := by rw [uA, uA, g1 q, g1 q]; /-> ⊢ uG p s q r - uG p r q s = -(uG p r q s - uG p s q r) -/ ring
  have w2 (p q r s) : uA p q r s = uA r s p q := by rw [uA, uA, g2 p, g2 p, g1 s]
  have w3 (p q r s) : uA p q s r = -uA p q r s := by rw [w2, w1, w2]
  have wz (p q r s) (x : ℝ) : (if p % 2 + q % 2 = r % 2 + s % 2 then uA p q r s * x else 0) = uA p q r s * x := by
    split_ifs; rfl; rw [uA, uG, uG, if_neg (by omega), if_neg (by omega)]; /-> h✝ : ¬p % 2 + q % 2 = r % 2 + s % 2  ⊢ 0 = (0 - 0) * x -/ simp
  have eV' (a b c d) : ucV a b c d = ∑ i : Fin 17, ∑ j : Fin 17, ut i j a b * ut i j c d := undo_eq 17 17 (uT · · a b) (uT · · c d)
  have eV (a b c d : Fin uv) : ucV a b c d = cV 17 uv t a b c d := eV' ..
  have eO (i j k l : Fin 17) : ucO i j k l = cO 17 uv t i j k l := undo_eq uv uv (uT i j) (uT k l)
  have eX (i j : Fin 17) (a b : Fin uv) : ucX i a j b = cX 17 uv t i a j b := undo_eq 17 uv (uT i · a) (uT j · b)
  have lad : uladder = (∑ a ∈ range uv, ∑ b ∈ range uv, ∑ c ∈ range uv, ∑ d ∈ range uv, uA (17 + a) (17 + b) (17 + c) (17 + d) * (ucV a b c d / 2)) / 4 := by
    rw [half_sum, sumc fun a _ => sumc fun b _ => half_sum uv (fun c d => uA (17 + a) (17 + b) (17 + c) (17 + d) * (ucV a b c d / 2)) fun c hc => ⟨by simp [uA], fun d hd => by
      --> a : ℕ;  x✝¹ : a < uv;  b : ℕ;  x✝ : b < a;  c : ℕ;  hc : c < uv;  d : ℕ;  hd : d < c
      --> ⊢ uA (17 + a) (17 + b) (17 + d) (17 + c) * (ucV a b d c / 2) = …
      rw [w3]; simp only [eV', t2' (Fin.is_lt _) (Fin.is_lt _) hc (hd.trans hc), mul_neg, sum_neg_distrib]; /-> ⊢ -… * ((-∑ x, ∑ x_1, ut (↑x) (↑x_1) a b * ut (↑x) (↑x_1) c d) / 2) = uA (17 + a) (17 + b) (17 + c) (17 + d) * ((∑ i, ∑ j, ut (↑i) (↑j) a b * ut (↑i) (↑j) c d) / 2) -/ ring⟩]
    --> ⊢ uladder = (2 * ∑ i ∈ range uv, ∑ i_1 ∈ range i, 2 * ∑ a ∈ range uv, ∑ b ∈ range a, uA (17 + i) (17 + i_1) (17 + a) (17 + b) * (ucV i i_1 a b / 2)) / 4
    · simp only [uladder, wz, ← mul_sum]; /-> ⊢ ∑ x ∈ range uv, ∑ x_1 ∈ range x, ∑ x_2 ∈ range uv, ∑ x_3 ∈ range x_2, uA (17 + x) (17 + x_1) (17 + x_2) (17 + x_3) * (ucV x x_1 x_2 x_3 / 2) = 2 * (2 * ∑ i ∈ range uv, ∑ i_1 ∈ range i, …) / 4 -/ ring
    --> ⊢ ∀ a < uv, ∑ c ∈ range uv, ∑ d ∈ range uv, uA (17 + a) (17 + a) (17 + c) (17 + d) * (ucV a a c d / 2) = 0 ∧ ∀ b < a, ∑ c ∈ range uv, ∑ d ∈ range uv, uA (17 + b) (17 + a) (17 + c) (17 + d) * (ucV b a c d / 2) = …
    refine fun a ha => ⟨sum_eq_zero fun c _ => sum_eq_zero fun d _ => by rw [w2]; simp [uA], fun b hb => sumc fun c _ => sumc fun d _ => ?_⟩
    --> a : ℕ;  ha : a < uv;  b : ℕ;  hb : b < a;  c : ℕ;  x✝¹ : c < uv;  d : ℕ;  x✝ : d < uv
    --> ⊢ uA (17 + b) (17 + a) (17 + c) (17 + d) * (ucV b a c d / 2) = uA (17 + a) (17 + b) (17 + c) (17 + d) * (ucV a b c d / 2)
    rw [w1]; simp only [eV', t2' (Fin.is_lt _) (Fin.is_lt _) ha (hb.trans ha), neg_mul, sum_neg_distrib]; /-> ⊢ -(… * ((-∑ x, ∑ x_1, ut (↑x) (↑x_1) a b * ut (↑x) (↑x_1) c d) / 2)) = uA (17 + a) (17 + b) (17 + c) (17 + d) * ((∑ i, ∑ j, ut (↑i) (↑j) a b * ut (↑i) (↑j) c d) / 2) -/ ring
  have ce := (cid_energy t1 t2 uH uA w1 w2).trans (c := uenergy) (by simp only [uenergy, lad, uring, wz, sum_range, eV, eO, eX, nn]; rfl)
  --> ce : ∑ p ∈ range (17 + uv), ∑ q ∈ range (17 + uv), uH p q * ((CI.dot (17 + uv)) ((CI.ann p) (cid 17 uv t))) ((CI.ann q) (cid 17 uv t)) + (∑ p ∈ range (17 + uv), ∑ q ∈ range (17 + uv), ∑ r ∈ range (17 + uv), ∑ s ∈ range (17 + uv), uA p q r s * ((CI.dot (17 + uv)) ((CI.ann q) ((CI.ann p) (cid 17 uv t)))) ((CI.ann s) ((CI.ann r) (cid 17 uv t)))) / 4 = uenergy
  rw [← form_self, en, ov, upper, add_mul, div_mul_cancel₀ _ pos.ne', ← ce, CI.element, (cid_rdm t1 t2).1, nn, add_assoc]
  generalize cid 17 uv t = v
  --> v : CI.Vec  ⊢ (long)
  refine congrArg _ (congrArg₂ _ (by simp only [h1]; rfl) ?_)
  have k (p q) : ∑ r ∈ range (17 + uv), ∑ s ∈ range (17 + uv), uA p q r s * CI.dot (17 + uv) (CI.ann q (CI.ann p v)) (CI.ann s (CI.ann r v)) =
      2 * ∑ r ∈ range (17 + uv), ∑ s ∈ range (17 + uv), uG p r q s * CI.dot (17 + uv) (CI.ann q (CI.ann p v)) (CI.ann s (CI.ann r v)) := by
    simp only [uA, sub_eq_add_neg, add_mul, sum_add_distrib, two_mul]
    exact congrArg _ (sum_comm.trans (sumc fun r _ => sumc fun s _ => by rw [CI.ann_ann r s]; /-> r : ℕ;  x✝¹ : r < 17 + uv;  s : ℕ;  x✝ : s < 17 + uv  ⊢ -uG p r q s * … (-(CI.ann s) ((CI.ann r) v)) = … -/ simp))
  simp only [k, ← mul_sum]; rw [show ∀ x : ℝ, 2 * x / 4 = x / 2 from fun _ => by ring]; congr 1
  refine sumc fun p hp => sum_comm.trans (sumc fun q hq => sumc fun r hr => sumc fun s hs => ?_)
  --> p : ℕ;  hp : p < 17 + uv;  q : ℕ;  hq : q < 17 + uv;  r : ℕ;  hr : r < 17 + uv;  s : ℕ
  --> hs : s < 17 + uv
  --> ⊢ (if p % 2 = r % 2 ∧ q % 2 = s % 2 then ∫ (y : Space) (z : Space), ((chU (p / 2)).f * (chU (r / 2)).f) y * ((chU (q / 2)).f * (chU (s / 2)).f) z * (KK 3).f ‖y - z‖ else 0) * ((CI.dot (17 + uv)) ((CI.ann q) ((CI.ann p) v))) ((CI.ann s) ((CI.ann r) v)) = uG p r q s * ((CI.dot (17 + uv)) ((CI.ann q) ((CI.ann p) v))) ((CI.ann s) ((CI.ann r) v))
  rw [uG, eri_eqU R E par o3 (by omega) (by omega) (by omega) (by omega)]; /-> ⊢ … = (if p % 2 = r % 2 ∧ q % 2 = s % 2 then ((inter ⋯) ((mul (chU (p / 2))) (chU (r / 2)))) ((mul (chU (q / 2))) (chU (s / 2))) else 0) * … -/ rfl
end Y
end
end

-- Module Main
def Main.Facts : Prop :=
  (((-(79.1868 : ℝ)) ≤ Numerics.«lower») ∧ (Numerics.«upper» < (-(78.15763 : ℝ)))) ∧
  True
theorem Facts.Rad (h : _root_.Facts) : Rad.Facts :=
  ⟨h.1, h.2.1, h.2.2.1, h.2.2.2.1, h.2.2.2.2.1, h.2.2.2.2.2.1, trivial⟩
theorem Facts.EriL (h : _root_.Facts) : EriL.Facts :=
  ⟨h.2.2.2.2.2.2.1, h.2.2.2.2.2.2.2.1, h.2.2.2.2.2.2.2.2.1, trivial⟩
theorem Facts.BlkQ (h : _root_.Facts) : BlkQ.Facts :=
  ⟨h.2.2.2.2.2.2.2.2.2.1, h.2.2.2.2.2.2.2.2.2.2.1, h.2.2.2.2.2.2.2.2.2.2.2.1, trivial⟩
theorem Facts.Ext (h : _root_.Facts) : Ext.Facts := …  -- left out, as it's much like another proof
theorem Facts.Pot (h : _root_.Facts) : Pot.Facts :=
  ⟨h.2.2.2.2.2.2.2.2.2.2.2.2.2.2.2.2.2.1, trivial⟩
theorem Facts.Cube (h : _root_.Facts) : Cube.Facts :=
  ⟨h.2.2.2.2.2.2.2.2.2.2.2.2.2.2.2.2.2.2.1, h.2.2.2.2.2.2.2.2.2.2.2.2.2.2.2.2.2.2.2.1, h.2.2.2.2.2.2.2.2.2.2.2.2.2.2.2.2.2.2.2.2.1, trivial⟩
theorem Facts.Gram (h : _root_.Facts) : Gram.Facts := …  -- left out, as it's much like another proof
theorem Facts.BlkW (h : _root_.Facts) : BlkW.Facts := …  -- left out, as it's much like another proof
theorem Facts.Sos (h : _root_.Facts) : Sos.Facts := …  -- left out, as it's much like another proof
theorem Facts.One (h : _root_.Facts) : One.Facts := …  -- left out, as it's much like another proof
theorem Facts.EriU (h : _root_.Facts) : EriU.Facts :=
  ⟨h.2.2.2.2.2.2.2.2.2.2.2.2.2.2.2.2.2.2.2.2.2.2.2.2.2.2.2.2.2.2.2.2.2.2.2.2.1, h.2.2.2.2.2.2.2.2.2.2.2.2.2.2.2.2.2.2.2.2.2.2.2.2.2.2.2.2.2.2.2.2.2.2.2.2.2.1, trivial⟩
theorem Facts.Upper (h : _root_.Facts) : Upper.Facts :=
  ⟨h.2.2.2.2.2.2.2.2.2.2.2.2.2.2.2.2.2.2.2.2.2.2.2.2.2.2.2.2.2.2.2.2.2.2.2.2.2.2.1, h.2.2.2.2.2.2.2.2.2.2.2.2.2.2.2.2.2.2.2.2.2.2.2.2.2.2.2.2.2.2.2.2.2.2.2.2.2.2.2.1, h.2.2.2.2.2.2.2.2.2.2.2.2.2.2.2.2.2.2.2.2.2.2.2.2.2.2.2.2.2.2.2.2.2.2.2.2.2.2.2.2.1, trivial⟩
theorem Facts.Main (h : _root_.Facts) : Main.Facts := …  -- left out, as it's much like another proof
section
theorem main : Facts → Claim (-79.1868) ∧ ¬Claim (-78.15763) := fun h =>
  ⟨h.Main.1.1.trans (Y.lower_bound ⟨⟨h.Rad, h.EriL, h.BlkQ, h.Ext⟩, h.Pot, h.Cube, h.Gram, h.BlkW, h.Sos, h.One⟩),
    not_le.2 ((Y.upper_bound h.Rad h.EriU h.Upper).trans_lt h.Main.1.2)⟩
end
```
